# Energy of the molecule C₄H₁₀BN (SMILES BC(=CC)NC): bounds proved in Lean

## Problem

I want rigorous lower and upper bounds on the ground-state energy of the molecule C₄H₁₀BN (SMILES BC(=CC)NC), in hartree. It has 46 electrons, whose total spin is free. The Hamiltonian is the nonrelativistic Coulomb one, with fixed point nuclei, and the energy includes their repulsion. The Lean file below gives their positions in bohr.

## Result

The exact value is between -248.4855 and -236.398679. The bounds differ by 4.9% of the size of the lower one.

## The claim in Lean 4

```lean
import Mathlib

open MeasureTheory

abbrev Space := EuclideanSpace ℝ (Fin 3)

/-- `N` quantum particles: their masses, their potential energy, and a condition on their wave function. -/
structure Particles (N : ℕ) where
  mass : Fin N → ℝ
  potential : (Fin N → Space) → ℝ
  Allowed : ((Fin N → Space) → ℝ) → Prop

def Particles.IsState {N : ℕ} (S : Particles N) (ψ : (Fin N → Space) → ℝ) : Prop :=
  ContDiff ℝ (⊤ : ℕ∞) ψ ∧ HasCompactSupport ψ ∧ S.Allowed ψ ∧ ∫ x, ψ x ^ 2 = 1

noncomputable def kinetic {N : ℕ} (mass : Fin N → ℝ) (ψ : (Fin N → Space) → ℝ)
    (x : Fin N → Space) : ℝ :=
  ∑ i, ∑ k, fderiv ℝ ψ x (Pi.single i (EuclideanSpace.single k 1)) ^ 2 / (2 * mass i)

noncomputable def Particles.energy {N : ℕ} (S : Particles N) (ψ : (Fin N → Space) → ℝ) : ℝ :=
  ∫ x, (kinetic S.mass ψ x + S.potential x * ψ x ^ 2)

noncomputable def Particles.groundEnergy {N : ℕ} (S : Particles N) : ℝ :=
  sInf (S.energy '' {ψ | S.IsState ψ})

/-- The Pauli principle for electrons, of which the first `up` have spin up and the rest spin down. -/
def Pauli {N : ℕ} (up : ℕ) (ψ : (Fin N → Space) → ℝ) : Prop :=
  ∀ i j : Fin N, i ≠ j → (i.val < up ↔ j.val < up) → ∀ x, ψ (x ∘ Equiv.swap i j) = -ψ x

/-- The Coulomb energy of electrons at `x`, among nuclei given as (charge, position). -/
noncomputable def coulomb {N : ℕ} (nuclei : List (ℝ × Space)) (x : Fin N → Space) : ℝ :=
  ∑ i, ((∑ j ∈ Finset.Iio i, 1 / ‖x i - x j‖) - (nuclei.map fun n => n.1 / ‖x i - n.2‖).sum)

/-- The Coulomb repulsion of the nuclei, with each pair counted once. -/
noncomputable def nuclearRepulsion : List (ℝ × Space) → ℝ
  | [] => 0
  | n :: rest => (rest.map fun m => n.1 * m.1 / ‖n.2 - m.2‖).sum + nuclearRepulsion rest

/-- `N` electrons, `up` of them with spin up, among fixed nuclei. -/
noncomputable def molecule (N up : ℕ) (nuclei : List (ℝ × Space)) : Particles N where
  mass _ := 1
  potential x := coulomb nuclei x + nuclearRepulsion nuclei
  Allowed := Pauli up

/-- The same particles, with a further condition on their wave function. -/
def Particles.restrict {N : ℕ} (S : Particles N) (P : ((Fin N → Space) → ℝ) → Prop) : Particles N :=
  { S with Allowed := fun ψ => S.Allowed ψ ∧ P ψ }

/-- The same particles, with `V` added to their potential energy. -/
def Particles.perturb {N : ℕ} (S : Particles N) (V : (Fin N → Space) → ℝ) : Particles N :=
  { S with potential := fun x => S.potential x + V x }

/-- The energy levels, by the min-max principle. They are counted from 0, with multiplicity. -/
noncomputable def Particles.level {N : ℕ} (S : Particles N) (k : ℕ) : ℝ :=
  sInf {E | ∃ ψ : Fin (k + 1) → (Fin N → Space) → ℝ, ∀ c : Fin (k + 1) → ℝ, ∑ a, c a ^ 2 = 1 →
    S.IsState (∑ a, c a • ψ a) ∧ S.energy (∑ a, c a • ψ a) ≤ E}

noncomputable def mean {N : ℕ} (f ψ : (Fin N → Space) → ℝ) : ℝ :=
  ∫ x, f x * ψ x ^ 2

/-- The value of `A` in the ground state, or its least value if there are several: the lower limit of
`A ψ` as the energy of `ψ` tends to the lowest. -/
noncomputable def Particles.groundValue {N : ℕ} (S : Particles N) (A : ((Fin N → Space) → ℝ) → ℝ) : ℝ :=
  sSup {a | ∃ ε > 0, ∀ ψ, S.IsState ψ → S.energy ψ ≤ S.groundEnergy + ε → a ≤ A ψ}

noncomputable def nuclei : List (ℝ × Space) :=
  [(5, !₂[0.202, 2.831, -3.196]), (6, !₂[-0.08, 1.016, -0.94]), (6, !₂[0.281, 1.885, 1.443]),
   (6, !₂[-0.248, 0.513, 3.845]), (7, !₂[-0.947, -1.483, -1.341]), (6, !₂[0.636, -3.581, -0.57]),
   (1, !₂[1.018, 4.86, -2.891]), (1, !₂[-0.41, 2.192, -5.227]), (1, !₂[0.971, 3.794, 1.654]),
   (1, !₂[-1.615, -0.99, 3.535]), (1, !₂[-0.994, 1.826, 5.244]), (1, !₂[1.476, -0.305, 4.635]),
   (1, !₂[-1.475, -1.713, -3.167]), (1, !₂[-0.478, -5.314, -0.65]), (1, !₂[1.297, -3.312, 1.354]),
   (1, !₂[2.302, -3.818, -1.79])]

noncomputable def quantity : ℝ :=
  (molecule 46 23 nuclei).groundEnergy

def Claim (bound : ℝ) : Prop :=
  bound ≤ quantity
```

## Numerical facts

These assertions were checked in ball arithmetic. The proof assumes them, as the proposition `Facts` about exact real numbers, with their definitions in the namespace `Numerics`. A body of `...` stands for an array in the certificate.

```python
bits = 96
PI = pi
CE = 2 / sqrt(PI)

def iv(i: Nat) -> Nat: ...
def rv(i: Nat) -> Real: ...

# ---------- Primitive Gaussians exp(-a |x - c|^2), and their integrals ----------
nAll = iv(0)
def praw(p: Nat, k: Nat) -> Real: ...
@table(nAll)
def pa(p: Nat) -> Real:
    return praw(p, 3) if 0 < praw(p, 3) else 1
@table(nAll, 3)
def pc(p: Nat, k: Nat) -> Real:
    return praw(p, k) / praw(p, 4)
def sq3(x: Real, y: Real, z: Real) -> Real:
    return x * x + y * y + z * z
def cub(t: Real) -> Real:
    return t * sqrt(t)
def xvol(a: Real) -> Real:
    return cub(PI / a)
def xred(a: Real, b: Real) -> Real:
    return a * b / (a + b)
def xd(p: Nat, q: Nat) -> Real:
    return sq3(pc(p, 0) - pc(q, 0), pc(p, 1) - pc(q, 1), pc(p, 2) - pc(q, 2))
def xpf(p: Nat, q: Nat) -> Real:
    return exp(-(xred(pa(p), pa(q)) * xd(p, q)))
def ovr(a: Real, b: Real, d: Real) -> Real:
    return xvol(a + b) * exp(-(xred(a, b) * d))
def kinr(a: Real, b: Real, d: Real) -> Real:
    m = xred(a, b)
    return m * (3 - 2 * (m * d)) * ovr(a, b, d)
def kin2r(a: Real, b: Real, d: Real) -> Real:
    m = xred(a, b)
    return m ** 2 * (15 - 20 * (m * d) + 4 * (m * d) ** 2) * ovr(a, b, d)
def xov(p: Nat, q: Nat) -> Real:
    return ovr(pa(p), pa(q), xd(p, q))
def xmc(p: Nat, q: Nat, k: Nat) -> Real:
    return (pa(p) * pc(p, k) + pa(q) * pc(q, k)) / (pa(p) + pa(q))
def xer(m: Real, d: Real) -> Real:
    x = m * d
    return CE * sqrt(m) * boys(0, x) if x < 1e-10 else erf(sqrt(x)) / sqrt(d)
def xgk(m: Real, g: Real, d: Real) -> Real:
    t = m / (m + g)
    return cub(t) * exp(-(g * d * t))
def mult(i: Nat, j: Nat) -> Real:
    return real(1) if i == j else real(2)

# ---------- The nuclei; positions are in thousandths of a bohr ----------
def nz(a: Nat) -> Real:
    return real(5) if a == 0 else real(7) if a == 4 else real(6) if a < 6 else real(1)
def pick(k: Nat, x: Real, y: Real, z: Real) -> Real:
    return x if k == 0 else y if k == 1 else z
def nri(a: Nat, k: Nat) -> Real:
    return (pick(k, 202, 2831, -3196) if a == 0 else pick(k, -80, 1016, -940) if a == 1 else pick(k, 281, 1885, 1443) if a == 2 else
        pick(k, -248, 513, 3845) if a == 3 else pick(k, -947, -1483, -1341) if a == 4 else pick(k, 636, -3581, -570) if a == 5 else
        pick(k, 1018, 4860, -2891) if a == 6 else pick(k, -410, 2192, -5227) if a == 7 else pick(k, 971, 3794, 1654) if a == 8 else
        pick(k, -1615, -990, 3535) if a == 9 else pick(k, -994, 1826, 5244) if a == 10 else pick(k, 1476, -305, 4635) if a == 11 else
        pick(k, -1475, -1713, -3167) if a == 12 else pick(k, -478, -5314, -650) if a == 13 else pick(k, 1297, -3312, 1354) if a == 14 else
        pick(k, 2302, -3818, -1790))
@table(16, 3)
def nrr(a: Nat, k: Nat) -> Real:
    return nri(a, k) / 1000
Enn = sum(nz(b) * nz(a) / sqrt(sq3(nrr(b, 0) - nrr(a, 0), nrr(b, 1) - nrr(a, 1), nrr(b, 2) - nrr(a, 2))) for a in range(16) for b in range(a))

#SECTION upper
# ---------- Upper bound: a Slater determinant ----------
nH = iv(1)
oH = iv(2)
def Hv(k: Nat, i: Nat) -> Real: ...
@table(nH, nH)
def HS(i: Nat, j: Nat) -> Real:
    return xov(oH + i, oH + j)
@table(nH, nH)
def HA(i: Nat, j: Nat) -> Real:
    return pa(oH + i) + pa(oH + j)
@table(nH, nH)
def HU(i: Nat, j: Nat) -> Real:
    return CE * sqrt(HA(i, j))
@table(nH, nH, 3)
def HC(i: Nat, j: Nat, k: Nat) -> Real:
    return xmc(oH + i, oH + j, k)
@table(23, 23)
def HG(k: Nat, l: Nat) -> Real:
    return sum(Hv(k, i) * sum(Hv(l, j) * HS(i, j) for j in range(nH)) for i in range(nH))
@table(23, 23)
def Hw(k: Nat, a: Nat) -> Real:
    return (real(1) if k == a else real(0)) - sum(sum(Hw(l, b) * HG(k, b) for b in range(23)) /
        sum(Hw(l, c) * sum(Hw(l, b) * HG(c, b) for b in range(23)) for c in range(23)) * Hw(l, a) for l in range(k))
@table(23)
def Hn(l: Nat) -> Real:
    return sum(Hw(l, c) * sum(Hw(l, b) * HG(c, b) for b in range(23)) for c in range(23))
assert all(0 < Hn(l) for l in range(23)) #Hn
@table(23, nH)
def Hc(k: Nat, i: Nat) -> Real:
    return 1 / sqrt(Hn(k)) * sum(Hw(k, a) * Hv(a, i) for a in range(23))
@table(nH, nH)
def HD(i: Nat, j: Nat) -> Real:
    return sum(Hc(k, i) * Hc(k, j) for k in range(23))
HT = rv(0)
def Hterm(i: Nat, j: Nat, k: Nat, l: Nat) -> Real:
    t = (4 * (HD(i, j) * HD(k, l)) - HD(i, l) * HD(k, j) - HD(i, k) * HD(j, l)) * (HS(i, j) * HS(k, l))
    u = t * HU(i, j)
    return ((u + abs(u)) / 2 if abs(u) < HT else
        t * xer(xred(HA(i, j), HA(k, l)), sq3(HC(i, j, 0) - HC(k, l, 0), HC(i, j, 1) - HC(k, l, 1), HC(i, j, 2) - HC(k, l, 2))))
HE2 = sum(mult(i, k) * sum(mult(i, j) * sum(mult(k, l) * Hterm(i, j, k, l) for l in range(k + 1)) for j in range(i + 1)) for i in range(nH) for k in range(i + 1))
Eup = 2 * sum(HD(i, j) * kinr(pa(oH + i), pa(oH + j), xd(oH + i, oH + j)) for i in range(nH) for j in range(nH)) + (1 / 2 * HE2 -
    sum(nz(a) * (2 * sum(HD(i, j) * (HS(i, j) * xer(HA(i, j), sq3(HC(i, j, 0) - nrr(a, 0), HC(i, j, 1) - nrr(a, 1), HC(i, j, 2) - nrr(a, 2))))
    for i in range(nH) for j in range(nH))) for a in range(16)) + Enn)
assert show(Eup) < -236.398679 #Eup

#SECTION common
# ---------- Lower bound. Functionals: nP Gaussians, then nPh contracted orbitals ----------
nP = iv(3)
nPh = iv(4)
nF = nP + nPh
nB = iv(5)
nZ = iv(6)
nU = iv(7)
nT = iv(9)
oT = iv(10)
SIG = rv(1)
MU2 = 1 / (SIG + SIG)
def Bi(b: Nat) -> Nat: ...
def Phi(a: Nat, b: Nat) -> Real: ...
def Dual(a: Nat, p: Nat) -> Real: ...
assert 0 < SIG and nZ <= nP and nU <= nP and nU <= nT and all(Bi(b) < nZ for b in range(nB)) #size
@table(nP, nP)
def SS(p: Nat, q: Nat) -> Real:
    return xov(p, q)
@table(nP, nPh)
def SPh(p: Nat, a: Nat) -> Real:
    return sum(Phi(a, b) * SS(p, Bi(b)) for b in range(nB))
@table(nAll)
def xda(p: Nat) -> Real:
    return 1 / (1 / pa(p) - SIG) if 0 < 1 / pa(p) - SIG else 1
@table(nAll)
def xdf(p: Nat) -> Real:
    return xvol(pa(p)) / xvol(xda(p))
def xrk(p: Nat, q: Nat) -> Real:
    return xdf(p) * (xdf(q) * kinr(xda(p), xda(q), xd(p, q)))
def Ti(j: Nat) -> Nat:
    return j if j < nU else j + oT
def Nc(a: Nat, j: Nat) -> Real: ...
def Hh(j: Nat) -> Real: ...
@table(nT)
def Uc(j: Nat) -> Real:
    return sum(nz(a) * Nc(a, j) for a in range(16)) - Hh(j)
UT = rv(2)
DN = rv(3)
TAU = 1 - 46 * (4 / sqrt(PI) / UT)
def Tg(p: Nat) -> Nat: ...
@table(nU)
def Cv(p: Nat) -> Real:
    return 0 if Tg(p) == 0 else Uc(p)
@table(nU)
def Cf0(p: Nat) -> Real:
    return Uc(p) if Tg(p) == 0 else 0
nBx = iv(29)
nA = iv(30)
nPl = iv(31)
def Pl(k: Nat, i: Nat) -> Nat: ...
def Xl(b: Nat, k: Nat) -> Nat: ...
def Xh(b: Nat, k: Nat) -> Nat: ...
def Ks(b: Nat) -> Real: ...
@table(3, nPl)
def px(k: Nat, i: Nat) -> Real:
    return Pl(k, i) / 16384 - 32
def xl(b: Nat, k: Nat) -> Real:
    return px(k, Xl(b, k))
def xh(b: Nat, k: Nat) -> Real:
    return px(k, Xh(b, k))
def xbv(b: Nat) -> Real:
    return prod(xh(b, k) - xl(b, k) for k in range(3))
KA1 = rv(4)
ETA = rv(5)

#SECTION nuc
# ---------- Gaussian majorants of the nuclear attraction, and the mean field ----------
nR = iv(11)
def Rr(k: Nat) -> Real: ...
assert 0 < UT and all(nU > j or Uc(j) <= 0 for j in range(nT)) and all(Hh(j) == 0 or 0 < 1 / pa(Ti(j)) - SIG for j in range(nT)) #pot
assert all(Nc(a, j) == 0 or (0 < Nc(a, j) and praw(Ti(j), 4) == 1000 and all(praw(Ti(j), k) == nri(a, k) for k in range(3))) for a in range(16) for j in range(nT)) #Nc
def Ntan(a: Nat, s: Real, d: Real) -> Real:
    return DN + sum(0 if Nc(a, j) == 0 else Nc(a, j) * (exp(-pa(Ti(j)) * s) * (1 - pa(Ti(j)) * (d - s))) for j in range(nT))
assert all(0 < Rr(k) for k in range(nR + 1)) and 1 <= Rr(nR) * DN and all(CE * UT <= Ntan(a, Rr(0) ** 2, Rr(0) ** 2) and
    all(1 <= Rr(k) * Ntan(a, Rr(k) * Rr(k + 1), Rr(k) ** 2) and 1 <= Rr(k + 1) * Ntan(a, Rr(k) * Rr(k + 1), Rr(k + 1) ** 2) for k in range(nR)) for a in range(16)) #Ntan
EH = show(sum(0 if Hh(i) == 0 else Hh(i) * sum(Hh(j) * xrk(Ti(i), Ti(j)) for j in range(nT)) for i in range(nT)) / (4 * PI))

#SECTION cover
# ---------- Poincare inequalities: for the narrowest Gaussians, and on boxes for the rest of the potential ----------
def Ww(b: Nat) -> Real: ...
def Jd(b: Nat) -> Nat: ...
assert (all(0 <= Cv(p) and all(abs(pc(p, k)) <= 8 for k in range(3)) for p in range(nU)) and sum(abs(Cf0(p)) * exp(-pa(p) * 576) for p in range(nU)) <= KA1
    and sum(abs(Cv(p) / pa(p)) * exp(-pa(p) * 576) for p in range(nU)) <= ETA) #Cv
assert (all(Pl(k, Xl(b, k)) < Pl(k, Xh(b, k)) and Pl(k, Xh(b, k)) <= 1048576 for b in range(nBx) for k in range(3)) and
    sum(prod(Pl(k, Xh(b, k)) - Pl(k, Xl(b, k)) for k in range(3)) for b in range(nBx)) == 1152921504606846976 and nA <= nBx) #Pl
assert all(prod(0 if Pl(k, Xh(a, k)) <= Pl(k, Xl(b, k)) or Pl(k, Xh(b, k)) <= Pl(k, Xl(a, k)) else 1 for k in range(3)) == 0 for a in range(nBx) for b in range(a)) #disj
def near1(c: Real, l: Real, h: Real) -> Real:
    return max(max(l - c, c - h), 0)
def far1(c: Real, l: Real, h: Real) -> Real:
    return max(c - l, h - c)
def gmx(p: Nat, x0: Real, x1: Real, y0: Real, y1: Real, z0: Real, z1: Real) -> Real:
    return exp(-pa(p) * sq3(near1(pc(p, 0), x0, x1), near1(pc(p, 1), y0, y1), near1(pc(p, 2), z0, z1)))
@table(nU)
def rta(p: Nat) -> Real:
    return sqrt(pa(p))
@table(3, nU)
def Jc(w: Nat, p: Nat) -> Real:
    return Cf0(p) * (xvol(pa(p)) / 8) if w == 2 else Cf0(p)
def gpt(l: Real, h: Real, i: Nat) -> Real:
    return l + i * ((h - l) / 7)
def ext1(w: Nat, p: Nat, c: Real, l: Real, h: Real) -> Real:
    t = (near1(c, l, h) if w == 0 else far1(c, l, h)) if 0 < Cf0(p) else (far1(c, l, h) if w == 0 else near1(c, l, h))
    return exp(-pa(p) * (t * t))
def chord(L: Real, lo: Real, hi: Real, v: Real, m: Real) -> Real:
    return ((L - lo - hi) * v + m) / ((L - lo) * (L - hi)) if hi < L else 2e30
def Jleaf(L: Real, x0: Real, x1: Real, y0: Real, y1: Real, z0: Real, z1: Real) -> Real:
    @table(3, 8)
    def gp(k: Nat, i: Nat) -> Real:
        return gpt(pick(k, x0, y0, z0), pick(k, x1, y1, z1), i)
    @table(3, 8, nU)
    def ef(k: Nat, i: Nat, p: Nat) -> Real:
        return erf(rta(p) * (gp(k, i) - pc(p, k)))
    @table(3, 3, 7, nU)
    def t1(w: Nat, k: Nat, i: Nat, p: Nat) -> Real:
        return ef(k, i + 1, p) - ef(k, i, p) if w == 2 else ext1(w, p, pc(p, k), gp(k, i), gp(k, i + 1))
    @table(3, 7, 7, nU)
    def t2(w: Nat, i: Nat, j: Nat, p: Nat) -> Real:
        return Jc(w, p) * t1(w, 0, i, p) * t1(w, 1, j, p)
    def t3(w: Nat, i: Nat, j: Nat, k: Nat) -> Real:
        return sum(t2(w, i, j, p) * t1(w, 2, k, p) for p in range(nU))
    return sum(chord(L, t3(1, i, j, k), t3(0, i, j, k), (gp(0, i + 1) - gp(0, i)) * (gp(1, j + 1) - gp(1, j)) * (gp(2, k + 1) - gp(2, k)), t3(2, i, j, k))
        for i in range(7) for j in range(7) for k in range(7))
def Jrec(d: Nat, e: Nat, L: Real, x0: Real, x1: Real, y0: Real, y1: Real, z0: Real, z1: Real) -> Real:
    v = Jleaf(L, x0, x1, y0, y1, z0, z1) if d <= e else 2e30
    return (v if v < 1e30 or d == 0 else
        Jrec(d - 1, e, L, x0, (x0 + x1) / 2, y0, y1, z0, z1) + Jrec(d - 1, e, L, (x0 + x1) / 2, x1, y0, y1, z0, z1) if y1 - y0 < x1 - x0 and z1 - z0 < x1 - x0 else
        Jrec(d - 1, e, L, x0, x1, y0, (y0 + y1) / 2, z0, z1) + Jrec(d - 1, e, L, x0, x1, (y0 + y1) / 2, y1, z0, z1) if z1 - z0 < y1 - y0 else
        Jrec(d - 1, e, L, x0, x1, y0, y1, z0, (z0 + z1) / 2) + Jrec(d - 1, e, L, x0, x1, y0, y1, (z0 + z1) / 2, z1))
@table(nBx)
def Et(b: Nat) -> Real:
    return ETA - sum(Cv(p) / pa(p) * gmx(p, xl(b, 0), xh(b, 0), xl(b, 1), xh(b, 1), xl(b, 2), xh(b, 2)) for p in range(nU))
@table(nBx)
def Jb(b: Nat) -> Real:
    return Jrec(20, Jd(b), Et(b) * Ww(b) ** 2 / 2 + KA1, xl(b, 0), xh(b, 0), xl(b, 1), xh(b, 1), xl(b, 2), xh(b, 2))
assert all(0 < Ww(b) and all(Ww(b) * (xh(b, k) - xl(b, k)) <= PI for k in range(3)) and 0 <= Et(b) and 0 < Jb(b) and Jb(b) < 1e30 and
    Et(b) * Ww(b) ** 2 / 2 / xbv(b) - 1 / Jb(b) <= (Ks(b) ** 2 if b < nA else 0) for b in range(nBx)) #box

#SECTION resid
# ---------- Residuals of the contracted orbitals ----------
def Z2(a: Nat, p: Nat) -> Real: ...
UTH = rv(7)
@table(nU, nU)
def UF(j: Nat, l: Nat) -> Real:
    return mult(j, l) * (Uc(j) * Uc(l) * xpf(j, l))
@table(nU, nU)
def UK(j: Nat, l: Nat) -> Nat:
    return 0 if abs(UF(j, l)) < UTH else 1
UD = show(sum(abs(UF(j, l)) if UK(j, l) == 0 else 0 for j in range(nU) for l in range(j + 1)))
nCl = iv(34)
CUT = rv(6)
def Ucl(j: Nat) -> Nat: ...
def Uca(i: Nat) -> Real: ...
assert all(Uca(Ucl(j)) == pa(j) for j in range(nU)) #Ucl
@table(nU, nU)
def UW(j: Nat, l: Nat) -> Real:
    return mult(j, l) * (Uc(j) * Uc(l))
@table(nU, nU)
def UX(j: Nat, l: Nat) -> Real:
    return pa(j) * pa(l) * xd(j, l)
UE = show(sum(abs(UW(j, l)) * xvol(pa(j) + pa(l)) * exp(CUT) for j in range(nU) for l in range(j + 1)))
def UUat(a: Real, r: Real, x: Real, y: Real, z: Real) -> Real:
    @table(nU)
    def q(j: Nat) -> Real:
        return pa(j) * (a * sq3(pc(j, 0) - x, pc(j, 1) - y, pc(j, 2) - z) + r) + a * r / 2
    @table(nCl, nCl)
    def s1(i: Nat, k: Nat) -> Real:
        return -1 / (Uca(i) + Uca(k) + a)
    @table(nCl, nCl)
    def s2(i: Nat, k: Nat) -> Real:
        return cub(-PI * s1(i, k))
    def term(j: Nat, l: Nat, i: Nat, k: Nat) -> Real:
        e = (UX(j, l) + q(j) + q(l)) * s1(i, k)
        return 0 if e < CUT else UW(j, l) * s2(i, k) * exp(e)
    return sum(0 if UK(j, l) == 0 else term(j, l, Ucl(j), Ucl(l)) for j in range(nU) for l in range(j + 1))
def UU1(p: Nat, q: Nat) -> Real:
    r = xred(pa(p), pa(q)) * xd(p, q)
    return 0 if -r < CUT else UUat(pa(p) + pa(q), r, xmc(p, q, 0), xmc(p, q, 1), xmc(p, q, 2))
@table(nB, nB)
def UU0(b: Nat, c: Nat) -> Real:
    return 0 if b < c else UU1(Bi(b), Bi(c))
@table(nB, nU)
def VF(b: Nat, j: Nat) -> Real:
    return Uc(j) * xpf(j, Bi(b))
@table(nB, nU, 3)
def VM(b: Nat, j: Nat, k: Nat) -> Real:
    return xmc(j, Bi(b), k)
def Vd(b: Nat, j: Nat, p: Nat) -> Real:
    return sq3(VM(b, j, 0) - pc(p, 0), VM(b, j, 1) - pc(p, 1), VM(b, j, 2) - pc(p, 2))
@table(nZ, nU)
def VX(p: Nat, j: Nat) -> Real:
    return pa(j) * pa(p) * xd(j, p)
def Vat(q: Nat, p: Nat, a: Real, r: Real) -> Real:
    @table(nCl)
    def s1(i: Nat) -> Real:
        return -1 / (Uca(i) + a)
    @table(nCl)
    def s2(i: Nat) -> Real:
        return cub(-PI * s1(i))
    return sum(Uc(j) * s2(Ucl(j)) * exp((VX(q, j) + VX(p, j) + r) * s1(Ucl(j))) for j in range(nU))
@table(nB, nZ)
def Hb(b: Nat, p: Nat) -> Real:
    return TAU * kinr(pa(Bi(b)), pa(p), xd(Bi(b), p)) - Vat(Bi(b), p, pa(Bi(b)) + pa(p), pa(Bi(b)) * pa(p) * xd(Bi(b), p))
@table(nB, nB)
def HH(b: Nat, c: Nat) -> Real:
    return (TAU ** 2 * kin2r(pa(Bi(b)), pa(Bi(c)), xd(Bi(b), Bi(c))) - 2 * TAU * sum(VF(b, j) * kinr(pa(j) + pa(Bi(b)), pa(Bi(c)), Vd(b, j, Bi(c))) for j in range(nU))
        + (UU0(max(b, c), min(b, c)) + (nB * UE if b == c else 0)) + UD * SS(Bi(b), Bi(c)))
@table(nPh, nB)
def HH1(a: Nat, b: Nat) -> Real:
    return sum(Phi(a, c) * HH(b, c) for c in range(nB))
@table(nPh, nZ)
def Lz2(a: Nat, p: Nat) -> Real:
    return sum(Phi(a, b) * Hb(b, p) for b in range(nB))
@table(nPh, nZ)
def Res2(a: Nat, p: Nat) -> Real:
    return Lz2(a, p) - sum(Z2(a, q) * SS(p, q) for q in range(nZ))
@table(nPh, nPh)
def Gr2(a: Nat, c: Nat) -> Real:
    return sum(Phi(a, b) * HH1(c, b) for b in range(nB)) - sum(Z2(c, p) * (Lz2(a, p) + Res2(a, p)) for p in range(nZ))

#SECTION modes
# ---------- Long range: uncertainty relations for density fluctuations ----------
nL = iv(12)
oM = iv(13)
nM = iv(14)
nX = iv(15)
nQ = iv(16)
oQ = iv(17)
def Mg(m: Nat, k: Nat) -> Real: ...
def Me(m: Nat, k: Nat) -> Real: ...
def Mf(m: Nat, k: Nat) -> Real: ...
def Mx(i: Nat, k: Nat) -> Real: ...
def Ma(m: Nat, l: Nat) -> Real: ...
def Mt(m: Nat) -> Real: ...
def Mw(m: Nat) -> Real: ...
def Z1(i: Nat, p: Nat) -> Real: ...
def own(m: Nat) -> Nat: ...
def Mo(i: Nat) -> Nat: ...
def Mn(i: Nat) -> Nat: ...
def grp(k: Nat) -> Nat: ...
def Mb(i: Nat) -> Nat: ...
def code(k: Nat) -> Nat: ...
def pcode(p: Nat) -> Nat: ...
def look1(c: Nat) -> Nat: ...
def look2(c: Nat) -> Nat: ...
assert oM + nL <= nP and all(Mg(m, k) == 0 or 0 < 1 / pa(oM + k) - SIG for m in range(nM) for k in range(nL)) and all(0 < Mw(m) for m in range(nM)) #Msize
assert Mo(0) == 0 and Mo(nX) == nM and all(Mo(i + 1) == Mo(i) + Mn(i) and all(own(Mo(i) + j) == i for j in range(Mn(i))) for i in range(nX)) #Mo
assert all(grp(k) == Mb(own(m)) or (Mg(m, k) == 0 and Me(m, k) == 0 and Mf(m, k) == 0) for m in range(nM) for k in range(nL)) #Mg
assert all(grp(k) == Mb(i) or Mx(i, k) == 0 for i in range(nX) for k in range(nL)) #Mx
@table(nL, nL)
def idx(k: Nat, b: Nat) -> Nat:
    return look1(code(k) + code(b)) if grp(k) == grp(b) else 0
@table(nQ, nL)
def par(p: Nat, k: Nat) -> Nat:
    b = look2(pcode(p) - code(k))
    return b if b < nL and grp(k) == grp(b) and idx(k, b) == p else nL
def isprod(p: Nat, q: Nat, r: Nat) -> Nat:
    return 1 if (praw(p, 4) == pa(p) and praw(q, 4) == pa(q) and praw(r, 4) == pa(r) and pa(r) == pa(p) + pa(q) and
        praw(r, 0) == praw(p, 0) + praw(q, 0) and praw(r, 1) == praw(p, 1) + praw(q, 1) and praw(r, 2) == praw(p, 2) + praw(q, 2)) else 0
assert all(grp(k) != grp(b) or (idx(k, b) < nQ and par(idx(k, b), k) == b and isprod(oM + k, oM + b, oQ + idx(k, b)) == 1) for k in range(nL) for b in range(nL)) #idx
@table(nL, nL)
def MP(k: Nat, b: Nat) -> Real:
    return xpf(oM + k, oM + b)
@table(nL, nL)
def MR(k: Nat, b: Nat) -> Real:
    return xrk(oM + k, oM + b)
@table(nM, nL)
def MRg(m: Nat, k: Nat) -> Real:
    return sum(Mg(m, b) * MR(k, b) for b in range(nL))
assert psd(nM, lambda m, l: Ma(m, l) + (Mt(m) * Mt(m) + Mt(m) if m == l else 0) -
    (sum(Ma(r, m) * Ma(r, l) for r in range(nM)) + sum(Mg(m, k) * MRg(l, k) for k in range(nL)) / (2 * PI))) #Mpsd
@table(nM, nL)
def MSe(m: Nat, k: Nat) -> Real:
    return sum(Me(m, b) * SS(oM + k, oM + b) for b in range(nL))
@table(nX, nL)
def MSx(i: Nat, k: Nat) -> Real:
    return sum(Mx(i, b) * SS(oM + k, oM + b) for b in range(nL))
@table(nM, nM)
def See(m: Nat, l: Nat) -> Real:
    return sum(Me(m, k) * MSe(l, k) for k in range(nL))
@table(nM, nX)
def Sex(m: Nat, i: Nat) -> Real:
    return sum(Me(m, k) * MSx(i, k) for k in range(nL))
@table(nX, nX)
def Sxx(i: Nat, j: Nat) -> Real:
    return sum(Mx(i, k) * MSx(j, k) for k in range(nL))
@table(nX, nQ)
def Qge(i: Nat, p: Nat) -> Real:
    return sum(MP(k, par(p, k)) * sum(Mg(Mo(i) + j, k) * Me(Mo(i) + j, par(p, k)) for j in range(Mn(i))) if par(p, k) < nL else 0 for k in range(nL))
@table(nL, nM)
def Mwg(k: Nat, m: Nat) -> Real:
    return Mw(m) * Mg(m, k)
@table(nX, nQ)
def Qgg(i: Nat, p: Nat) -> Real:
    return sum(MP(k, par(p, k)) * sum(Mwg(k, Mo(i) + j) * Mg(Mo(i) + j, par(p, k)) for j in range(Mn(i))) if par(p, k) < nL else 0 for k in range(nL))
@table(nX, nQ)
def Qgf(i: Nat, p: Nat) -> Real:
    return sum(MP(k, par(p, k)) * sum(Mwg(k, Mo(i) + j) * Mf(Mo(i) + j, par(p, k)) for j in range(Mn(i))) if par(p, k) < nL else 0 for k in range(nL))
@table(nX, nQ)
def Qxx(i: Nat, p: Nat) -> Real:
    return sum(MP(k, par(p, k)) * (Mx(i, k) * Mx(i, par(p, k))) if par(p, k) < nL else 0 for k in range(nL))
@table(nQ, nQ)
def QS0(p: Nat, q: Nat) -> Real:
    return 0 if p < q else xov(oQ + p, oQ + q)
@table(nQ, nQ)
def QS(p: Nat, q: Nat) -> Real:
    return QS0(max(p, q), min(p, q))
@table(nX, nQ)
def QSge(i: Nat, p: Nat) -> Real:
    return sum(Qge(i, q) * QS(p, q) for q in range(nQ))
@table(nZ, nQ)
def QZ(q: Nat, p: Nat) -> Real:
    return xov(oQ + p, q)
@table(nPh, nQ)
def QPh(a: Nat, p: Nat) -> Real:
    return sum(Phi(a, b) * QZ(Bi(b), p) for b in range(nB))
KA2 = show(sum(sum(Qgg(i, p) * sum(Qxx(i, q) * QS(p, q) for q in range(nQ)) for p in range(nQ)) -
    2 * sum(Qgf(i, p) * sum(Mx(i, k) * QZ(oM + k, p) for k in range(nL)) for p in range(nQ)) for i in range(nX)) +
    sum(Mw(m) * sum(Mf(m, k) * sum(Mf(m, b) * SS(oM + k, oM + b) for b in range(nL)) for k in range(nL)) for m in range(nM)))
@table(nX, nL, nL)
def MXP(i: Nat, k: Nat, b: Nat) -> Real:
    return Mx(i, b) * MP(k, b)
@table(nX, nPh, nL)
def MT(i: Nat, a: Nat, k: Nat) -> Real:
    return sum(MXP(i, k, b) * QPh(a, idx(k, b)) for b in range(nL)) if grp(k) == Mb(i) else 0
@table(nM, nPh)
def MPh(m: Nat, a: Nat) -> Real:
    return sum(Mg(m, k) * MT(own(m), a, k) for k in range(nL)) - sum(Mf(m, k) * SPh(oM + k, a) for k in range(nL))
@table(nX, nZ)
def Lz1(i: Nat, q: Nat) -> Real:
    return sum(Qge(i, p) * QZ(q, p) for p in range(nQ))
@table(nX, nZ)
def Res1(i: Nat, p: Nat) -> Real:
    return Lz1(i, p) - sum(Z1(i, q) * SS(p, q) for q in range(nZ))
@table(nX, nX)
def Gr1(i: Nat, j: Nat) -> Real:
    return sum(Qge(i, p) * QSge(j, p) for p in range(nQ)) - sum(Z1(j, p) * (Lz1(i, p) + Res1(i, p)) for p in range(nZ))
def Mah(m: Nat, l: Nat) -> Real:
    return Ma(m, l) + (2 * Mt(m) * Mt(m) + Mt(m) if m == l else 0)
@table(nM, nM)
def Kee(m: Nat, l: Nat) -> Real:
    return (Mah(m, l) - (2 + 4 * (Mt(m) * Mt(m) + Mt(m)) if m == l else 0)) * Sxx(own(m), own(l)) / 2 - (1 / (4 * Mw(m)) if m == l else 0)
def kex(m: Nat, l: Nat) -> Real:
    return (Ma(l, m) - Ma(m, l) + (4 * (Mt(m) * Mt(m) + Mt(m)) if m == l else 0)) * Sex(l, own(m)) / 2
@table(nM, nX)
def Kex(m: Nat, i: Nat) -> Real:
    return sum(kex(m, Mo(i) + j) for j in range(Mn(i)))
KA3 = rv(8)
@table(nX, nX)
def Kxx(i: Nat, k: Nat) -> Real:
    return sum(-Mah(Mo(i) + j, Mo(k) + l) * See(Mo(i) + j, Mo(k) + l) / 2 for j in range(Mn(i)) for l in range(Mn(k))) - Gr1(i, k) / (4 * KA3)
@table(nL, nM)
def Mu(b: Nat, m: Nat) -> Real:
    return sum(Kee(m, l) * Me(l, b) for l in range(nM)) + sum(Kex(m, i) * Mx(i, b) for i in range(nX)) - Mf(m, b)
@table(nL, nL)
def Fee(k: Nat, b: Nat) -> Real:
    return sum(Me(m, k) * Mu(b, m) for m in range(nM))

#SECTION baz
# ---------- Short range: a finite-rank minorant of the rest of the repulsion ----------
nO = iv(18)
nOr = iv(19)
nBl = iv(20)
nTT = iv(21)
nS = iv(22)
nRow = iv(23)
mT = iv(24)
mL = iv(25)
OST = rv(9)
DE = rv(10)
AMIN = rv(11)
def Ow(j: Nat) -> Real: ...
def Og(j: Nat) -> Real: ...
def xOm(d: Real) -> Real:
    return sum(Ow(j) * exp(-(Og(j) * d)) for j in range(nO))
assert (0 < OST and 0 < xOm(0) and all(Ow(j) * Og(j) <= 0 and 0 < AMIN + Og(j) for j in range(nO)) and 1 / xOm((nOr * OST) ** 2) <= DE and
    all(xer(MU2, (k * OST) ** 2) + 1 / xOm((k * OST) ** 2) <= 1 / ((real(k) + 1) * OST) + DE for k in range(nOr))) #Om
def BL(b: Nat) -> Nat: ...
def BT(b: Nat) -> Nat: ...
def Bo(b: Nat) -> Nat: ...
def Tb(t: Nat) -> Nat: ...
def Ro(b: Nat) -> Nat: ...
def Rn(b: Nat) -> Nat: ...
def Rb(r: Nat) -> Nat: ...
def So(b: Nat) -> Nat: ...
def Sn(b: Nat) -> Nat: ...
def Sa(s: Nat, k: Nat) -> Nat: ...
def Sq(s: Nat, k: Nat) -> Nat: ...
def loc(b: Nat, a: Nat) -> Nat: ...
def linv(b: Nat, p: Nat) -> Nat: ...
def Bt(b: Nat, i: Nat, a: Nat) -> Real: ...
def BC(b: Nat, i: Nat, j: Nat) -> Real: ...
def BR(k: Nat, b: Nat, i: Nat, j: Nat) -> Real: ...
def BW(k: Nat, b: Nat, q: Nat, i: Nat) -> Real: ...
def Rx(r: Nat, a: Nat) -> Real: ...
def Rz0(r: Nat, a: Nat) -> Real: ...
def Rw(r: Nat, a: Nat) -> Real: ...
def Rp(r: Nat, i: Nat) -> Real: ...
def Rc(r: Nat, i: Nat) -> Real: ...
def Rt(r: Nat, i: Nat) -> Real: ...
def Rc0(r: Nat) -> Real: ...
def Rt0(r: Nat) -> Real: ...
def Rom(r: Nat) -> Real: ...
assert Bo(0) == 0 and Bo(nBl) == nTT and all(Bo(b + 1) == Bo(b) + BT(b) and all(Tb(Bo(b) + i) == b for i in range(BT(b))) for b in range(nBl)) #Bo
assert all(Sa(So(b) + j, k) < BL(b) and loc(b, Sa(So(b) + j, k)) == Sq(So(b) + j, k) and Sq(So(b) + j, k) < nP and AMIN <= pa(Sq(So(b) + j, k))
    for b in range(nBl) for j in range(Sn(b)) for k in range(2)) #Sa
assert all(all(loc(b, a) < nF and linv(b, loc(b, a)) == a for a in range(BL(b))) and
    all(BL(b) <= linv(b, p) or loc(b, linv(b, p)) == p for p in range(nF)) for b in range(nBl)) #loc
def xsg(i: Nat) -> Real:
    return real(0) if i == 0 else real(1)
assert all(Rb(Ro(b) + r) == b and ((0 <= Rt0(Ro(b) + r) and Rt0(Ro(b) + r) <= 1) and (0 <= Rom(Ro(b) + r) and Rom(Ro(b) + r) <= 1)) and
    all(0 < Rp(Ro(b) + r, i) and 0 <= Rt(Ro(b) + r, i) and Rt(Ro(b) + r, i) <= 1 for i in range(BT(b))) and
    sum((1 + xsg(i)) / Rp(Ro(b) + r, i) for i in range(BT(b))) <= 1 for b in range(nBl) for r in range(Rn(b))) #Row
def xom(a: Nat, b: Nat, c: Nat, e: Nat) -> Real:
    m = xred(pa(a) + pa(b), pa(c) + pa(e))
    d = sq3(xmc(a, b, 0) - xmc(c, e, 0), xmc(a, b, 1) - xmc(c, e, 1), xmc(a, b, 2) - xmc(c, e, 2))
    return SS(a, b) * SS(c, e) * sum(Ow(j) * xgk(m, Og(j), d) for j in range(nO))
@table(2, nS, nS)
def OM0(k: Nat, s: Nat, t: Nat) -> Real:
    return 0 if s < t else xom(Sq(s, 0), Sq(t, k), Sq(s, 1), Sq(t, 1 - k))
@table(2, nS, nTT)
def OM1(k: Nat, s: Nat, t: Nat) -> Real:
    return sum(BC(Tb(t), t - Bo(Tb(t)), j) * OM0(k, max(s, So(Tb(t)) + j), min(s, So(Tb(t)) + j)) for j in range(Sn(Tb(t))))
@table(2, nTT, nTT)
def OM2(k: Nat, s: Nat, t: Nat) -> Real:
    return sum(BC(Tb(s), s - Bo(Tb(s)), j) * OM1(k, So(Tb(s)) + j, t) for j in range(Sn(Tb(s))))
def OMB(k: Nat, s: Nat, t: Nat) -> Real:
    return BR(k, Tb(s), s - Bo(Tb(s)), t - Bo(Tb(s))) if Tb(s) == Tb(t) else 0
assert (psd(nTT, lambda s, t: (OMB(0, s, t) - OM2(0, s, t)) + (OMB(1, s, t) - OM2(1, s, t))) and
    psd(nTT, lambda s, t: (OMB(0, s, t) - OM2(0, s, t)) - (OMB(1, s, t) - OM2(1, s, t)))) #Bpsd
def SDu(p: Nat, a: Nat) -> Real:
    return sum(Dual(a, q) * SS(p, q) for q in range(nP))
def SF(p: Nat, q: Nat) -> Real:
    return ((SS(p, q) if q < nP else SDu(p, q - nP)) if p < nP else
        SDu(q, p - nP) if q < nP else sum(Dual(p - nP, b) * SDu(b, q - nP) for b in range(nP)))
@table(nBl, mL, mL)
def BS(b: Nat, a: Nat, c: Nat) -> Real:
    return SF(loc(b, a), loc(b, c))
@table(2, nBl, mT, mL)
def BU(k: Nat, b: Nat, i: Nat, a: Nat) -> Real:
    return sum((BR(k, b, i, j) + sum(BW(k, b, q, i) * BW(k, b, q, j) for q in range(BT(b)))) * Bt(b, j, a) for j in range(BT(b)))
@table(nBl, mT, mL, mL)
def BG(b: Nat, i: Nat, c: Nat, a: Nat) -> Real:
    return (2 * sum(BC(b, i, j) if Sa(So(b) + j, 0) == a and Sa(So(b) + j, 1) == c else 0 for j in range(Sn(b)))
        - Bt(b, 0, a) * BU(0, b, i, c) - BU(1, b, i, a) * Bt(b, 0, c))
@table(nRow, mT, mL)
def Rz(r: Nat, i: Nat, c: Nat) -> Real:
    return Rz0(r, c) if i == 0 else sum(Rw(r, a) * BG(Rb(r), i, c, a) for a in range(BL(Rb(r))))
@table(nBl, mT, mL)
def BSt(b: Nat, i: Nat, a: Nat) -> Real:
    return sum(Bt(b, i, c) * BS(b, a, c) for c in range(BL(b)))
@table(nBl, mT, mT)
def Btt(b: Nat, i: Nat, j: Nat) -> Real:
    return sum(Bt(b, i, a) * BSt(b, j, a) for a in range(BL(b)))
@table(nRow, mT, mL)
def RSz(r: Nat, i: Nat, a: Nat) -> Real:
    return sum(Rz(r, i, c) * BS(Rb(r), a, c) for c in range(BL(Rb(r))))
@table(nRow, mT, mT)
def Rzz(r: Nat, i: Nat, j: Nat) -> Real:
    return sum(Rz(r, i, a) * RSz(r, j, a) for a in range(BL(Rb(r))))
@table(nRow, mT, mT)
def Rtz(r: Nat, i: Nat, j: Nat) -> Real:
    return sum(Bt(Rb(r), i, a) * RSz(r, j, a) for a in range(BL(Rb(r))))
@table(nRow)
def Rxx(r: Nat) -> Real:
    return sum(Rx(r, a) * sum(Rx(r, c) * BS(Rb(r), a, c) for c in range(BL(Rb(r)))) for a in range(BL(Rb(r))))
@table(nRow)
def Rxt(r: Nat) -> Real:
    return sum(Rx(r, a) * BSt(Rb(r), 0, a) for a in range(BL(Rb(r))))
@table(nRow, mT, mL)
def Ru1(r: Nat, i: Nat, a: Nat) -> Real:
    return ((1 + xsg(i)) * ((Rc0(r) - Rp(r, i) * (Rt(r, i) * Rtz(r, i, i) - Rc(r, i))) * Bt(Rb(r), i, a) - Rp(r, i) / 2 * (1 - Rt(r, i) - Rom(r)) * Btt(Rb(r), i, i) * Rz(r, i, a))
        + sum((1 - Rom(r)) * (1 + xsg(i) * xsg(j)) / 2 * Btt(Rb(r), i, j) * Rz(r, j, a) for j in range(BT(Rb(r)))))
@table(nRow, mT, mL)
def Ru2(r: Nat, i: Nat, a: Nat) -> Real:
    return ((1 + xsg(i)) * Rp(r, i) / 2 * (Rt(r, i) - Rom(r)) * Rzz(r, i, i) * Bt(Rb(r), i, a) - xsg(i) * Rtz(r, 0, i) * Rx(r, a)
        - sum((1 - Rom(r)) * (1 + xsg(i) * xsg(j)) / 2 * Rzz(r, i, j) * Bt(Rb(r), j, a) for j in range(BT(Rb(r)))))
@table(nRow, mL)
def Ru3(r: Nat, a: Nat) -> Real:
    return ((sum((1 + xsg(i)) * Rc(r, i) for i in range(BT(Rb(r)))) - (Rt0(r) * Rxt(r) - Rc0(r))) * Bt(Rb(r), 0, a)
        - (1 - Rt0(r)) * Btt(Rb(r), 0, 0) / 2 * Rx(r, a))
def Rk(r: Nat) -> Real:
    return (-sum((1 + xsg(i)) * (Rc0(r) * Rc(r, i) + Rp(r, i) / 2 * (Rt(r, i) * (Rzz(r, i, i) * Btt(Rb(r), i, i) - Rtz(r, i, i) ** 2) + Rc(r, i) ** 2)) for i in range(BT(Rb(r))))
        - (Rt0(r) * (Rxx(r) * Btt(Rb(r), 0, 0) - Rxt(r) ** 2) + Rc0(r) ** 2) / 2)
@table(2, nBl, mT, mL)
def Bv1(k: Nat, b: Nat, q: Nat, a: Nat) -> Real:
    return sum(BW(k, b, q, i) * Bt(b, i, a) for i in range(BT(b)))
@table(2, nBl, mT)
def Bvt(k: Nat, b: Nat, q: Nat) -> Real:
    return sum(Bv1(k, b, q, a) * BSt(b, 0, a) for a in range(BL(b)))
@table(nBl, mT)
def Bvv(b: Nat, q: Nat) -> Real:
    return sum(Bv1(0, b, q, a) * sum(Bv1(0, b, q, c) * BS(b, a, c) for c in range(BL(b))) for a in range(BL(b)))
@table(nBl)
def Bcc(b: Nat) -> Real:
    return sum(Rt0(Ro(b) + r) * Rxx(Ro(b) + r) / 2 for r in range(Rn(b))) + sum(2 * Bvv(b, q) for q in range(BT(b)))
@table(nBl, mL, mL)
def BF(b: Nat, a: Nat, c: Nat) -> Real:
    return (sum(sum(Rz(Ro(b) + r, i, a) * Ru1(Ro(b) + r, i, c) + Bt(b, i, a) * Ru2(Ro(b) + r, i, c) for i in range(BT(b))) + Rx(Ro(b) + r, a) * Ru3(Ro(b) + r, c) for r in range(Rn(b)))
        + sum(Bv1(0, b, q, a) * (2 * Btt(b, 0, 0) * Bv1(0, b, q, c) - 2 * Bvt(0, b, q) * Bt(b, 0, c))
            + Bv1(1, b, q, a) * (4 * Bvt(1, b, q) * Bt(b, 0, c) - Btt(b, 0, 0) * Bv1(1, b, q, c)) for q in range(BT(b))) + Bt(b, 0, a) * (Bcc(b) * Bt(b, 0, c)))
def Bk(b: Nat) -> Real:
    return sum(Rk(Ro(b) + r) for r in range(Rn(b))) + sum(Bvt(0, b, q) ** 2 - 2 * Btt(b, 0, 0) * Bvv(b, q) - 2 * Bvt(1, b, q) ** 2 for q in range(BT(b)))
def Bres(b: Nat, i: Nat, a: Nat, c: Nat) -> Real:
    return BG(b, i, c, a) - sum(Rx(Ro(b) + r, a) * Rz(Ro(b) + r, i, c) for r in range(Rn(b)))
def Btol(b: Nat) -> Real:
    return sum(2116 * (abs((Bres(b, i, a, c) + Bres(b, i, c, a)) / 2 if i == 0 else Bres(b, i, a, c)) * sqrt(Btt(b, 0, 0) * Btt(b, i, i) * (BS(b, a, a) * BS(b, c, c))))
        for i in range(BT(b)) for a in range(BL(b)) for c in range(BL(b)))
EB = show(2 * sum(Bk(b) for b in range(nBl)) - show(sum(Btol(b) for b in range(nBl))))

#SECTION final
# ---------- The one-body inequality, by a Birman-Schwinger argument ----------
nNd = iv(26)
nPd = iv(27)
nD = iv(28)
nSp = iv(8)
nN = nSp + nNd
nV = nN + nPd
KA4 = rv(12)
BETA = rv(13)
KAP = rv(15)
KA5 = rv(16)
THE = TAU - ETA
assert 0 < KA3 and 0 < KA4 and 0 < BETA and 0 < THE and 0 < KA5 and KA1 + KA2 + KA3 + KA4 + KA5 <= KAP #pos
@table(nU)
def Cw(p: Nat) -> Real:
    return Cv(p) / xvol(pa(p))
@table(nX, nF)
def V1(i: Nat, q: Nat) -> Real:
    return ((Z1(i, q) if q < nZ else 0) + (sum(Phi(q - nP, b) * Res1(i, Bi(b)) for b in range(nB)) if nP <= q and q < nP + nPh else 0)
        + (sum(Kxx(i, j) * Mx(j, q - oM) for j in range(nX)) if oM <= q and q < oM + nL else 0))
def Hcc(a: Nat, c: Nat) -> Real:
    return (2 * sum(Phi(c, b) * Res2(a, Bi(b)) for b in range(nB)) - sum(Phi(c, b) * Lz2(a, Bi(b)) for b in range(nB)) - Gr2(a, c) / KA4
        + (-BETA if a == c else 0) - KAP * sum(Phi(a, b) * SPh(Bi(b), c) for b in range(nB)) - sum(Cw(p) * SPh(p, a) * SPh(p, c) for p in range(nU)))
def Z3(a: Nat, q: Nat) -> Real:
    return 2 * Z2(a, q) + 2 * KAP * sum(Phi(a, b) if Bi(b) == q else 0 for b in range(nB))
@table(nPh, nF)
def V2(a: Nat, q: Nat) -> Real:
    return ((Z3(a, q) if q < nZ else 0) + (2 * Cw(q) * SPh(q, a) if q < nU else 0) + (Hcc(a, q - nP) if nP <= q and q < nP + nPh else 0)
        - (sum(MPh(m, a) * Me(m, q - oM) for m in range(nM)) if oM <= q and q < oM + nL else 0))
def Ncc(a: Nat, c: Nat) -> Real: ...
@table(nF, nPh)
def Nul(p: Nat, a: Nat) -> Real:
    return (real(1) if nP + a == p else real(0)) - (Dual(a, p) if p < nP else 0)
@table(nF, nPh)
def Nmul(p: Nat, a: Nat) -> Real:
    return sum(Nul(p, c) * Ncc(c, a) for c in range(nPh))
def MM(p: Nat, q: Nat) -> Real:
    return (((Fee(p - oM, q - oM) if oM <= q and q < oM + nL else 0) + sum(Mx(i, p - oM) * V1(i, q) for i in range(nX)) if oM <= p and p < oM + nL else 0)
        + (V2(p - nP, q) if nP <= p and p < nP + nPh else 0) - ((Cw(p) if p == q else 0) if p < nU else 0)
        + sum((BF(b, linv(b, p), linv(b, q)) if linv(b, q) < BL(b) else 0) if linv(b, p) < BL(b) else 0 for b in range(nBl))
        + sum(Nmul(p, a) * Nul(q, a) for a in range(nPh)))
def Vs(j: Nat) -> Nat: ...
def Vn(j: Nat) -> Nat: ...
def Vo(j: Nat) -> Nat: ...
def Vlo(p: Nat) -> Nat: ...
def Vhi(p: Nat) -> Nat: ...
def Vdat(i: Nat) -> Real: ...
def Dv(p: Nat, k: Nat) -> Real: ...
def Xv(j: Nat, k: Nat) -> Real: ...
@table(nF, nV)
def NV(p: Nat, j: Nat) -> Real:
    return Vdat(Vo(j) + (p - Vs(j))) if Vs(j) <= p and p < Vs(j) + Vn(j) else 0
assert all(Vs(j) + Vn(j) <= nF for j in range(nV)) and all(Vhi(p) <= nSp and all((Vlo(p) <= j and j < Vhi(p)) or NV(p, j) == 0 for j in range(nSp)) for p in range(nF)) #Vs
def Ndot(o: Nat, n: Nat, p: Nat, q: Nat) -> Real:
    return sum(NV(p, o + j) * NV(q, o + j) for j in range(n))
def DV(p: Nat, q: Nat) -> Real:
    return sum(Dv(p, k) * Dv(q, k) for k in range(nD)) if p < nP and q < nP else 0
EPS = rv(14)
def Eps(p: Nat) -> Real:
    return EPS ** 2 / SF(p, p) if p < nP else 0
assert psd(nF, lambda p, q: (Eps(p) if p == q else 0) + MM(p, q) + (mult(p, q) * (Ndot(Vlo(p), Vhi(q) - Vlo(p), p, q) + Ndot(nSp, nNd, p, q) - Ndot(nN, nPd, p, q) + DV(p, q)) if q < p + 1 else 0)) #psd1
nK = iv(32)
nKx = iv(33)
KDE = rv(17)
def Ka(t: Nat) -> Real: ...
def Kc(t: Nat) -> Real: ...
def Kx(k: Nat) -> Real: ...
assert (all(0 < Ka(t) and 0 <= Kc(t) for t in range(nK)) and 0 <= KDE and Kx(0) == 0 and 1 <= THE / 2 * Kx(nKx) * KDE and
    all(1 <= (THE / 2 * Kx(k) + KA5) * (KDE + sum(Kc(t) * xvol(Ka(t)) * exp(-(Kx(k + 1) / (4 * Ka(t)))) for t in range(nK))) for k in range(nKx))) #ker
@table(nF, nPh)
def Sh(p: Nat, a: Nat) -> Real:
    return SPh(p, a) if p < nP else real(1) if p - nP == a else real(0)
@table(nF, nF)
def Y0(p: Nat, q: Nat) -> Real:
    m = xred(pa(p), pa(q))
    d = xd(p, q)
    return 0 if p < q else ((KDE * SS(p, q) + xvol(pa(p)) * xvol(pa(q)) * sum(Kc(t) * xgk(m, Ka(t), d) for t in range(nK)) if p < nP and q < nP else 0)
        + sum(Sh(p, a) * Sh(q, a) for a in range(nPh)) / BETA)
@table(nF, nF)
def YY(p: Nat, q: Nat) -> Real:
    return Y0(max(p, q), min(p, q))
def Ydot(o: Nat, s: Nat, n: Nat, q: Nat) -> Real:
    return sum(Vdat(o + t) * YY(q, s + t) for t in range(n))
@table(nV, nF)
def YV(j: Nat, q: Nat) -> Real:
    return Ydot(Vo(j), Vs(j), Vn(j), q)
def Gdot(o: Nat, s: Nat, n: Nat, j: Nat) -> Real:
    return sum(Vdat(o + t) * YV(j, s + t) for t in range(n))
@table(nK)
def EC(t: Nat) -> Real:
    return Kc(t) * xvol(Ka(t))
@table(nP, nK + 1)
def ES(p: Nat, t: Nat) -> Real:
    return sqrt(pa(p)) if t == 0 else sqrt(xred(pa(p), Ka(t - 1)))
@table(3, nPl, nP, nK + 1)
def ER(k: Nat, i: Nat, p: Nat, t: Nat) -> Real:
    return erf(ES(p, t) * (px(k, i) - pc(p, k)))
def ER3(b: Nat, p: Nat, t: Nat) -> Real:
    return prod(ER(k, Xh(b, k), p, t) - ER(k, Xl(b, k), p, t) for k in range(3))
@table(nA, nF)
def KBG(b: Nat, p: Nat) -> Real:
    return xvol(pa(p)) / 8 * (KDE * ER3(b, p, 0) + sum(EC(t) * ER3(b, p, t + 1) for t in range(nK))) if p < nP else 0
@table(nK)
def Kr(t: Nat) -> Real:
    return sqrt(Ka(t))
RPI = sqrt(PI)
def EB1(s: Real, u: Real) -> Real:
    return u * erf(s * u) + exp(-s ** 2 * u ** 2) / (s * RPI)
@table(3, nPl, nPl, nK)
def EB0(k: Nat, i: Nat, j: Nat, t: Nat) -> Real:
    return 0 if i < j else EB1(Kr(t), px(k, i) - px(k, j))
def EBB(k: Nat, i: Nat, j: Nat, t: Nat) -> Real:
    return EB0(k, max(i, j), min(i, j), t)
def KBB(a: Nat, b: Nat) -> Real:
    return KDE * (xbv(a) if a == b else 0) + sum(EC(t) / 8 * prod(EBB(k, Xh(a, k), Xl(b, k), t) - EBB(k, Xh(a, k), Xh(b, k), t)
        - (EBB(k, Xl(a, k), Xl(b, k), t) - EBB(k, Xl(a, k), Xh(b, k), t)) for k in range(3)) for t in range(nK))
def Bdot(o: Nat, s: Nat, n: Nat, b: Nat) -> Real:
    return sum(Vdat(o + t) * KBG(b, s + t) for t in range(n))
@table(nA + nV, nA + nV)
def GV0(j: Nat, l: Nat) -> Real:
    return 0 if j < l else (Ks(j) * (Ks(l) * KBB(j, l)) if j < nA else Ks(l) * Bdot(Vo(j - nA), Vs(j - nA), Vn(j - nA), l) if l < nA else
        Gdot(Vo(l - nA), Vs(l - nA), Vn(l - nA), j - nA))
def GV(j: Nat, l: Nat) -> Real:
    return GV0(max(j, l), min(j, l))
nG = nA + nN
@table(nG, nPd)
def XU(j: Nat, k: Nat) -> Real:
    return 2 * GV(j, nG + k) - Xv(j, k) - sum(Xv(j, l) * GV(nG + l, nG + k) for l in range(nPd))
assert psd(nG, lambda j, l: (real(1) if j == l else real(0)) - GV(j, l) + sum(XU(j, k) * Xv(l, k) for k in range(nPd))) #psd2
ED = show(sum(sum(Dv(p, k) * sum(Dv(q, k) * SS(p, q) for q in range(nP)) for p in range(nP)) for k in range(nD)))
Elo = Enn - 2116 * DN - EH - 23 * (CE * sqrt(MU2)) + EB - 1035 * DE - 46 * (KAP + nF * EPS ** 2) - 2 * ED
assert -248.4855 < show(Elo) #Elo
```

## Proof

Comments that start with `-->` or `/->` are Lean's own output: what is new in the first goal and its hypotheses before the next tactic, apart from very long entries. In them, … is a subterm that hasn't changed since that goal or hypothesis was last shown.

```lean
noncomputable section
namespace Q
open MeasureTheory Finset Function

class Wt (X : Type) [MeasureSpace X] where
  w : X → ℝ
  meas : Measurable w
  pos : ∀ x, 0 < w x
  le : ∀ x, w x ≤ 1
  int : Integrable w

variable {X : Type} [MeasureSpace X] [Wt X]

def Bd (f : X → ℝ) : Prop := Measurable f ∧ ∃ C, 0 ≤ C ∧ ∀ x, |f x| ≤ C
def Dom (f : X → ℝ) : Prop := Measurable f ∧ ∃ C, 0 ≤ C ∧ ∀ x, |f x| ≤ C * Wt.w x

lemma Dom.bd {f : X → ℝ} (h : Dom f) : Bd f := by
  obtain ⟨m, C, h0, h⟩ := h
  --> m : Measurable f;  C : ℝ;  h0 : 0 ≤ C;  h : ∀ (x : X), |f x| ≤ C * Wt.w x
  exact ⟨m, C, h0, fun x => (h x).trans (mul_le_of_le_one_right h0 (Wt.le x))⟩
lemma Bd.const (c : ℝ) : Bd fun _ : X => c := ⟨measurable_const, |c|, abs_nonneg _, fun _ => le_rfl⟩
lemma Bd.comp {Y : Type} [MeasureSpace Y] {f : X → ℝ} (h : Bd f) {g : Y → X} (hg : Measurable g) :
    Bd fun y => f (g y) := by
  obtain ⟨m, C, h0, h⟩ := h
  --> m : Measurable f;  C : ℝ;  h0 : 0 ≤ C;  h : ∀ (x : X), |f x| ≤ C
  exact ⟨m.comp hg, C, h0, fun x => h _⟩
lemma Bd.mul {f g : X → ℝ} (h : Bd f) (k : Dom g) : Dom fun x => f x * g x := by
  obtain ⟨m, C, h0, h⟩ := h
  --> m : Measurable f;  C : ℝ;  h0 : 0 ≤ C;  h : ∀ (x : X), |f x| ≤ C
  obtain ⟨m', C', h0', h'⟩ := k
  --> m' : Measurable g;  C' : ℝ;  h0' : 0 ≤ C';  h' : ∀ (x : X), |g x| ≤ C' * Wt.w x
  refine ⟨m.mul m', C * C', by positivity, fun x => ?_⟩
  --> x : X  ⊢ |(fun x => f x * g x) x| ≤ C * C' * Wt.w x
  rw [abs_mul, mul_assoc]; /-> ⊢ |f x| * |g x| ≤ C * (C' * Wt.w x) -/ exact mul_le_mul (h x) (h' x) (abs_nonneg _) h0
lemma Dom.add {f g : X → ℝ} (h : Dom f) (k : Dom g) : Dom fun x => f x + g x := by
  obtain ⟨m, C, h0, h⟩ := h
  --> m : Measurable f;  C : ℝ;  h0 : 0 ≤ C;  h : ∀ (x : X), |f x| ≤ C * Wt.w x
  obtain ⟨m', C', h0', h'⟩ := k
  --> m' : Measurable g;  C' : ℝ;  h0' : 0 ≤ C';  h' : ∀ (x : X), |g x| ≤ C' * Wt.w x
  exact ⟨m.add m', C + C', by positivity, fun x => by linarith [abs_add_le (f x) (g x), h x, h' x]⟩
lemma Dom.int {f : X → ℝ} (h : Dom f) : Integrable f := by
  obtain ⟨m, C, h0, h⟩ := h
  --> m : Measurable f;  C : ℝ;  h0 : 0 ≤ C;  h : ∀ (x : X), |f x| ≤ C * Wt.w x
  exact (Wt.int.const_mul C).mono' m.aestronglyMeasurable (.of_forall h)
lemma dom_w : Dom (Wt.w : X → ℝ) :=
  ⟨Wt.meas, 1, zero_le_one, fun x => by simp [abs_of_pos (Wt.pos x)]⟩

variable (X) in
structure DS where
  f : X → ℝ
  dom : Dom f
instance : CoeFun (DS X) (fun _ => X → ℝ) := ⟨DS.f⟩
@[ext] lemma DS.ext {a b : DS X} (h : ∀ x, a x = b x) : a = b := by
  cases a; cases b; congr; /-> f✝¹ : X → ℝ;  dom✝¹ : Dom f✝¹;  f✝ : X → ℝ;  dom✝ : Dom f✝;  h : ∀ (x : X), { f := f✝¹, dom := dom✝¹ }.f x = { f := f✝, dom := dom✝ }.f x  ⊢ f✝¹ = f✝ -/ exact funext h
instance : Add (DS X) := ⟨fun a b => ⟨fun x => a x + b x, a.dom.add b.dom⟩⟩
instance : SMul ℝ (DS X) := ⟨fun c a => ⟨fun x => c * a x, (Bd.const c).mul a.dom⟩⟩
instance : Zero (DS X) := ⟨⟨fun _ => 0, measurable_const, 0, le_rfl, by simp⟩⟩
instance : Neg (DS X) := ⟨fun a => (-1 : ℝ) • a⟩
@[simp] lemma DS.add_apply (a b : DS X) (x) : (a + b) x = a x + b x := rfl
@[simp] lemma DS.smul_apply (c : ℝ) (b : DS X) (x) : (c • b) x = c * b x := rfl
@[simp] lemma DS.zero_apply (x) : (0 : DS X) x = 0 := rfl
@[simp] lemma DS.neg_apply (b : DS X) (x) : (-b) x = - b x := neg_one_mul _
instance : AddCommGroup (DS X) where
  add_assoc a b c := by ext; /-> x✝ : X  ⊢ (a + b + c).f x✝ = (a + (b + c)).f x✝ -/ simp [add_assoc]
  zero_add a := by ext; /-> x✝ : X  ⊢ (0 + a).f x✝ = a.f x✝ -/ simp
  add_zero a := by ext; /-> x✝ : X  ⊢ (a + 0).f x✝ = a.f x✝ -/ simp
  add_comm a b := by ext; /-> x✝ : X  ⊢ (a + b).f x✝ = (b + a).f x✝ -/ simp [add_comm]
  neg_add_cancel a := by ext; /-> x✝ : X  ⊢ (-a + a).f x✝ = DS.f 0 x✝ -/ simp
  nsmul := nsmulRec
  zsmul := zsmulRec
instance : Module ℝ (DS X) where
  one_smul a := by ext; simp
  mul_smul a b c := by ext; simp [mul_assoc]
  smul_zero a := by ext; simp
  smul_add a b c := by ext; simp [mul_add]
  add_smul a b c := by ext; simp [add_mul]
  zero_smul a := by ext; simp
@[simp] lemma DS.sub_apply (a b : DS X) (x) : (a - b) x = a x - b x := by simp [sub_eq_add_neg]
@[simp] lemma DS.sum_apply {ι} (s : Finset ι) (a : ι → DS X) (x) : (∑ i ∈ s, a i) x = ∑ i ∈ s, a i x := by
  classical induction s using Finset.induction_on <;> simp [*]
lemma DS.bd (a : DS X) : Bd a := a.dom.bd

def mu (g : X → ℝ) (h : Bd g) : DS X →ₗ[ℝ] DS X where
  toFun a := ⟨fun x => g x * a x, h.mul a.dom⟩
  map_add' a b := by ext; /-> x✝ : X  ⊢ { f := fun x => g x * (a + b).f x, dom := ⋯ }.f x✝ = ({ f := fun x => g x * a.f x, dom := ⋯ } + { f := fun x => g x * b.f x, dom := ⋯ }).f x✝ -/ simp [mul_add]
  map_smul' a b := by ext; simp; /-> x✝ : X  ⊢ g x✝ * (a * b.f x✝) = a * (g x✝ * b.f x✝) -/ ring
@[simp] lemma mu_apply (g : X → ℝ) (h) (a : DS X) (x) : mu g h a x = g x * a x := rfl
def ml : DS X →ₗ[ℝ] DS X →ₗ[ℝ] DS X where
  toFun a := mu a a.bd
  map_add' a b := by ext; /-> x✝ : X  ⊢ ((mu (a + b).f ⋯) x✝¹).f x✝ = ((mu a.f ⋯ + mu b.f ⋯) x✝¹).f x✝ -/ simp [add_mul]
  map_smul' a b := by ext; simp; /-> x✝ : X  ⊢ a * b.f x✝ * x✝¹.f x✝ = a * (b.f x✝ * x✝¹.f x✝) -/ ring
@[simp] lemma ml_apply (g a : DS X) (x) : ml g a x = g x * a x := rfl
lemma ml_comm (a b : DS X) : ml a b = ml b a := by ext; /-> x✝ : X  ⊢ ((ml a) b).f x✝ = ((ml b) a).f x✝ -/ simp [mul_comm]
def II : DS X →ₗ[ℝ] ℝ where
  toFun a := ∫ x, a x
  map_add' a b := integral_add a.dom.int b.dom.int
  map_smul' a b := integral_const_mul _ _
def ip : DS X →ₗ[ℝ] DS X →ₗ[ℝ] ℝ := ml.compr₂ II
lemma II_def (a : DS X) : II a = ∫ x, a x := rfl
lemma II_ml (a b : DS X) : II (ml a b) = ip a b := rfl
lemma ip_def (a b : DS X) : ip a b = ∫ x, a x * b x := rfl
lemma II_mono {a b : DS X} (h : ∀ x, a x ≤ b x) : II a ≤ II b := integral_mono a.dom.int b.dom.int h
lemma ip_congr {a b c d : DS X} (h : ∀ x, a x * b x = c x * d x) : ip a b = ip c d := by
  simp [ip_def, h]
lemma ip_comm (a b : DS X) : ip a b = ip b a := ip_congr fun _ => mul_comm _ _
lemma ip_nn (a : DS X) : 0 ≤ ip a a := integral_nonneg fun _ => mul_self_nonneg _
lemma ip_cs (a b : DS X) : ip a b ^ 2 ≤ ip a a * ip b b := by
  have := discrim_le_zero (a := ip a a) (b := 2 * ip a b) (c := ip b b) fun t => by
    --> t : ℝ  ⊢ 0 ≤ (ip a) a * (t * t) + 2 * (ip a) b * t + (ip b) b
    have := ip_nn (t • a + b)
    --> this : 0 ≤ (ip (t • a + b)) (t • a + b)
    simp [ip_comm b a] at this; /-> this : 0 ≤ t * (t * (ip a) a + (ip a) b) + (t * (ip a) b + (ip b) b) -/ linarith
  --> this : discrim ((ip a) a) (2 * (ip a) b) ((ip b) b) ≤ 0
  rw [discrim] at this; /-> this : (2 * (ip a) b) ^ 2 - 4 * (ip a) a * (ip b) b ≤ 0 -/ linarith
lemma ip_null {a : DS X} (h : ip a a = 0) (b) : ip a b = 0 := by
  have := ip_cs a b; rw [h] at this; /-> this : (ip a) b ^ 2 ≤ 0 * (ip b) b -/ simpa using this

def Lf {Y : Type} [MeasureSpace Y] (ρ q : Y → ℝ) (v : ℝ) : Prop :=
  Integrable (fun x => ρ x * q x) ∧ ∫ x, ρ x * q x = v
section
variable {Y : Type} [MeasureSpace Y] {ρ q q' : Y → ℝ} {v v' : ℝ}
lemma Lf.add (h : Lf ρ q v) (k : Lf ρ q' v') : Lf ρ (fun x => q x + q' x) (v + v') := by
  simp only [Lf, mul_add]; /-> ⊢ Integrable (fun x => ρ x * q x + ρ x * q' x) volume ∧ ∫ (x : Y), ρ x * q x + ρ x * q' x = v + v' -/ exact ⟨h.1.add k.1, by rw [integral_add h.1 k.1, h.2, k.2]⟩
lemma Lf.sub (h : Lf ρ q v) (k : Lf ρ q' v') : Lf ρ (fun x => q x - q' x) (v - v') := by
  simp only [Lf, mul_sub]; /-> ⊢ Integrable (fun x => ρ x * q x - ρ x * q' x) volume ∧ ∫ (x : Y), ρ x * q x - ρ x * q' x = v - v' -/ exact ⟨h.1.sub k.1, by rw [integral_sub h.1 k.1, h.2, k.2]⟩
lemma Lf.mul (c : ℝ) (h : Lf ρ q v) : Lf ρ (fun x => c * q x) (c * v) := by
  simp only [Lf, mul_left_comm _ c]; /-> ⊢ Integrable (fun x => c * (ρ x * q x)) volume ∧ ∫ (x : Y), c * (ρ x * q x) = c * v -/ exact ⟨h.1.const_mul c, by rw [integral_const_mul, h.2]⟩
lemma Lf.sum {ι} (s : Finset ι) {q : ι → Y → ℝ} {v : ι → ℝ} (h : ∀ i ∈ s, Lf ρ (q i) (v i)) :
    Lf ρ (fun x => ∑ i ∈ s, q i x) (∑ i ∈ s, v i) := by
  simp only [Lf, mul_sum]
  --> ⊢ Integrable (fun x => ∑ i ∈ s, ρ x * q i x) volume ∧ ∫ (x : Y), ∑ i ∈ s, ρ x * q i x = ∑ i ∈ s, v i
  exact ⟨integrable_finset_sum _ fun i hi => (h i hi).1, by
    --> ⊢ ∫ (x : Y), ∑ i ∈ s, ρ x * q i x = ∑ i ∈ s, v i
    rw [integral_finset_sum _ fun i hi => (h i hi).1]; /-> ⊢ ∑ i ∈ s, ∫ (a : Y), ρ a * q i a = ∑ i ∈ s, v i -/ exact sum_congr rfl fun i hi => (h i hi).2⟩
lemma Lf.le (h : Lf ρ q v) (k : Lf ρ q' v') (p : ∀ x, 0 ≤ ρ x) (l : ∀ x, q x ≤ q' x) : v ≤ v' := by
  rw [← h.2, ← k.2]; /-> ⊢ ∫ (x : Y), ρ x * q x ≤ ∫ (x : Y), ρ x * q' x -/ exact integral_mono h.1 k.1 fun x => mul_le_mul_of_nonneg_left (l x) (p x)
lemma Lf.eq (h : Lf ρ q v) (k : Lf ρ q' v') (l : ∀ x, q x = q' x) : v = v' := by
  rw [← h.2, ← k.2]; /-> ⊢ ∫ (x : Y), ρ x * q x = ∫ (x : Y), ρ x * q' x -/ simp [l]
lemma Lf.congr (h : Lf ρ q v) (l : ∀ x, q x = q' x) (e : v = v') : Lf ρ q' v' := by
  rwa [← e, ← funext l]
end

variable [SigmaFinite (volume : Measure X)] {N : ℕ}

instance : Wt (Fin N → X) where
  w x := ∏ i, Wt.w (x i)
  meas := Finset.measurable_prod _ fun i _ => Wt.meas.comp (measurable_pi_apply i)
  pos x := prod_pos fun _ _ => Wt.pos _
  le x := prod_le_one (fun _ _ => (Wt.pos _).le) fun _ _ => Wt.le _
  int := Integrable.fintype_prod fun _ => Wt.int
instance : Wt (X × X) where
  w x := Wt.w x.1 * Wt.w x.2
  meas := (Wt.meas.comp measurable_fst).mul (Wt.meas.comp measurable_snd)
  pos x := mul_pos (Wt.pos _) (Wt.pos _)
  le x := mul_le_one₀ (Wt.le _) (Wt.pos _).le (Wt.le _)
  int := Wt.int.mul_prod Wt.int

lemma prod_upd (f : Fin N → X → ℝ) (x : Fin N → X) (i y) :
    ∏ j, f j (update x i y j) = f i y * ∏ j ∈ univ.erase i, f j (x j) := …  -- left out, as it's much like another proof
lemma w_upd (x : Fin N → X) (i y) : Wt.w (update x i y) = Wt.w x / Wt.w (x i) * Wt.w y := by
  change ∏ j, _ = (∏ j, _) / _ * _
  --> ⊢ ∏ j, Wt.w (update x i y j) = (∏ j, Wt.w (x j)) / Wt.w (x i) * Wt.w y
  rw [prod_upd (fun _ => Wt.w), ← mul_prod_erase _ (fun j => Wt.w (x j)) (mem_univ i)]
  --> ⊢ Wt.w y * ∏ j ∈ univ.erase i, Wt.w (x j) = (Wt.w (x i) * ∏ x_1 ∈ univ.erase i, Wt.w (x x_1)) / Wt.w (x i) * Wt.w y
  have := Wt.pos (x i); /-> this : 0 < Wt.w (x i) -/ field_simp

def prd (a : Fin N → DS X) : DS (Fin N → X) := ⟨fun x => ∏ i, a i (x i), by
  --> ⊢ Dom fun x => ∏ i, (a i).f (x i)
  choose C h0 h using fun i => (a i).dom.2
  --> C : Fin N → ℝ;  h0 : ∀ (i : Fin N), 0 ≤ C i;  h : ∀ (i : Fin N) (x : X), |(a i).f x| ≤ C i * Wt.w x
  refine ⟨Finset.measurable_prod _ fun i _ => (a i).dom.1.comp (measurable_pi_apply i), ∏ i, C i,
    prod_nonneg fun i _ => h0 i, fun x => ?_⟩
  --> x : Fin N → X  ⊢ |(fun x => ∏ i, (a i).f (x i)) x| ≤ (∏ i, C i) * Wt.w x
  change _ ≤ _ * ∏ i, _
  --> ⊢ |(fun x => ∏ i, (a i).f (x i)) x| ≤ (∏ i, C i) * ∏ i, Wt.w (x i)
  rw [abs_prod, ← prod_mul_distrib]
  --> ⊢ ∏ x_1, |(a x_1).f (x x_1)| ≤ ∏ x_1, C x_1 * Wt.w (x x_1)
  exact prod_le_prod (fun _ _ => abs_nonneg _) fun i _ => h i _⟩
@[simp] lemma prd_apply (a : Fin N → DS X) (x) : prd a x = ∏ i, a i (x i) := rfl
lemma ip_prd (a b : Fin N → DS X) : ip (prd a) (prd b) = ∏ i, ip (a i) (b i) := by
  simp only [ip_def, prd_apply, ← prod_mul_distrib]
  --> ⊢ ∫ (x : Fin N → X), ∏ x_1, (a x_1).f (x x_1) * (b x_1).f (x x_1) = ∏ i, ∫ (x : X), (a i).f x * (b i).f x
  exact integral_fintype_prod_volume_eq_prod (fun i y => a i y * b i y)

def sl (i : Fin N) (x : Fin N → X) : DS (Fin N → X) →ₗ[ℝ] DS X where
  toFun F := ⟨fun y => F (update x i y), by
    --> ⊢ Dom fun y => F.f (update x i y)
    obtain ⟨m, C, h0, h⟩ := F.dom
    --> m : Measurable F.f;  C : ℝ;  h0 : 0 ≤ C;  h : ∀ (x : Fin N → X), |F.f x| ≤ C * Wt.w x
    have := Wt.pos x; have := Wt.pos (x i)
    --> this✝ : 0 < Wt.w x;  this : 0 < Wt.w (x i)
    exact ⟨m.comp (measurable_update x), C * (Wt.w x / Wt.w (x i)), by positivity, fun y =>
      (h _).trans (by rw [w_upd, mul_assoc])⟩⟩
  map_add' _ _ := rfl
  map_smul' _ _ := rfl
@[simp] lemma sl_apply (i : Fin N) (x : Fin N → X) (F y) : sl i x F y = F (update x i y) := rfl
@[simp] lemma sl_upd (i : Fin N) (x : Fin N → X) (y) : sl i (update x i y) = sl i x := by ext; /-> x✝¹ : DS (Fin N → X)  ⊢ ((sl i (update x i y)) x✝¹).f x✝ = ((sl i x) x✝¹).f x✝ -/ simp

lemma dom_avg (i : Fin N) (a : DS X) (F : DS (Fin N → X)) : Dom fun x : Fin N → X => a (x i) * II (sl i x F) := by
  obtain ⟨m, C, h0, h⟩ := F.dom
  --> m : Measurable F.f;  C : ℝ;  h0 : 0 ≤ C;  h : ∀ (x : Fin N → X), |F.f x| ≤ C * Wt.w x
  obtain ⟨m', C', h0', h'⟩ := a.dom
  --> m' : Measurable a.f;  C' : ℝ;  h0' : 0 ≤ C';  h' : ∀ (x : X), |a.f x| ≤ C' * Wt.w x
  have hI : 0 ≤ ∫ y : X, Wt.w y := integral_nonneg fun _ => (Wt.pos _).le
  refine ⟨(m'.comp (measurable_pi_apply i)).mul ?_, C' * C * ∫ y : X, Wt.w y, by positivity, fun x => ?_⟩
  --> ⊢ Measurable fun x => II ((sl i x) F)
  · exact ((m.comp (measurable_update' (a := i))).stronglyMeasurable.integral_prod_right').measurable
  --> x : Fin N → X  ⊢ |(fun x => a.f (x i) * II ((sl i x) F)) x| ≤ (C' * C * ∫ (y : X), Wt.w y) * Wt.w x
  have h1 : |II (sl i x F)| ≤ C * (Wt.w x / Wt.w (x i)) * ∫ y : X, Wt.w y := by
    rw [← integral_const_mul]
    --> ⊢ |II ((sl i x) F)| ≤ ∫ (a : X), C * (Wt.w x / Wt.w (x i)) * Wt.w a
    exact norm_integral_le_of_norm_le (f := fun y => F (update x i y)) (Wt.int.const_mul _) (.of_forall fun y => (h _).trans (by rw [w_upd, mul_assoc]))
  have := Wt.pos (x i)
  --> this : 0 < Wt.w (x i)
  rw [abs_mul]
  --> ⊢ |a.f (x i)| * |II ((sl i x) F)| ≤ (C' * C * ∫ (y : X), Wt.w y) * Wt.w x
  refine (mul_le_mul (h' _) h1 (abs_nonneg _) (by positivity)).trans (le_of_eq ?_)
  --> ⊢ C' * Wt.w (x i) * (C * (Wt.w x / Wt.w (x i)) * ∫ (y : X), Wt.w y) = (C' * C * ∫ (y : X), Wt.w y) * Wt.w x
  field_simp

def e0 (i : Fin N) (a b : DS X) : DS (Fin N → X) →ₗ[ℝ] DS (Fin N → X) where
  toFun F := ⟨fun x => a (x i) * ip b (sl i x F), by
    --> ⊢ Dom fun x => a.f (x i) * (ip b) ((sl i x) F)
    simpa [II_def, ip_def] using dom_avg i a (mu _ (b.bd.comp (measurable_pi_apply i)) F)⟩
  map_add' _ _ := by ext; /-> x✝ : Fin N → X  ⊢ { f := fun x => a.f (x i) * (ip b) ((sl i x) (x✝² + x✝¹)), dom := ⋯ }.f x✝ = ({ f := fun x => a.f (x i) * (ip b) ((sl i x) x✝²), dom := ⋯ } + { f := fun x => a.f (x i) * (ip b) ((sl i x) x✝¹), dom := ⋯ }).f x✝ -/ simp [mul_add]
  map_smul' _ _ := by ext; simp; /-> x✝ : Fin N → X  ⊢ a.f (x✝ i) * (x✝² * (ip b) ((sl i x✝) x✝¹)) = x✝² * (a.f (x✝ i) * (ip b) ((sl i x✝) x✝¹)) -/ ring
def ee (i : Fin N) : DS X →ₗ[ℝ] DS X →ₗ[ℝ] DS (Fin N → X) →ₗ[ℝ] DS (Fin N → X) :=
  LinearMap.mk₂ ℝ (e0 i) (by intros; ext; simp [e0]; ring) (by intros; ext; simp [e0]; /-> c✝ : ℝ;  m✝ n✝ : DS X;  x✝¹ : DS (Fin N → X);  x✝ : Fin N → X  ⊢ c✝ * m✝.f (x✝ i) * (ip n✝) ((sl i x✝) x✝¹) = c✝ * (m✝.f (x✝ i) * (ip n✝) ((sl i x✝) x✝¹)) -/ ring)
    (by intros; ext; simp [e0]; ring) (by intros; ext; simp [e0]; /-> c✝ : ℝ;  m✝ n✝ : DS X;  x✝¹ : DS (Fin N → X);  x✝ : Fin N → X  ⊢ m✝.f (x✝ i) * (c✝ * (ip n✝) ((sl i x✝) x✝¹)) = c✝ * (m✝.f (x✝ i) * (ip n✝) ((sl i x✝) x✝¹)) -/ ring)
lemma ee_apply (i : Fin N) (a b : DS X) (F x) : ee i a b F x = a (x i) * ip b (sl i x F) := rfl
lemma sl_ee (i : Fin N) (a b : DS X) (F x) : sl i x (ee i a b F) = ip b (sl i x F) • a := by
  ext; /-> x✝ : X  ⊢ ((sl i x) ((((ee i) a) b) F)).f x✝ = ((ip b) ((sl i x) F) • a).f x✝ -/ simp [ee_apply, mul_comm]
lemma ee_ee (i : Fin N) (a b c d : DS X) (F) : ee i a b (ee i c d F) = ip b c • ee i a d F := by
  ext; simp [ee_apply, sl_ee]; /-> x✝ : Fin N → X  ⊢ a.f (x✝ i) * ((ip d) ((sl i x✝) F) * (ip b) c) = (ip b) c * (a.f (x✝ i) * (ip d) ((sl i x✝) F)) -/ ring

lemma mp_swap (i : Fin N) : MeasurePreserving (fun p : (Fin N → X) × X => (update p.1 i p.2, p.1 i)) := by
  obtain ⟨n, rfl⟩ := Nat.exists_eq_succ_of_ne_zero i.pos.ne'
  --> n : ℕ;  i : Fin n.succ
  have h := volume_preserving_piFinSuccAbove (fun _ => X) i
  --> h : MeasurePreserving (⇑(MeasurableEquiv.piFinSuccAbove (fun x => X) i)) volume volume
  have i1 := MeasurePreserving.id (volume : Measure X)
  --> i1 : MeasurePreserving id volume volume
  have h2 := (h.symm _).prod i1 |>.comp <| Measure.measurePreserving_swap.comp <|
    (i1.prod Measure.measurePreserving_swap).comp <|
    (measurePreserving_prodAssoc volume volume volume).comp (h.prod i1)
  --> h2 : MeasurePreserving (Prod.map (⇑(MeasurableEquiv.piFinSuccAbove (fun x => X) i).symm) id ∘ Prod.swap ∘ Prod.map id Prod.swap ∘ ⇑MeasurableEquiv.prodAssoc ∘ Prod.map (⇑(MeasurableEquiv.piFinSuccAbove (fun x => X) i)) id) (volume.prod volume) (volume.prod volume)
  convert! h2 using 1
  --> ⊢ … = Prod.map (⇑(MeasurableEquiv.piFinSuccAbove (fun x => X) i).symm) id ∘ Prod.swap ∘ Prod.map id Prod.swap ∘ ⇑MeasurableEquiv.prodAssoc ∘ Prod.map (⇑(MeasurableEquiv.piFinSuccAbove (fun x => X) i)) id
  ext1 p
  --> p : (Fin n.succ → X) × X  ⊢ (update p.1 i p.2, p.1 i) = (… ∘ …) p
  simp [MeasurableEquiv.prodAssoc, Fin.insertNthEquiv]

variable [NeZero (volume : Measure X)]
lemma II_pos {a : DS X} (h : ∀ x, 0 < a x) : 0 < II a := by
  rw [II_def, integral_pos_iff_support_of_nonneg (fun x => (h x).le) a.dom.int,
    support_eq_univ fun x => (h x).ne']
  --> ⊢ 0 < volume Set.univ
  simpa using NeZero.ne (volume : Measure X)
def w1 : DS X := (II (⟨_, dom_w⟩ : DS X))⁻¹ • ⟨_, dom_w⟩
lemma w1_pos (x : X) : 0 < (w1 : DS X) x := mul_pos (inv_pos.2 (II_pos Wt.pos)) (Wt.pos x)
lemma II_w1 : II (w1 : DS X) = 1 := by
  rw [w1, map_smul]; /-> ⊢ (II { f := Wt.w, dom := ⋯ })⁻¹ • II { f := Wt.w, dom := ⋯ } = 1 -/ exact inv_mul_cancel₀ (II_pos Wt.pos).ne'
def r1 (i : Fin N) (x : Fin N → X) : ℝ := (w1 : DS X) (x i)
lemma r1_nn (i : Fin N) (x : Fin N → X) : 0 ≤ r1 i x := (w1_pos _).le

lemma lf_II (i : Fin N) (F : DS (Fin N → X)) : Lf (r1 i) (fun x => II (sl i x F)) (II F) := by
  refine ⟨(dom_avg i w1 F).int, ?_⟩
  --> ⊢ ∫ (x : Fin N → X), r1 i x * (fun x => II ((sl i x) F)) x = II F
  have h : Integrable (fun p : (Fin N → X) × X => F p.1 * (w1 : DS X) p.2) := F.dom.int.mul_prod (w1 : DS X).dom.int
  have m := mp_swap (X := X) i
  --> m : MeasurePreserving (fun p => (update p.1 i p.2, p.1 i)) volume volume
  have h2 := integral_map m.measurable.aemeasurable (f := fun p : (Fin N → X) × X => F p.1 * (w1 : DS X) p.2) (μ := volume) (by rw [m.map_eq]; /-> ⊢ AEStronglyMeasurable (fun p => F.f p.1 * w1.f p.2) volume -/ exact h.1)
  --> h2 : ∫ (y : (Fin N → X) × X), F.f y.1 * w1.f y.2 ∂Measure.map (fun p => (update p.1 i p.2, p.1 i)) volume = ∫ (x : (Fin N → X) × X), F.f (update x.1 i x.2, x.1 i).1 * w1.f (update x.1 i x.2, x.1 i).2
  rw [m.map_eq] at h2
  --> h2 : ∫ (y : (Fin N → X) × X), F.f y.1 * w1.f y.2 ∂volume = …
  have h3 := integral_prod _ (m.integrable_comp_of_integrable h)
  --> h3 : ∫ (z : (Fin N → X) × X), ((fun p => F.f p.1 * w1.f p.2) ∘ fun p => (update p.1 i p.2, p.1 i)) z ∂volume.prod volume = ∫ (x : Fin N → X) (y : X), ((fun p => F.f p.1 * w1.f p.2) ∘ fun p => (update p.1 i p.2, p.1 i)) (x, y)
  have h4 := (integral_prod_mul F.f (w1 : DS X).f).symm.trans (h2.trans h3)
  --> h4 : (∫ (x : Fin N → X), F.f x ∂volume) * ∫ (y : X), w1.f y = ∫ (x : Fin N → X) (y : X), ((fun p => F.f p.1 * w1.f p.2) ∘ fun p => (update p.1 i p.2, p.1 i)) (x, y)
  rw [← II_def w1, II_w1] at h4
  --> h4 : (∫ (x : Fin N → X), F.f x ∂volume) * 1 = …
  simp only [comp, integral_mul_const, mul_one] at h4
  --> h4 : ∫ (x : Fin N → X), F.f x ∂volume = ∫ (x : Fin N → X), (∫ (a : X), F.f (update x i a)) * w1.f (x i)
  rw [II_def F, h4]; /-> ⊢ … = ∫ (x : Fin N → X), (∫ (a : X), F.f (update x i a)) * w1.f (x i) -/ simp [r1, II_def, mul_comm]
lemma lf_ip (i : Fin N) (F G : DS (Fin N → X)) : Lf (r1 i) (fun x => ip (sl i x F) (sl i x G)) (ip F G) :=
  lf_II i (ml F G)
lemma lf_ee (i : Fin N) (a b : DS X) (F G : DS (Fin N → X)) :
    Lf (r1 i) (fun x => ip a (sl i x F) * ip b (sl i x G)) (ip F (ee i a b G)) :=
  (lf_ip i _ _).congr (fun x => by simp [sl_ee, ip_comm a, mul_comm]) rfl
lemma ee_adj (i : Fin N) (a b : DS X) (F G : DS (Fin N → X)) : ip F (ee i a b G) = ip (ee i b a F) G := by
  rw [ip_comm _ G]; /-> ⊢ (ip F) ((((ee i) a) b) G) = (ip G) ((((ee i) b) a) F) -/ exact (lf_ee i a b F G).eq (lf_ee i b a G F) fun _ => mul_comm _ _

def tn (a b : DS X) : DS (X × X) := ⟨fun p => a p.1 * b p.2, by
  --> ⊢ Dom fun p => a.f p.1 * b.f p.2
  obtain ⟨m, C, h0, h⟩ := a.dom
  --> m : Measurable a.f;  C : ℝ;  h0 : 0 ≤ C;  h : ∀ (x : X), |a.f x| ≤ C * Wt.w x
  obtain ⟨m', C', h0', h'⟩ := b.dom
  --> m' : Measurable b.f;  C' : ℝ;  h0' : 0 ≤ C';  h' : ∀ (x : X), |b.f x| ≤ C' * Wt.w x
  refine ⟨by fun_prop, C * C', by positivity, fun x => ?_⟩
  --> x : X × X  ⊢ |(fun p => a.f p.1 * b.f p.2) x| ≤ C * C' * Wt.w x
  rw [abs_mul]
  --> ⊢ |a.f x.1| * |b.f x.2| ≤ C * C' * Wt.w x
  refine (mul_le_mul (h _) (h' _) (abs_nonneg _) ((abs_nonneg _).trans (h _))).trans (le_of_eq ?_)
  --> ⊢ C * Wt.w x.1 * (C' * Wt.w x.2) = C * C' * Wt.w x
  change _ = _ * (_ * _); /-> ⊢ C * Wt.w x.1 * (C' * Wt.w x.2) = C * C' * (Wt.w x.1 * Wt.w x.2) -/ ring⟩
@[simp] lemma tn_apply (a b : DS X) (p) : tn a b p = a p.1 * b p.2 := rfl

def sl2 {i j : Fin N} (ne : i ≠ j) (x : Fin N → X) (F : DS (Fin N → X)) : DS (X × X) :=
  ⟨fun p => F (update (update x i p.1) j p.2), by
    --> ⊢ Dom fun p => F.f (update (update x i p.1) j p.2)
    obtain ⟨m, C, h0, h⟩ := F.dom
    --> m : Measurable F.f;  C : ℝ;  h0 : 0 ≤ C;  h : ∀ (x : Fin N → X), |F.f x| ≤ C * Wt.w x
    have := Wt.pos x; have := Wt.pos (x i); have := Wt.pos (x j)
    --> this✝¹ : 0 < Wt.w x;  this✝ : 0 < Wt.w (x i);  this : 0 < Wt.w (x j)
    refine ⟨m.comp (measurable_update'.comp (((measurable_update x).comp measurable_fst).prodMk measurable_snd)),
      C * (Wt.w x / Wt.w (x i) / Wt.w (x j)), by positivity, fun y => (h _).trans (le_of_eq ?_)⟩
    --> y : X × X
    --> ⊢ C * Wt.w (update (update x i y.1) j y.2) = C * (Wt.w x / Wt.w (x i) / Wt.w (x j)) * Wt.w y
    rw [w_upd, w_upd, update_of_ne ne.symm]
    --> ⊢ C * (Wt.w x / Wt.w (x i) * Wt.w y.1 / Wt.w (x j) * Wt.w y.2) = C * (Wt.w x / Wt.w (x i) / Wt.w (x j)) * Wt.w y
    change _ = _ * (_ * _); /-> ⊢ … = … * (Wt.w y.1 * Wt.w y.2) -/ ring⟩
@[simp] lemma sl2_apply {i j : Fin N} (ne : i ≠ j) (x : Fin N → X) (F p) :
  sl2 ne x F p = F (update (update x i p.1) j p.2) := rfl
lemma II_prod (F : DS (X × X)) : II F = ∫ y, ∫ z, F (y, z) := integral_prod _ F.dom.int

lemma ee2 {i j : Fin N} (ne : i ≠ j) (a b c d : DS X) (F x) :
    ee i a b (ee j c d F) x = a (x i) * c (x j) * ip (tn b d) (sl2 ne x F) := by
  rw [← II_ml, II_prod, ee_apply, mul_assoc]; congr 1
  --> ⊢ (ip b) ((sl i x) ((((ee j) c) d) F)) = c.f (x j) * ∫ (y : X) (z : X), ((ml (tn b d)) (sl2 ne x F)).f (y, z)
  simp only [ip_def, sl_apply, ee_apply, update_of_ne ne.symm, ← integral_const_mul]
  --> ⊢ ∫ (x_1 : X) (a : X), b.f x_1 * (c.f (x j) * (d.f a * F.f (update (update x i x_1) j a))) = ∫ (a : X) (a_1 : X), c.f (x j) * ((ml (tn b d)) (sl2 ne x F)).f (a, a_1)
  congr 1; ext y; congr 1; ext z; simp; /-> y z : X  ⊢ b.f y * (c.f (x j) * (d.f z * F.f (update (update x i y) j z))) = c.f (x j) * (b.f y * d.f z * F.f (update (update x i y) j z)) -/ ring
lemma ip_tn_swap (b d : DS X) (F G : DS (X × X)) (h : ∀ y z, F (y, z) = G (z, y)) :
    ip (tn b d) F = ip (tn d b) G := by
  refine (integral_prod_swap _).symm.trans ?_
  --> ⊢ ∫ (z : X × X), ((ml (tn b d)) F).f z.swap ∂volume.prod volume = (ip (tn d b)) G
  refine integral_congr_ae (.of_forall fun ⟨y, z⟩ => ?_)
  --> x✝ : X × X;  y z : X  ⊢ (fun z => ((ml (tn b d)) F).f z.swap) (y, z) = ((ml (tn d b)) G).f (y, z)
  simp [h, mul_comm]
lemma ee_comm {i j : Fin N} (ne : i ≠ j) (a b c d : DS X) (F) :
    ee i a b (ee j c d F) = ee j c d (ee i a b F) := by
  ext x; rw [ee2 ne, ee2 ne.symm, mul_comm (a _)]; congr 1
  --> x : Fin N → X  ⊢ (ip (tn b d)) (sl2 ne x F) = (ip (tn d b)) (sl2 ⋯ x F)
  exact ip_tn_swap _ _ _ _ fun y z => by simp [update_comm ne]
lemma ee_anti {i j : Fin N} (ne : i ≠ j) (a b c d : DS X) (F : DS (Fin N → X))
    (h : ∀ x, F (x ∘ Equiv.swap i j) = - F x) : ee i a b (ee j c d F) = - ee i a d (ee j c b F) := by
  ext x; rw [DS.neg_apply, ee2 ne, ee2 ne, ← mul_neg, ← map_neg]; congr 1
  --> x : Fin N → X  ⊢ (ip (tn b d)) (sl2 ne x F) = (ip (tn d b)) (-sl2 ne x F)
  refine ip_tn_swap _ _ _ _ fun y z => ?_
  --> y z : X  ⊢ (sl2 ne x F).f (y, z) = (-sl2 ne x F).f (z, y)
  simp only [sl2_apply, DS.neg_apply, ← h]; congr 1; ext k
  --> k : Fin N  ⊢ update (update x i y) j z k = (update (update x i z) j y ∘ ⇑(Equiv.swap i j)) k
  simp only [comp, update_apply, Equiv.swap_apply_def]; /-> ⊢ (if k = j then z else if k = i then y else x k) = if (if k = i then j else if k = j then i else k) = j then y else if (if k = i then j else if k = j then i else k) = i then z else x (if k = i then j else if k = j then i else k) -/ grind

def r2 (i j : Fin N) (x : Fin N → X) : ℝ := r1 i x * r1 j x
lemma r2_nn (i j : Fin N) (x : Fin N → X) : 0 ≤ r2 i j x := mul_nonneg (r1_nn _ _) (r1_nn _ _)
lemma lf2_II {i j : Fin N} (ne : i ≠ j) (F : DS (Fin N → X)) : Lf (r2 i j) (fun x => II (sl2 ne x F)) (II F) := by
  have h := (lf_II i ⟨_, dom_avg j w1 F⟩).congr (fun _ => rfl) (lf_II j F).2
  --> h : Lf (r1 i) (fun x => II ((sl i x) { f := fun x => w1.f (x j) * II ((sl j x) F), dom := ⋯ })) (II F)
  simp only [II_prod]
  --> ⊢ Lf (r2 i j) (fun x => ∫ (y : X) (z : X), (sl2 ne x F).f (y, z)) (II F)
  simpa [Lf, II_def, update_of_ne ne.symm, integral_const_mul, r2, r1, mul_assoc] using h
lemma lf2_ip {i j : Fin N} (ne : i ≠ j) (F G : DS (Fin N → X)) :
    Lf (r2 i j) (fun x => ip (sl2 ne x F) (sl2 ne x G)) (ip F G) := lf2_II ne (ml F G)
lemma sl2_ee {i j : Fin N} (ne : i ≠ j) (a b c d : DS X) (F x) :
    sl2 ne x (ee i a b (ee j c d F)) = ip (tn b d) (sl2 ne x F) • tn a c := by
  ext p
  --> p : X × X
  --> ⊢ (sl2 ne x ((((ee i) a) b) ((((ee j) c) d) F))).f p = ((ip (tn b d)) (sl2 ne x F) • tn a c).f p
  have : sl2 ne (update (update x i p.1) j p.2) F = sl2 ne x F := by
    ext q; simp only [sl2_apply]; congr 1; ext k; simp only [update_apply]; /-> q : X × X;  k : Fin N  ⊢ (if k = j then q.2 else if k = i then q.1 else if k = j then p.2 else if k = i then p.1 else x k) = if k = j then q.2 else if k = i then q.1 else x k -/ grind
  simp [ee2 ne, this, update_of_ne ne]; /-> ⊢ a.f p.1 * c.f p.2 * (ip (tn b d)) (sl2 ne x F) = (ip (tn b d)) (sl2 ne x F) * (a.f p.1 * c.f p.2) -/ ring
lemma lf2_ee {i j : Fin N} (ne : i ≠ j) (a b c d : DS X) (F : DS (Fin N → X)) :
    Lf (r2 i j) (fun x => ip (tn a c) (sl2 ne x F) * ip (tn b d) (sl2 ne x F)) (ip F (ee i a b (ee j c d F))) :=
  (lf2_ip ne _ _).congr (fun x => by simp [sl2_ee, ip_comm (tn a c), mul_comm]) rfl
lemma ee_pos {i j : Fin N} (ne : i ≠ j) (a c : DS X) (F : DS (Fin N → X)) :
    0 ≤ ip F (ee i a a (ee j c c F)) := by
  rw [← (lf2_ee ne a a c c F).2]
  --> ⊢ 0 ≤ ∫ (x : Fin N → X), r2 i j x * (fun x => (ip (tn a c)) (sl2 ne x F) * (ip (tn a c)) (sl2 ne x F)) x
  exact integral_nonneg fun x => mul_nonneg (r2_nn _ _ _) (mul_self_nonneg _)

end Q
end

noncomputable section
namespace Q
open MeasureTheory Finset Function TensorProduct

section
variable {E : Type} [NormedAddCommGroup E] [NormedSpace ℝ E] [FiniteDimensional ℝ E] [MeasureSpace E] [BorelSpace E]
  [(volume : Measure E).IsAddHaarMeasure]
@[reducible] def wtN (h : Module.finrank ℝ E < 4) : Wt E where
  w x := ((1 + ‖x‖) ^ 4)⁻¹
  meas := by fun_prop
  pos x := by positivity
  le x := inv_le_one_of_one_le₀ (one_le_pow₀ (by simp))
  int := by
    --> ⊢ Integrable (fun x => ((1 + ‖x‖) ^ 4)⁻¹) volume
    refine (integrable_one_add_norm (r := 4) (by exact_mod_cast h)).congr (.of_forall fun x => ?_)
    --> x : E  ⊢ (fun x => (1 + ‖x‖) ^ (-4)) x = (fun x => ((1 + ‖x‖) ^ 4)⁻¹) x
    simp only; rw [Real.rpow_neg (by positivity)]; /-> ⊢ ((1 + ‖x‖) ^ 4)⁻¹ = ((1 + ‖x‖) ^ 4)⁻¹ -/ norm_cast
end
instance : Wt Space := wtN (by simp)
instance : Wt ℝ := wtN (by simp)
abbrev A := DS Space
abbrev V (N : ℕ) := DS (Fin N → Space)
abbrev Op := A ⊗[ℝ] A
variable {N : ℕ}

def EE (s : Finset (Fin N)) : A →ₗ[ℝ] A →ₗ[ℝ] V N →ₗ[ℝ] V N := ∑ i ∈ s, ee i
lemma EE_def (s : Finset (Fin N)) (a b F) : EE s a b F = ∑ i ∈ s, ee i a b F := by simp [EE]
def Anti (s : Finset (Fin N)) (ψ : V N) : Prop := ∀ i ∈ s, ∀ j ∈ s, i ≠ j → ∀ x, ψ (x ∘ Equiv.swap i j) = - ψ x
def ga (s : Finset (Fin N)) (ψ : V N) : Op →ₗ[ℝ] ℝ :=
  lift ((EE s).compr₂ ((ip ψ) ∘ₗ LinearMap.applyₗ ψ))
variable {s s' : Finset (Fin N)} {ψ : V N}
lemma ip_EE (a b : A) : ip ψ (EE s a b ψ) = ga s ψ (a ⊗ₜ b) := rfl
lemma EE_adj (a b : A) (F G) : ip F (EE s a b G) = ip (EE s b a F) G := by simp [EE_def, ee_adj]
lemma EE_ip (a b : A) : ip (EE s a b ψ) ψ = ga s ψ (a ⊗ₜ b) := ip_comm _ _
lemma ga_comm (a b : A) : ga s ψ (a ⊗ₜ b) = ga s ψ (b ⊗ₜ a) := by rw [← ip_EE, EE_adj, EE_ip]

def D2 (s : Finset (Fin N)) (a b c d : A) (F : V N) : V N := ∑ i ∈ s, ∑ j ∈ s.erase i, ee i a b (ee j c d F)
lemma EE_EE (a b c d : A) (F) : EE s a b (EE s c d F) = D2 s a b c d F + ip b c • EE s a d F := by
  rw [EE_def, EE_def s a d, D2, smul_sum, ← sum_add_distrib]
  --> ⊢ ∑ i ∈ s, (((ee i) a) b) ((((EE s) c) d) F) = ∑ x ∈ s, (∑ j ∈ s.erase x, (((ee x) a) b) ((((ee j) c) d) F) + (ip b) c • (((ee x) a) d) F)
  refine sum_congr rfl fun i hi => ?_
  --> i : Fin N;  hi : i ∈ s
  --> ⊢ (((ee i) a) b) ((((EE s) c) d) F) = ∑ j ∈ s.erase i, (((ee i) a) b) ((((ee j) c) d) F) + (ip b) c • (((ee i) a) d) F
  rw [EE_def, map_sum, ← sum_erase_add _ _ hi, ee_ee]
lemma D2_comm (a b c d : A) (F) : D2 s a b c d F = D2 s c d a b F := by
  rw [D2, sum_comm' (t' := s) (s' := s.erase) (by grind)]
  --> ⊢ ∑ y ∈ s, ∑ x ∈ s.erase y, (((ee x) a) b) ((((ee y) c) d) F) = D2 s c d a b F
  exact sum_congr rfl fun i _ => sum_congr rfl fun j hj => ee_comm (ne_of_mem_erase hj) _ _ _ _ _
lemma D2_anti (h : Anti s ψ) (a b c d : A) : D2 s a b c d ψ = - D2 s a d c b ψ := by
  simp only [D2, ← sum_neg_distrib]
  --> ⊢ ∑ i ∈ s, ∑ j ∈ s.erase i, (((ee i) a) b) ((((ee j) c) d) ψ) = ∑ x ∈ s, ∑ x_1 ∈ s.erase x, -(((ee x) a) d) ((((ee x_1) c) b) ψ)
  exact sum_congr rfl fun i hi => sum_congr rfl fun j hj =>
    ee_anti (ne_of_mem_erase hj).symm _ _ _ _ _ (h i hi j (mem_of_mem_erase hj) (ne_of_mem_erase hj).symm)
lemma EE_comm (h : Disjoint s s') (a b c d : A) (F) : EE s a b (EE s' c d F) = EE s' c d (EE s a b F) := by
  simp only [EE_def, map_sum]; rw [sum_comm]
  --> ⊢ ∑ y ∈ s, ∑ x ∈ s', (((ee y) a) b) ((((ee x) c) d) F) = ∑ x ∈ s, ∑ i ∈ s', (((ee i) c) d) ((((ee x) a) b) F)
  refine sum_congr rfl fun i hi => sum_congr rfl fun j hj => ee_comm ?_ _ _ _ _ _
  --> i : Fin N;  hi : i ∈ s;  j : Fin N;  hj : j ∈ s'  ⊢ i ≠ j
  rintro rfl; /-> hj : i ∈ s'  ⊢ False -/ exact disjoint_left.1 h ‹_› ‹_›
lemma ip_EE_EE (a b c d : A) : ip (EE s b a ψ) (EE s c d ψ) = ip ψ (D2 s a b c d ψ) + ip b c * ga s ψ (a ⊗ₜ d) := by
  rw [← EE_adj, EE_EE]; /-> ⊢ (ip ψ) (D2 s a b c d ψ + (ip b) c • (((EE s) a) d) ψ) = … -/ simp [ip_EE]
lemma r_comm (s) (ψ : V N) (a b c d : A) : ip (EE s b a ψ) (EE s d c ψ) =
    ip (EE s a b ψ) (EE s c d ψ) + ip b d * ga s ψ (a ⊗ₜ c) - ip a c * ga s ψ (b ⊗ₜ d) := by
  rw [ip_comm (EE s a b ψ), ip_EE_EE, ip_EE_EE, D2_comm, ip_comm c a, ga_comm d b]; /-> ⊢ (ip ψ) (D2 s d c a b ψ) + (ip b) d * (ga s ψ) (a ⊗ₜ[ℝ] c) = (ip ψ) (D2 s d c a b ψ) + (ip a) c * (ga s ψ) (b ⊗ₜ[ℝ] d) + (ip b) d * (ga s ψ) (a ⊗ₜ[ℝ] c) - (ip a) c * (ga s ψ) (b ⊗ₜ[ℝ] d) -/ ring
lemma r_disj (h : Disjoint s s') (ψ : V N) (a b c d : A) : ip (EE s b a ψ) (EE s' d c ψ) =
    ip (EE s a b ψ) (EE s' c d ψ) := by
  rw [← EE_adj, EE_comm h, EE_adj, ip_comm]
lemma r_anti (h : Anti s ψ) (a b c d : A) : ip (EE s b a ψ) (EE s c d ψ) + ip (EE s d a ψ) (EE s c b ψ) =
    ip b c * ga s ψ (a ⊗ₜ d) + ip d c * ga s ψ (a ⊗ₜ b) := by
  rw [ip_EE_EE, ip_EE_EE, D2_anti h, map_neg]; /-> ⊢ -(ip ψ) (D2 s a d c b ψ) + (ip b) c * (ga s ψ) (a ⊗ₜ[ℝ] d) + ((ip ψ) (D2 s a d c b ψ) + (ip d) c * (ga s ψ) (a ⊗ₜ[ℝ] b)) = … -/ ring
lemma p_bound (h : Anti s ψ) (t z : A) : ip (EE s t z ψ) (EE s t z ψ) ≤ ip t t * ga s ψ (z ⊗ₜ z) := by
  rw [ip_EE_EE, D2_anti h, map_neg]
  --> ⊢ -(ip ψ) (D2 s z z t t ψ) + (ip t) t * (ga s ψ) (z ⊗ₜ[ℝ] z) ≤ (ip t) t * (ga s ψ) (z ⊗ₜ[ℝ] z)
  have : 0 ≤ ip ψ (D2 s z z t t ψ) := by
    simp only [D2, map_sum]
    --> ⊢ 0 ≤ ∑ x ∈ s, ∑ x_1 ∈ s.erase x, (ip ψ) ((((ee x) z) z) ((((ee x_1) t) t) ψ))
    exact sum_nonneg fun i _ => sum_nonneg fun j hj => ee_pos (ne_of_mem_erase hj).symm _ _ _
  linarith

def hh (s : Finset (Fin N)) (t : A) : V N →ₗ[ℝ] V N := ip t t • LinearMap.id - EE s t t
lemma hh_def (t : A) (F) : hh s t F = ip t t • F - EE s t t F := rfl
lemma hh_adj (t : A) (F G) : ip (hh s t F) G = ip F (hh s t G) := by simp [hh_def, EE_adj]
lemma hh_hh (h : Anti s ψ) (t : A) : hh s t (hh s t ψ) = ip t t • hh s t ψ := by
  have : D2 s t t t t ψ = 0 := by
    linear_combination (norm := module) (1/2 : ℝ) • D2_anti h t t t t
  simp only [hh_def, map_sub, map_smul, EE_EE, this]; /-> ⊢ (ip t) t • ((ip t) t • ψ - (((EE s) t) t) ψ) - ((ip t) t • (((EE s) t) t) ψ - (0 + (ip t) t • (((EE s) t) t) ψ)) = (ip t) t • ((ip t) t • ψ - (((EE s) t) t) ψ) -/ module
lemma hh_nn (h : Anti s ψ) (t : A) : ga s ψ (t ⊗ₜ t) ≤ ip t t * ip ψ ψ := by
  have e : ip (hh s t ψ) (hh s t ψ) = ip t t * ip ψ (hh s t ψ) := by rw [hh_adj, hh_hh h]; /-> ⊢ (ip ψ) ((ip t) t • (hh s t) ψ) = (ip t) t * (ip ψ) ((hh s t) ψ) -/ simp
  suffices 0 ≤ ip ψ (hh s t ψ) by simpa [hh_def, ip_EE] using this
  rcases (ip_nn t).eq_or_lt with z | z
  --> z : 0 = (ip t) t
  · rw [← z, zero_mul] at e; /-> e : (ip ((hh s t) ψ)) ((hh s t) ψ) = 0 -/ rw [ip_comm, ip_null e]
  --> z : 0 < (ip t) t
  · exact nonneg_of_mul_nonneg_right (e ▸ ip_nn _) z
lemma hh_pos (h : Anti s ψ) (h' : Anti s' ψ) (t z : A) (c : ∀ F, EE s t t (EE s' z z F) = EE s' z z (EE s t t F)) :
    0 ≤ ip (hh s t ψ) (hh s' z ψ) := by
  have c' : ∀ F, hh s t (hh s' z F) = hh s' z (hh s t F) := fun F => by
    --> F : V N  ⊢ (hh s t) ((hh s' z) F) = (hh s' z) ((hh s t) F)
    simp only [hh_def, map_sub, map_smul, c]; /-> ⊢ (ip z) z • ((ip t) t • F - (((EE s) t) t) F) - ((ip t) t • (((EE s') z) z) F - (((EE s') z) z) ((((EE s) t) t) F)) = (ip t) t • ((ip z) z • F - (((EE s') z) z) F) - ((ip z) z • (((EE s) t) t) F - (((EE s') z) z) ((((EE s) t) t) F)) -/ module
  rcases (ip_nn t).eq_or_lt with z1 | z1
  --> z1 : 0 = (ip t) t
  · rw [ip_null]; rw [hh_adj, hh_hh h, ← z1]; /-> ⊢ (ip ψ) (0 • (hh s t) ψ) = 0 -/ simp
  --> z1 : 0 < (ip t) t
  rcases (ip_nn z).eq_or_lt with z2 | z2
  --> z2 : 0 = (ip z) z
  · rw [ip_comm, ip_null]; rw [hh_adj, hh_hh h', ← z2]; /-> ⊢ (ip ψ) (0 • (hh s' z) ψ) = 0 -/ simp
  --> z2 : 0 < (ip z) z
  have := ip_nn (hh s t (hh s' z ψ))
  --> this : 0 ≤ (ip ((hh s t) ((hh s' z) ψ))) ((hh s t) ((hh s' z) ψ))
  rw [hh_adj, hh_adj, ← c', ← c', hh_hh h', map_smul, map_smul, c', c', hh_hh h] at this
  --> this : 0 ≤ (ip ψ) ((ip z) z • (hh s' z) ((ip t) t • (hh s t) ψ))
  simp only [map_smul, smul_eq_mul] at this
  --> this : 0 ≤ (ip z) z * ((ip t) t * (ip ψ) ((hh s' z) ((hh s t) ψ)))
  rw [← hh_adj, ip_comm (hh s' z ψ)] at this
  --> this : 0 ≤ (ip z) z * ((ip t) t * (ip ((hh s t) ψ)) ((hh s' z) ψ))
  exact nonneg_of_mul_nonneg_right (nonneg_of_mul_nonneg_right this z2) z1

lemma q_bound (h : Anti s ψ) (n : ip ψ ψ = 1) (t z : A) : ip (EE s t z ψ) (EE s t z ψ) ≤
    ip z z * (ip t t - ga s ψ (t ⊗ₜ t)) + 2 * ip t z * ga s ψ (t ⊗ₜ z) - ip t z ^ 2 := by
  obtain ⟨k, y, rfl, o⟩ : ∃ (k : ℝ) (y : A), z = y + k • t ∧ ip t y = 0 := by
    refine ⟨ip t z / ip t t, z - (ip t z / ip t t) • t, by simp, ?_⟩
    --> ⊢ (ip t) (z - ((ip t) z / (ip t) t) • t) = 0
    by_cases z1 : ip t t = 0
    --> z1 : (ip t) t = 0
    · exact ip_null z1 _
    --> z1 : ¬(ip t) t = 0
    · simp [z1]
  --> ⊢ (ip ((((EE s) t) (y + k • t)) ψ)) ((((EE s) t) (y + k • t)) ψ) ≤ (ip (y + k • t)) (y + k • t) * ((ip t) t - (ga s ψ) (t ⊗ₜ[ℝ] t)) + 2 * (ip t) (y + k • t) * (ga s ψ) (t ⊗ₜ[ℝ] (y + k • t)) - (ip t) (y + k • t) ^ 2
  have o' : ip y t = 0 := by rwa [ip_comm]
  have h1 := hh_pos h h t y fun F => by simp [EE_EE, o, o', D2_comm t t]
  --> h1 : 0 ≤ (ip ((hh s t) ψ)) ((hh s y) ψ)
  have h2 := r_anti h t t y y
  --> h2 : (ip ((((EE s) t) t) ψ)) ((((EE s) y) y) ψ) + (ip ((((EE s) y) t) ψ)) ((((EE s) y) t) ψ) = (ip t) y * (ga s ψ) (t ⊗ₜ[ℝ] y) + (ip y) y * (ga s ψ) (t ⊗ₜ[ℝ] t)
  have h3 := r_anti h t t t t
  --> h3 : (ip ((((EE s) t) t) ψ)) ((((EE s) t) t) ψ) + (ip ((((EE s) t) t) ψ)) ((((EE s) t) t) ψ) = (ip t) t * (ga s ψ) (t ⊗ₜ[ℝ] t) + (ip t) t * (ga s ψ) (t ⊗ₜ[ℝ] t)
  have h4 := r_anti h y t t t
  --> h4 : (ip ((((EE s) t) y) ψ)) ((((EE s) t) t) ψ) + (ip ((((EE s) t) y) ψ)) ((((EE s) t) t) ψ) = (ip t) t * (ga s ψ) (y ⊗ₜ[ℝ] t) + (ip t) t * (ga s ψ) (y ⊗ₜ[ℝ] t)
  have h5 := ip_comm (EE s t y ψ) (EE s t t ψ)
  --> h5 : (ip ((((EE s) t) y) ψ)) ((((EE s) t) t) ψ) = (ip ((((EE s) t) t) ψ)) ((((EE s) t) y) ψ)
  have h6 := r_anti h t y y t
  --> h6 : (ip ((((EE s) y) t) ψ)) ((((EE s) y) t) ψ) + (ip ((((EE s) t) t) ψ)) ((((EE s) y) y) ψ) = (ip y) y * (ga s ψ) (t ⊗ₜ[ℝ] t) + (ip t) y * (ga s ψ) (t ⊗ₜ[ℝ] y)
  have h7 := r_comm s ψ t y t y
  --> h7 : (ip ((((EE s) y) t) ψ)) ((((EE s) y) t) ψ) = (ip ((((EE s) t) y) ψ)) ((((EE s) t) y) ψ) + (ip y) y * (ga s ψ) (t ⊗ₜ[ℝ] t) - (ip t) t * (ga s ψ) (y ⊗ₜ[ℝ] y)
  simp only [hh_def, map_sub, map_smul, map_add, LinearMap.sub_apply, LinearMap.smul_apply, LinearMap.add_apply, smul_eq_mul, ip_EE, EE_ip, n, o, o',
    tmul_add, tmul_smul, ga_comm y t] at *
  --> n o o' : True
  --> h1 : 0 ≤ (ip y) y * ((ip t) t * 1 - (ga s ψ) (t ⊗ₜ[ℝ] t)) - ((ip t) t * (ga s ψ) (y ⊗ₜ[ℝ] y) - (ip ((((EE s) t) t) ψ)) ((((EE s) y) y) ψ))
  --> h2 : … = 0 * (ga s ψ) (t ⊗ₜ[ℝ] y) + (ip y) y * (ga s ψ) (t ⊗ₜ[ℝ] t)
  --> h4 : … = (ip t) t * (ga s ψ) (t ⊗ₜ[ℝ] y) + (ip t) t * (ga s ψ) (t ⊗ₜ[ℝ] y)
  --> h6 : … = (ip y) y * (ga s ψ) (t ⊗ₜ[ℝ] t) + 0 * (ga s ψ) (t ⊗ₜ[ℝ] y)
  --> ⊢ (ip ((((EE s) t) y) ψ)) ((((EE s) t) y) ψ) + k * (ip ((((EE s) t) t) ψ)) ((((EE s) t) y) ψ) + k * ((ip ((((EE s) t) y) ψ)) ((((EE s) t) t) ψ) + k * (ip ((((EE s) t) t) ψ)) ((((EE s) t) t) ψ)) ≤ ((ip y) y + k * 0 + k * (0 + k * (ip t) t)) * ((ip t) t - (ga s ψ) (t ⊗ₜ[ℝ] t)) + 2 * (0 + k * (ip t) t) * ((ga s ψ) (t ⊗ₜ[ℝ] y) + k * (ga s ψ) (t ⊗ₜ[ℝ] t)) - (0 + k * (ip t) t) ^ 2
  rw [← h5]
  --> ⊢ … + k * … + k * ((ip ((((EE s) t) y) ψ)) ((((EE s) t) t) ψ) + …) ≤ …
  linear_combination h1 + h2 - h7 + k ^ 2 / 2 * h3 + k * h4

/-- One-body operators with a constant. -/
abbrev Oc := ℝ × Op
def one : Oc := (1, 0)
def kb : A →ₗ[ℝ] A →ₗ[ℝ] Oc := (TensorProduct.mk ℝ A A).compr₂ (LinearMap.inr ℝ ℝ Op)
def gc (s : Finset (Fin N)) (ψ : V N) : Oc →ₗ[ℝ] ℝ := LinearMap.id.coprod (ga s ψ)
@[simp] lemma gc_one : gc s ψ one = 1 := by simp [gc, one]
@[simp] lemma gc_kb (a b) : gc s ψ (kb a b) = ga s ψ (a ⊗ₜ b) := by simp [gc, kb]

def el (t z : A) (c θ : ℝ) : Oc :=
  ((1 - θ) * ip t t) • kb z z - (θ * ip z z) • kb t t + (2 * (θ * ip t z - c)) • kb t z +
  (θ * (ip z z * ip t t - ip t z * ip t z) + c * c) • one
lemma el_bound (h : Anti s ψ) (n : ip ψ ψ = 1) (t z : A) (c θ : ℝ) (h0 : 0 ≤ θ ∧ θ ≤ 1) :
    ip (EE s t z ψ - c • ψ) (EE s t z ψ - c • ψ) ≤ gc s ψ (el t z c θ) := by
  have h1 := mul_le_mul_of_nonneg_left (q_bound h n t z) h0.1
  --> h1 : θ * (ip ((((EE s) t) z) ψ)) ((((EE s) t) z) ψ) ≤ θ * ((ip z) z * ((ip t) t - (ga s ψ) (t ⊗ₜ[ℝ] t)) + 2 * (ip t) z * (ga s ψ) (t ⊗ₜ[ℝ] z) - (ip t) z ^ 2)
  have h2 := mul_le_mul_of_nonneg_left (p_bound h t z) (sub_nonneg.2 h0.2)
  --> h2 : (1 - θ) * (ip ((((EE s) t) z) ψ)) ((((EE s) t) z) ψ) ≤ (1 - θ) * ((ip t) t * (ga s ψ) (z ⊗ₜ[ℝ] z))
  simp [el, ip_EE, EE_ip, n]; /-> ⊢ (ip ((((EE s) t) z) ψ)) ((((EE s) t) z) ψ) ≤ (1 - θ) * (ip t) t * (ga s ψ) (z ⊗ₜ[ℝ] z) - θ * (ip z) z * (ga s ψ) (t ⊗ₜ[ℝ] t) + 2 * (θ * (ip t) z - c) * (ga s ψ) (t ⊗ₜ[ℝ] z) + (θ * ((ip z) z * (ip t) t - (ip t) z * (ip t) z) + c * c) + c * ((ga s ψ) (t ⊗ₜ[ℝ] z) - c) + c * (ga s ψ) (t ⊗ₜ[ℝ] z) -/ linarith

structure St (s s' : Finset (Fin N)) (ψ : V N) : Prop where
  a : Anti s ψ
  b : Anti s' ψ
  d : Disjoint s s'
  u : s ∪ s' = univ
  n : ip ψ ψ = 1
lemma St.symm (h : St s s' ψ) : St s' s ψ := ⟨h.b, h.a, h.d.symm, by rw [union_comm, h.u], h.n⟩
lemma St.EE (h : St s s' ψ) (a b F) : EE univ a b F = EE s a b F + EE s' a b F := by
  simp only [EE_def]; /-> ⊢ ∑ i, (((ee i) a) b) F = ∑ i ∈ s, (((ee i) a) b) F + ∑ i ∈ s', (((ee i) a) b) F -/ rw [← sum_union h.d, h.u]
lemma St.ga (h : St s s' ψ) (F) : ga univ ψ F = ga s ψ F + ga s' ψ F := by
  induction F using TensorProduct.induction_on with
  --> ⊢ (Q.ga univ ψ) 0 = (Q.ga s ψ) 0 + (Q.ga s' ψ) 0
  | zero => simp
  --> a b : A  ⊢ (Q.ga univ ψ) (a ⊗ₜ[ℝ] b) = (Q.ga s ψ) (a ⊗ₜ[ℝ] b) + (Q.ga s' ψ) (a ⊗ₜ[ℝ] b)
  | tmul a b => simp [← ip_EE, h.EE]
  --> a b : A ⊗[ℝ] A;  x : (Q.ga univ ψ) a = (Q.ga s ψ) a + (Q.ga s' ψ) a
  --> y : (Q.ga univ ψ) b = (Q.ga s ψ) b + (Q.ga s' ψ) b
  --> ⊢ (Q.ga univ ψ) (a + b) = (Q.ga s ψ) (a + b) + (Q.ga s' ψ) (a + b)
  | add a b x y => simp [x, y]; /-> ⊢ (Q.ga s ψ) a + (Q.ga s' ψ) a + ((Q.ga s ψ) b + (Q.ga s' ψ) b) = (Q.ga s ψ) a + (Q.ga s ψ) b + ((Q.ga s' ψ) a + (Q.ga s' ψ) b) -/ ring
def gt (s s' : Finset (Fin N)) (ψ : V N) : Oc →ₗ[ℝ] ℝ := gc s ψ + gc s' ψ
lemma gt_def (F) : gt s s' ψ F = gc s ψ F + gc s' ψ F := rfl
lemma St.kb (h : St s s' ψ) (a b) : gt s s' ψ (kb a b) = Q.ga univ ψ (a ⊗ₜ b) := by simp [gt, h.ga]

/-- The pair density matrix. -/
def DD (ψ : V N) (a b : A) : A →ₗ[ℝ] A →ₗ[ℝ] ℝ :=
  LinearMap.mk₂ ℝ (fun c d => ip (EE univ d b ψ) (EE univ a c ψ) - ip a d * ga univ ψ (b ⊗ₜ c))
    (by intros; simp [tmul_add]; ring) (by intros; simp; ring) (by intros; simp; ring) (by intros; simp; /-> c✝ : ℝ  ⊢ c✝ * (ip ((((EE univ) n✝) b) ψ)) ((((EE univ) a) m✝) ψ) - c✝ * (ip a) n✝ * (ga univ ψ) (b ⊗ₜ[ℝ] m✝) = c✝ * ((ip ((((EE univ) n✝) b) ψ)) ((((EE univ) a) m✝) ψ) - (ip a) n✝ * (ga univ ψ) (b ⊗ₜ[ℝ] m✝)) -/ ring)
lemma DD_def (a b c d : A) : DD ψ a b c d = ip (EE univ d b ψ) (EE univ a c ψ) - ip a d * ga univ ψ (b ⊗ₜ c) := rfl
lemma DD_eq (a b c d : A) : DD ψ a b c d = ip ψ (D2 univ a c b d ψ) := by
  rw [DD_def, ip_EE_EE, D2_comm, ip_comm a d]; /-> ⊢ (ip ψ) (D2 univ a c b d ψ) + (ip d) a * (ga univ ψ) (b ⊗ₜ[ℝ] c) - (ip d) a * (ga univ ψ) (b ⊗ₜ[ℝ] c) = (ip ψ) (D2 univ a c b d ψ) -/ ring
lemma DD_swap (a b c d : A) : DD ψ a b c d = DD ψ b a d c := by rw [DD_eq, DD_eq, D2_comm]

lemma ex_bound (h : St s s' ψ) (a t : A) :
    gt s s' ψ ((4 * ip a t) • kb a t - ip a a • kb t t - (2 * ip a t * ip a t) • one) ≤ DD ψ a t t a := by
  have := ip_nn (EE univ a t ψ - (2 * ip a t) • ψ)
  --> this : 0 ≤ (ip ((((EE univ) a) t) ψ - (2 * (ip a) t) • ψ)) ((((EE univ) a) t) ψ - (2 * (ip a) t) • ψ)
  simp [ip_EE, EE_ip, h.n] at this
  --> this : 2 * (ip a) t * ((ga univ ψ) (a ⊗ₜ[ℝ] t) - 2 * (ip a) t) ≤ (ip ((((EE univ) a) t) ψ)) ((((EE univ) a) t) ψ) - 2 * (ip a) t * (ga univ ψ) (a ⊗ₜ[ℝ] t)
  simp [DD_def, h.kb, gt_def one]; /-> ⊢ 4 * (ip a) t * (ga univ ψ) (a ⊗ₜ[ℝ] t) ≤ (ip ((((EE univ) a) t) ψ)) ((((EE univ) a) t) ψ) - (ip a) a * (ga univ ψ) (t ⊗ₜ[ℝ] t) + 2 * (ip a) t * (ip a) t * (1 + 1) + (ip a) a * (ga univ ψ) (t ⊗ₜ[ℝ] t) -/ linarith

lemma dir_bound (h : St s s' ψ) (a t : A) :
    gt s s' ψ ((2 * ip a a) • kb t t + (2 * ip t t) • kb a a - (2 * ip a t) • kb a t
      + (ip a t * ip a t - 2 * ip a a * ip t t) • one) ≤ DD ψ a t a t := by
  have k : ∀ {s s'}, St s s' ψ → ip a a * (ga s ψ (t ⊗ₜ t) + ga s' ψ (t ⊗ₜ t)) + 2 * ip t t * ga s ψ (a ⊗ₜ a)
      - ip a t * ga s ψ (a ⊗ₜ t) + ip a t * ip a t - 2 * ip a a * ip t t ≤
      ip (EE s t t ψ) (EE s a a ψ) + ip (EE s' t t ψ) (EE s a a ψ) := by
    intro s s' h
    --> h✝ : St s✝ s'✝ ψ
    have h1 := hh_pos h.b h.a t a (EE_comm h.d.symm _ _ _ _)
    --> h1 : 0 ≤ (ip ((hh s' t) ψ)) ((hh s a) ψ)
    have h2 := q_bound h.a h.n a t
    --> h2 : (ip ((((EE s) a) t) ψ)) ((((EE s) a) t) ψ) ≤ (ip t) t * ((ip a) a - (ga s ψ) (a ⊗ₜ[ℝ] a)) + 2 * (ip a) t * (ga s ψ) (a ⊗ₜ[ℝ] t) - (ip a) t ^ 2
    have h3 := r_anti h.a t t a a
    --> h3 : (ip ((((EE s) t) t) ψ)) ((((EE s) a) a) ψ) + (ip ((((EE s) a) t) ψ)) ((((EE s) a) t) ψ) = (ip t) a * (ga s ψ) (t ⊗ₜ[ℝ] a) + (ip a) a * (ga s ψ) (t ⊗ₜ[ℝ] t)
    simp [hh_def, ip_EE, EE_ip, h.n, ga_comm t a, ip_comm t a] at h1 h3
    --> h1 : (ip a) a * (ga s' ψ) (t ⊗ₜ[ℝ] t) ≤ (ip t) t * ((ip a) a - (ga s ψ) (a ⊗ₜ[ℝ] a)) + (ip ((((EE s') t) t) ψ)) ((((EE s) a) a) ψ)
    --> h3 : … = (ip a) t * (ga s ψ) (a ⊗ₜ[ℝ] t) + (ip a) a * (ga s ψ) (t ⊗ₜ[ℝ] t)
    linarith
  simp [DD_def, gt_def, h.EE, h.ga, ga_comm t a]; linarith [k h, k h.symm]

lemma ip_wsum {ι} (r : Finset ι) (v : ι → V N) (p : ι → ℝ) (h : ∀ i ∈ r, 0 < p i) (hs : ∑ i ∈ r, (p i)⁻¹ ≤ 1) :
    ip (∑ i ∈ r, v i) (∑ i ∈ r, v i) ≤ ∑ i ∈ r, p i * ip (v i) (v i) := by
  generalize e : ∑ i ∈ r, v i = u
  --> u : V N;  e : ∑ i ∈ r, v i = u  ⊢ (ip u) u ≤ ∑ i ∈ r, p i * (ip (v i)) (v i)
  have : ∑ i ∈ r, 2 * ip u (v i) ≤ ∑ i ∈ r, (p i * ip (v i) (v i) + (p i)⁻¹ * ip u u) := sum_le_sum fun i hi => by
    --> i : ι;  hi : i ∈ r  ⊢ 2 * (ip u) (v i) ≤ p i * (ip (v i)) (v i) + (p i)⁻¹ * (ip u) u
    have := h i hi
    --> this : 0 < p i
    have k := ip_nn (p i • v i - u)
    --> k : 0 ≤ (ip (p i • v i - u)) (p i • v i - u)
    simp [ip_comm (v i) u] at k
    --> k : p i * (ip u) (v i) ≤ p i * (p i * (ip (v i)) (v i) - (ip u) (v i)) + (ip u) u
    field_simp; /-> ⊢ 2 * (ip u) (v i) * p i ≤ p i ^ 2 * (ip (v i)) (v i) + (ip u) u -/ linarith
  rw [← mul_sum, ← map_sum, e, sum_add_distrib, ← sum_mul] at this
  --> this : 2 * (ip u) u ≤ ∑ x ∈ r, p x * (ip (v x)) (v x) + (∑ i ∈ r, (p i)⁻¹) * (ip u) u
  nlinarith [ip_nn u]

def sg (i : ℕ) : ℝ := if i = 0 then 0 else 1
def rowOp (n : ℕ) (t z : ℕ → A) (ξ : A) (c0 θ0 : ℝ) (p c θ : ℕ → ℝ) : Oc :=
  ∑ i ∈ range n, ((1 + sg i) • (c0 • kb (t i) (z i) + c i • kb (t 0) ξ - (c0 * c i) • one - (p i / 2) • el (t i) (z i) (c i) (θ i))
    - (sg i * ip (t 0) (z i)) • kb (t i) ξ
    - ∑ j ∈ range n, ((1 + sg i * sg j) / 2) • (ip (z i) (z j) • kb (t i) (t j) - ip (t i) (t j) • kb (z i) (z j)))
  - (1 / 2 : ℝ) • el (t 0) ξ c0 θ0

lemma ip_ss {X} [MeasureSpace X] [Wt X] {ι κ} (r : Finset ι) (r' : Finset κ) (u : ι → DS X) (v : κ → DS X) :
    ip (∑ i ∈ r, u i) (∑ j ∈ r', v j) = ∑ i ∈ r, ∑ j ∈ r', ip (u i) (v j) := by
  simp; /-> ⊢ ∑ x ∈ r', ∑ c ∈ r, (ip (u c)) (v x) = ∑ i ∈ r, ∑ j ∈ r', (ip (u i)) (v j) -/ exact sum_comm

lemma row_half (h : St s s' ψ) (n : ℕ) (t z : ℕ → A) (ξ : A) (c0 θ0 : ℝ) (p c θ : ℕ → ℝ)
    (h0 : 0 ≤ θ0 ∧ θ0 ≤ 1) (h1 : ∀ i < n, 0 < p i ∧ 0 ≤ θ i ∧ θ i ≤ 1) (hs : ∑ i ∈ range n, (1 + sg i) / p i ≤ 1) :
    gc s ψ (∑ i ∈ range n, (((1 + sg i) * c i) • kb (t 0) ξ - (sg i * ip (t 0) (z i)) • kb (t i) ξ) - (1 / 2 : ℝ) • el (t 0) ξ c0 θ0) +
    ∑ i ∈ range n, ((gc s' ψ + sg i • gc s ψ) (c0 • kb (t i) (z i) - (c0 * c i) • one - (p i / 2) • el (t i) (z i) (c i) (θ i))
      - ∑ j ∈ range n, (1 / 2) * (gc s' ψ + (sg i * sg j) • gc s ψ) (ip (z i) (z j) • kb (t i) (t j) - ip (t i) (t j) • kb (z i) (z j))) ≤
    ∑ i ∈ range n, (ip (EE s' (z i) (t i) ψ + sg i • EE s (z i) (t i) ψ) (EE s (t 0) ξ ψ) - sg i * ip (t 0) (z i) * ga s ψ (t i ⊗ₜ ξ)) := by
  have a1 := el_bound h.a h.n (t 0) ξ c0 θ0 h0
  --> a1 : (ip ((((EE s) (t 0)) ξ) ψ - c0 • ψ)) ((((EE s) (t 0)) ξ) ψ - c0 • ψ) ≤ (gc s ψ) (el (t 0) ξ c0 θ0)
  generalize eZ : EE s (t 0) ξ ψ - c0 • ψ = Z at a1
  --> Z : V N;  eZ : (((EE s) (t 0)) ξ) ψ - c0 • ψ = Z;  a1 : (ip Z) Z ≤ (gc s ψ) (el (t 0) ξ c0 θ0)
  obtain ⟨u, hu⟩ : ∃ u : ℕ → V N, u = fun i => (EE s' (t i) (z i) ψ - c i • ψ) + sg i • (EE s (t i) (z i) ψ - c i • ψ) := ⟨_, rfl⟩
  obtain ⟨v, hv⟩ : ∃ u : ℕ → V N, u = fun i => (EE s' (z i) (t i) ψ - c i • ψ) + sg i • (EE s (z i) (t i) ψ - c i • ψ) := ⟨_, rfl⟩
  have sp : ∀ i, 0 < 1 + sg i := fun i => by unfold sg; /-> i : ℕ  ⊢ 0 < 1 + if i = 0 then 0 else 1 -/ positivity
  have a2 := (ip_wsum (range n) u (fun i => p i / (1 + sg i)) (fun i hi => div_pos (h1 i (mem_range.1 hi)).1 (sp i)) (by simpa using hs)).trans
    (sum_le_sum (g := fun i => p i * (gc s' ψ + sg i • gc s ψ) (el (t i) (z i) (c i) (θ i))) fun i hi => by
      --> i : ℕ;  hi : i ∈ range n
      --> ⊢ p i / (1 + sg i) * (ip (u i)) (u i) ≤ p i * (gc s' ψ + sg i • gc s ψ) (el (t i) (z i) (c i) (θ i))
      obtain ⟨hp, ht⟩ := h1 i (mem_range.1 hi)
      --> hp : 0 < p i;  ht : 0 ≤ θ i ∧ θ i ≤ 1
      have b1 := el_bound h.a h.n (t i) (z i) (c i) _ ht
      --> b1 : (ip ((((EE s) (t i)) (z i)) ψ - c i • ψ)) ((((EE s) (t i)) (z i)) ψ - c i • ψ) ≤ (gc s ψ) (el (t i) (z i) (c i) (θ i))
      have b2 := el_bound h.b h.n (t i) (z i) (c i) _ ht
      --> b2 : (ip ((((EE s') (t i)) (z i)) ψ - c i • ψ)) ((((EE s') (t i)) (z i)) ψ - c i • ψ) ≤ (gc s' ψ) (el (t i) (z i) (c i) (θ i))
      rw [div_eq_mul_inv, mul_assoc]; refine mul_le_mul_of_nonneg_left ?_ hp.le
      --> ⊢ (1 + sg i)⁻¹ * (ip (u i)) (u i) ≤ (gc s' ψ + sg i • gc s ψ) (el (t i) (z i) (c i) (θ i))
      rw [hu]; beta_reduce
      --> ⊢ (1 + sg i)⁻¹ * (ip ((((EE s') (t i)) (z i)) ψ - c i • ψ + sg i • ((((EE s) (t i)) (z i)) ψ - c i • ψ))) ((((EE s') (t i)) (z i)) ψ - c i • ψ + sg i • ((((EE s) (t i)) (z i)) ψ - c i • ψ)) ≤ …
      generalize EE s (t i) (z i) ψ - c i • ψ = x at *
      --> x : V N;  b1 : (ip x) x ≤ (gc s ψ) (el (t i) (z i) (c i) (θ i))
      --> ⊢ (1 + sg i)⁻¹ * (ip ((((EE s') (t i)) (z i)) ψ - c i • ψ + sg i • x)) ((((EE s') (t i)) (z i)) ψ - c i • ψ + sg i • x) ≤ …
      generalize EE s' (t i) (z i) ψ - c i • ψ = y at *
      --> y : V N;  b2 : (ip y) y ≤ (gc s' ψ) (el (t i) (z i) (c i) (θ i))
      --> ⊢ (1 + sg i)⁻¹ * (ip (y + sg i • x)) (y + sg i • x) ≤ (gc s' ψ + sg i • gc s ψ) (el (t i) (z i) (c i) (θ i))
      have := ip_nn (x - y); simp at this
      --> this : (ip y) x ≤ (ip x) x - (ip x) y + (ip y) y
      unfold sg; /-> ⊢ (1 + if i = 0 then 0 else 1)⁻¹ * (ip (y + (if i = 0 then 0 else 1) • x)) (y + (if i = 0 then 0 else 1) • x) ≤ (gc s' ψ + (if i = 0 then 0 else 1) • gc s ψ) (el (t i) (z i) (c i) (θ i)) -/ split_ifs <;> simp <;> linarith)
  --> a2 : (ip (∑ i ∈ range n, u i)) (∑ i ∈ range n, u i) ≤ ∑ i ∈ range n, p i * (gc s' ψ + sg i • gc s ψ) (el (t i) (z i) (c i) (θ i))
  have a3 := ip_nn (∑ i ∈ range n, v i + Z)
  --> a3 : 0 ≤ (ip (∑ i ∈ range n, v i + Z)) (∑ i ∈ range n, v i + Z)
  simp only [map_add, LinearMap.add_apply, ip_comm Z (∑ i ∈ range n, v i)] at a3
  --> a3 : 0 ≤ (ip (∑ i ∈ range n, v i)) (∑ i ∈ range n, v i) + (ip (∑ i ∈ range n, v i)) Z + ((ip (∑ i ∈ range n, v i)) Z + (ip Z) Z)
  rw [ip_ss] at a2 a3
  --> a2 : ∑ i ∈ range n, ∑ j ∈ range n, (ip (u i)) (u j) ≤ …
  --> a3 : 0 ≤ ∑ i ∈ range n, ∑ j ∈ range n, (ip (v i)) (v j) + (ip (∑ i ∈ range n, v i)) Z + …
  have a4 : ∀ i j, ip (v i) (v j) = ip (u i) (u j) + (gc s' ψ + (sg i * sg j) • gc s ψ) (ip (z i) (z j) • kb (t i) (t j) - ip (t i) (t j) • kb (z i) (z j)) := by
    intro i j
    --> i j : ℕ
    simp [hu, hv, ip_EE, EE_ip, r_comm _ ψ (t i) (z i) (t j) (z j), r_disj h.d ψ (t i) (z i) (t j) (z j),
      r_disj h.d.symm ψ (t i) (z i) (t j) (z j), ga_comm (z _) (t _)]; ring
  have a5 : ∑ i ∈ range n, (ip (EE s' (z i) (t i) ψ + sg i • EE s (z i) (t i) ψ) (EE s (t 0) ξ ψ) - sg i * ip (t 0) (z i) * ga s ψ (t i ⊗ₜ ξ)) =
      ∑ i ∈ range n, (ip (v i) Z + gc s ψ (((1 + sg i) * c i) • kb (t 0) ξ - (sg i * ip (t 0) (z i)) • kb (t i) ξ) +
      (gc s' ψ + sg i • gc s ψ) (c0 • kb (t i) (z i) - (c0 * c i) • one - (p i / 2) • el (t i) (z i) (c i) (θ i))
      + 1 / 2 * (p i * (gc s' ψ + sg i • gc s ψ) (el (t i) (z i) (c i) (θ i)))) := sum_congr rfl fun i _ => by
    --> i : ℕ;  x✝ : i ∈ range n
    --> ⊢ … - … = (ip (v i)) Z + (gc s ψ) (((1 + sg i) * c i) • (kb (t 0)) ξ - (sg i * (ip (t 0)) (z i)) • (kb (t i)) ξ) + (gc s' ψ + sg i • gc s ψ) (c0 • (kb (t i)) (z i) - (c0 * c i) • one - (p i / 2) • el (t i) (z i) (c i) (θ i)) + 1 / 2 * (p i * (gc s' ψ + sg i • gc s ψ) (el (t i) (z i) (c i) (θ i)))
    simp [hv, ← eZ, ip_EE, EE_ip, h.n, ga_comm (z _) (t _)]; ring
  rw [a5, map_sub, map_sum, sum_sub_distrib, map_smul, smul_eq_mul]
  simp only [a4, sum_add_distrib, ← mul_sum, map_sum, LinearMap.sum_apply] at a3 ⊢
  --> a3 : 0 ≤ ∑ x ∈ range n, ∑ x_1 ∈ range n, (ip (u x)) (u x_1) + ∑ x ∈ range n, ∑ x_1 ∈ range n, (gc s' ψ + (sg x * sg x_1) • gc s ψ) ((ip (z x)) (z x_1) • (kb (t x)) (t x_1) - (ip (t x)) (t x_1) • (kb (z x)) (z x_1)) + ∑ d ∈ range n, (ip (v d)) Z + (∑ d ∈ range n, (ip (v d)) Z + (ip Z) Z)
  --> ⊢ (long)
  linarith

def DS0 (s : Finset (Fin N)) (ψ : V N) (a : A) : A →ₗ[ℝ] A →ₗ[ℝ] ℝ :=
  LinearMap.mk₂ ℝ (fun c d => ip (EE s d a ψ) (EE s a c ψ) - ip a d * ga s ψ (a ⊗ₜ c))
    (by intros; simp [tmul_add]; ring) (by intros; simp; ring) (by intros; simp; ring) (by intros; simp; /-> c✝ : ℝ  ⊢ c✝ * (ip ((((EE s) n✝) a) ψ)) ((((EE s) a) m✝) ψ) - c✝ * (ip a) n✝ * (ga s ψ) (a ⊗ₜ[ℝ] m✝) = c✝ * ((ip ((((EE s) n✝) a) ψ)) ((((EE s) a) m✝) ψ) - (ip a) n✝ * (ga s ψ) (a ⊗ₜ[ℝ] m✝)) -/ ring)

lemma sl2_swap {i j : Fin N} (ne : i ≠ j) (F : V N) (h : ∀ x, F (x ∘ Equiv.swap i j) = - F x) (a : A) (x) :
    ip (tn a a) (sl2 ne x F) = 0 := by
  have := ip_tn_swap a a (sl2 ne x F) (- sl2 ne x F) fun y z => by
    --> y z : Space  ⊢ (sl2 ne x F).f (y, z) = (-sl2 ne x F).f (z, y)
    simp only [sl2_apply, DS.neg_apply, ← h]; congr 1; funext k
    --> k : Fin N  ⊢ update (update x i y) j z k = (update (update x i z) j y ∘ ⇑(Equiv.swap i j)) k
    simp only [comp, update_apply, Equiv.swap_apply_def]; grind
  --> this : (ip (tn a a)) (sl2 ne x F) = (ip (tn a a)) (-sl2 ne x F)
  rw [map_neg] at this; /-> this : (ip (tn a a)) (sl2 ne x F) = -(ip (tn a a)) (sl2 ne x F) -/ linarith
lemma same_zero (h : Anti s ψ) (a c d : A) : ip (EE s d a ψ) (EE s a c ψ) = ip a d * ga s ψ (a ⊗ₜ c) := by
  rw [ip_EE_EE, ip_comm d a, add_eq_right]
  --> ⊢ (ip ψ) (D2 s a d a c ψ) = 0
  simp only [D2, map_sum]
  --> ⊢ ∑ x ∈ s, ∑ x_1 ∈ s.erase x, (ip ψ) ((((ee x) a) d) ((((ee x_1) a) c) ψ)) = 0
  refine sum_eq_zero fun i hi => sum_eq_zero fun j hj => ?_
  --> i : Fin N;  hi : i ∈ s;  j : Fin N;  hj : j ∈ s.erase i
  --> ⊢ (ip ψ) ((((ee i) a) d) ((((ee j) a) c) ψ)) = 0
  have ne := (ne_of_mem_erase hj).symm
  --> ne : i ≠ j
  rw [← (lf2_ee ne _ _ _ _ _).2]
  --> ⊢ ∫ (x : Fin N → Space), r2 i j x * (fun x => (ip (tn a a)) (sl2 ne x ψ) * (ip (tn d c)) (sl2 ne x ψ)) x = 0
  simp [sl2_swap ne ψ (h i hi j (mem_of_mem_erase hj) ne)]

lemma row_bound (h : St s s' ψ) (n : ℕ) (t z : ℕ → A) (ξ : A) (c0 θ0 : ℝ) (p c θ : ℕ → ℝ)
    (h0 : 0 ≤ θ0 ∧ θ0 ≤ 1) (h1 : ∀ i < n, 0 < p i ∧ 0 ≤ θ i ∧ θ i ≤ 1) (hs : ∑ i ∈ range n, (1 + sg i) / p i ≤ 1) :
    gt s s' ψ (rowOp n t z ξ c0 θ0 p c θ) ≤ ∑ i ∈ range n, DD ψ (t 0) (t i) ξ (z i) := by
  have := add_le_add (row_half h n t z ξ c0 θ0 p c θ h0 h1 hs) (row_half h.symm n t z ξ c0 θ0 p c θ h0 h1 hs)
  convert! this using 1
  · rw [rowOp, map_sub, map_sub, map_sub, map_sum, map_sum, map_sum, gt_def]
    have k : ∀ a b c d e f g : ℝ, a = b + c + d + e → a - (f + g) = b - f + c + (d - g + e) := by intros; /-> a✝ : a✝¹ = b✝ + c✝ + d✝ + e✝  ⊢ a✝¹ - (f✝ + g✝) = b✝ - f✝ + c✝ + (d✝ - g✝ + e✝) -/ linarith
    apply k; simp only [← sum_add_distrib]
    refine sum_congr rfl fun i _ => ?_
    --> i : ℕ;  x✝ : i ∈ range n  ⊢ (long)
    rw [map_sub, map_sum]
    have k : ∀ a b c d e f g x : ℝ, a = b + c + d + e → x = f + g → a - x = b + (c - f) + d + (e - g) := by intros; /-> a✝¹ : a✝² = b✝ + c✝ + d✝ + e✝;  a✝ : x✝ = f✝ + g✝  ⊢ a✝² - x✝ = b✝ + (c✝ - f✝) + d✝ + (e✝ - g✝) -/ linarith
    apply k
    · simp [gt_def]; ring
    --> ⊢ ∑ x ∈ range n, (gt s s' ψ) (((1 + sg i * sg x) / 2) • ((ip (z i)) (z x) • (kb (t i)) (t x) - (ip (t i)) (t x) • (kb (z i)) (z x))) = ∑ j ∈ range n, 1 / 2 * (gc s' ψ + (sg i * sg j) • gc s ψ) ((ip (z i)) (z j) • (kb (t i)) (t j) - (ip (t i)) (t j) • (kb (z i)) (z j)) + ∑ j ∈ range n, 1 / 2 * (gc s ψ + (sg i * sg j) • gc s' ψ) ((ip (z i)) (z j) • (kb (t i)) (t j) - (ip (t i)) (t j) • (kb (z i)) (z j))
    · rw [← sum_add_distrib]; refine sum_congr rfl fun j _ => ?_
      --> j : ℕ;  x✝ : j ∈ range n
      --> ⊢ (gt s s' ψ) (((1 + sg i * sg j) / 2) • …) = 1 / 2 * (gc s' ψ + (sg i * sg j) • gc s ψ) … + 1 / 2 * (gc s ψ + (sg i * sg j) • gc s' ψ) ((ip (z i)) (z j) • (kb (t i)) (t j) - (ip (t i)) (t j) • (kb (z i)) (z j))
      simp [gt_def]; ring
  --> ⊢ … = ∑ i ∈ range n, ((ip ((((EE s') (z i)) (t i)) ψ + sg i • (((EE s) (z i)) (t i)) ψ)) ((((EE s) (t 0)) ξ) ψ) - sg i * (ip (t 0)) (z i) * (ga s ψ) (t i ⊗ₜ[ℝ] ξ)) + ∑ i ∈ range n, ((ip ((((EE s) (z i)) (t i)) ψ + sg i • (((EE s') (z i)) (t i)) ψ)) ((((EE s') (t 0)) ξ) ψ) - sg i * (ip (t 0)) (z i) * (ga s' ψ) (t i ⊗ₜ[ℝ] ξ))
  · rw [← sum_add_distrib]; refine sum_congr rfl fun i _ => ?_
    --> i : ℕ;  x✝ : i ∈ range n  ⊢ ((DD ψ (t 0) (t i)) ξ) (z i) = … - … + …
    unfold sg; split_ifs with e
    --> e : i = 0
    --> ⊢ ((DD ψ (t 0) (t i)) ξ) (z i) = (ip ((((EE s') (z i)) (t i)) ψ + 0 • (((EE s) (z i)) (t i)) ψ)) ((((EE s) (t 0)) ξ) ψ) - 0 * (ip (t 0)) (z i) * (ga s ψ) (t i ⊗ₜ[ℝ] ξ) + ((ip ((((EE s) (z i)) (t i)) ψ + 0 • (((EE s') (z i)) (t i)) ψ)) ((((EE s') (t 0)) ξ) ψ) - 0 * (ip (t 0)) (z i) * (ga s' ψ) (t i ⊗ₜ[ℝ] ξ))
    · subst e; simp [DD_def, h.EE, h.ga, same_zero h.a, same_zero h.b]; /-> x✝ : 0 ∈ range n  ⊢ (ip (t 0)) (z 0) * (ga s ψ) (t 0 ⊗ₜ[ℝ] ξ) + (ip ((((EE s) (z 0)) (t 0)) ψ)) ((((EE s') (t 0)) ξ) ψ) + ((ip ((((EE s') (z 0)) (t 0)) ψ)) ((((EE s) (t 0)) ξ) ψ) + (ip (t 0)) (z 0) * (ga s' ψ) (t 0 ⊗ₜ[ℝ] ξ)) - (ip (t 0)) (z 0) * ((ga s ψ) (t 0 ⊗ₜ[ℝ] ξ) + (ga s' ψ) (t 0 ⊗ₜ[ℝ] ξ)) = (ip ((((EE s') (z 0)) (t 0)) ψ)) ((((EE s) (t 0)) ξ) ψ) + (ip ((((EE s) (z 0)) (t 0)) ψ)) ((((EE s') (t 0)) ξ) ψ) -/ ring
    --> e : ¬i = 0
    --> ⊢ ((DD ψ (t 0) (t i)) ξ) (z i) = (ip ((((EE s') (z i)) (t i)) ψ + 1 • (((EE s) (z i)) (t i)) ψ)) ((((EE s) (t 0)) ξ) ψ) - 1 * (ip (t 0)) (z i) * (ga s ψ) (t i ⊗ₜ[ℝ] ξ) + ((ip ((((EE s) (z i)) (t i)) ψ + 1 • (((EE s') (z i)) (t i)) ψ)) ((((EE s') (t 0)) ξ) ψ) - 1 * (ip (t 0)) (z i) * (ga s' ψ) (t i ⊗ₜ[ℝ] ξ))
    · simp [DD_def, h.EE, h.ga]; ring

def XX (ψ : V N) (a e : A) : V N := EE univ a e ψ - EE univ e a ψ
def cm (a e b f : A) : Oc := ip e f • kb a b - ip a b • kb e f
lemma mode_bound (h : St s s' ψ) (a e : A) (t : ℝ) :
    ip (EE univ a e ψ) (EE univ a e ψ) + (t * t + t) * ip (XX ψ a e) (XX ψ a e) ≤
    gt s s' ψ ((2 * t * t + t) • cm a e a e + ((2 + 4 * (t * t + t)) * ip a a) • kb e e - (4 * (t * t + t) * ip a e) • kb a e) := by
  have k := ip_nn ((1 + t) • (EE s a e ψ - EE s' a e ψ) - t • (EE s e a ψ - EE s' e a ψ))
  --> k : 0 ≤ (ip ((1 + t) • ((((EE s) a) e) ψ - (((EE s') a) e) ψ) - t • ((((EE s) e) a) ψ - (((EE s') e) a) ψ))) ((1 + t) • ((((EE s) a) e) ψ - (((EE s') a) e) ψ) - t • ((((EE s) e) a) ψ - (((EE s') e) a) ψ))
  have p := mul_le_mul_of_nonneg_left (add_le_add (p_bound h.a a e) (p_bound h.b a e))
    (show 0 ≤ 2 + 4 * (t * t + t) by nlinarith [sq_nonneg (2 * t + 1)])
  --> p : (2 + 4 * (t * t + t)) * ((ip ((((EE s) a) e) ψ)) ((((EE s) a) e) ψ) + (ip ((((EE s') a) e) ψ)) ((((EE s') a) e) ψ)) ≤ (2 + 4 * (t * t + t)) * ((ip a) a * (ga s ψ) (e ⊗ₜ[ℝ] e) + (ip a) a * (ga s' ψ) (e ⊗ₜ[ℝ] e))
  simp only [XX, h.EE, cm, gt_def, map_add, map_sub, map_smul, LinearMap.add_apply, LinearMap.sub_apply, LinearMap.smul_apply,
    smul_eq_mul, gc_kb, r_comm _ ψ a e a e, same_zero h.a, same_zero h.b, r_disj h.d ψ a e a e, r_disj h.d.symm ψ a e a e,
    ip_comm e a, ga_comm e a] at k ⊢
  linarith
lemma XX_XX (h : St s s' ψ) (a e b f : A) : ip (XX ψ a e) (XX ψ b f) =
    gt s s' ψ (cm a e b f) + ip (EE univ a e ψ) (XX ψ b f) + ip (EE univ b f ψ) (XX ψ a e) := by
  simp [XX, cm, h.kb, r_comm _ ψ a e b f, ip_comm (EE univ b f ψ)]; ring
lemma BB_XX (h : St s s' ψ) (a e b f : A) : 2 * ip (EE univ a e ψ) (XX ψ b f) =
    ip (XX ψ a e) (XX ψ b f) - gt s s' ψ (cm a e b f - cm a e f b) := by
  rw [XX_XX h]
  --> ⊢ … = (gt s s' ψ) (cm a e b f) + (ip ((((EE univ) a) e) ψ)) (XX ψ b f) + (ip ((((EE univ) b) f) ψ)) (XX ψ a e) - …
  simp [XX, cm, h.kb, r_comm _ ψ a e f b, ip_comm (EE univ b f ψ)]; ring

def LL : A →ₗ[ℝ] V N →ₗ[ℝ] V N where
  toFun g := ∑ i, mu _ (g.bd.comp (measurable_pi_apply i))
  map_add' _ _ := by ext; /-> x✝ : Fin N → Space  ⊢ ((∑ i, mu (fun y => (x✝³ + x✝²).f (y i)) ⋯) x✝¹).f x✝ = ((∑ i, mu (fun y => x✝³.f (y i)) ⋯ + ∑ i, mu (fun y => x✝².f (y i)) ⋯) x✝¹).f x✝ -/ simp [add_mul, sum_add_distrib]
  map_smul' _ _ := by ext; /-> x✝ : Fin N → Space  ⊢ ((∑ i, mu (fun y => (x✝³ • x✝²).f (y i)) ⋯) x✝¹).f x✝ = (((RingHom.id ℝ) x✝³ • ∑ i, mu (fun y => x✝².f (y i)) ⋯) x✝¹).f x✝ -/ simp [mul_sum, mul_assoc]
lemma LL_apply (g : A) (F : V N) (x) : LL g F x = (∑ i, g (x i)) * F x := by simp [LL, sum_mul]
lemma LL_adj (g : A) (F G : V N) : ip (LL g F) G = ip F (LL g G) := ip_congr fun x => by simp [LL_apply]; /-> ⊢ (∑ i, g.f (x i)) * F.f x * G.f x = F.f x * ((∑ i, g.f (x i)) * G.f x) -/ ring
lemma sl_LL (g : A) (F : V N) (i x) : sl i x (LL g F) = ml g (sl i x F) + (∑ j ∈ univ.erase i, g (x j)) • sl i x F := by
  ext y; simp only [sl_apply, LL_apply, DS.add_apply, ml_apply, DS.smul_apply]
  --> y : Space
  --> ⊢ (∑ i_1, g.f (update x i y i_1)) * F.f (update x i y) = g.f y * F.f (update x i y) + (∑ j ∈ univ.erase i, g.f (x j)) * F.f (update x i y)
  rw [← add_sum_erase _ _ (mem_univ i), update_self, add_mul]; congr 2
  --> ⊢ ∑ x_1 ∈ univ.erase i, g.f (update x i y x_1) = ∑ j ∈ univ.erase i, g.f (x j)
  exact sum_congr rfl fun j hj => by rw [update_of_ne (ne_of_mem_erase hj)]
lemma ip_ml (g a b : A) : ip a (ml g b) = ip (ml g a) b := ip_congr fun x => by simp; /-> ⊢ a.f x * (g.f x * b.f x) = g.f x * a.f x * b.f x -/ ring
lemma LL_XX (h : St s s' ψ) (g a e : A) : ip (LL g ψ) (XX ψ a e) = gt s s' ψ (kb (ml g a) e - kb (ml g e) a) := by
  simp only [XX, map_sub, h.kb, ← ip_EE, EE_def, map_sum, ← sum_sub_distrib]
  --> ⊢ ∑ x, ((ip ((LL g) ψ)) ((((ee x) a) e) ψ) - (ip ((LL g) ψ)) ((((ee x) e) a) ψ)) = ∑ x, ((ip ψ) ((((ee x) ((ml g) a)) e) ψ) - (ip ψ) ((((ee x) ((ml g) e)) a) ψ))
  refine sum_congr rfl fun i _ => ?_
  --> i : Fin N;  x✝ : i ∈ univ
  --> ⊢ (ip ((LL g) ψ)) ((((ee i) a) e) ψ) - (ip ((LL g) ψ)) ((((ee i) e) a) ψ) = (ip ψ) ((((ee i) ((ml g) a)) e) ψ) - (ip ψ) ((((ee i) ((ml g) e)) a) ψ)
  refine ((lf_ee i _ _ _ _).sub (lf_ee i _ _ _ _)).eq ((lf_ee i _ _ _ _).sub (lf_ee i _ _ _ _)) fun x => ?_
  --> x : Fin N → Space
  --> ⊢ (ip a) ((sl i x) ((LL g) ψ)) * (ip e) ((sl i x) ψ) - (ip e) ((sl i x) ((LL g) ψ)) * (ip a) ((sl i x) ψ) = (ip ((ml g) a)) ((sl i x) ψ) * (ip e) ((sl i x) ψ) - (ip ((ml g) e)) ((sl i x) ψ) * (ip a) ((sl i x) ψ)
  simp only [sl_LL, map_add, map_smul, ip_ml, smul_eq_mul]; /-> ⊢ ((ip ((ml g) a)) ((sl i x) ψ) + (∑ j ∈ univ.erase i, g.f (x j)) * (ip a) ((sl i x) ψ)) * (ip e) ((sl i x) ψ) - ((ip ((ml g) e)) ((sl i x) ψ) + (∑ j ∈ univ.erase i, g.f (x j)) * (ip e) ((sl i x) ψ)) * (ip a) ((sl i x) ψ) = … -/ ring
lemma psi_XX (a e : A) : ip ψ (XX ψ a e) = 0 := by simp [XX, ip_EE, ga_comm e a]

end Q
end

noncomputable section
namespace Q
open MeasureTheory Finset Function Real Filter Topology

structure Prim where
  a : ℝ
  ha : 0 < a
  c : Fin 3 → ℝ
def d2 (u v : Fin 3 → ℝ) : ℝ := ∑ k, (u k - v k) ^ 2
lemma d2_nn (u v) : 0 ≤ d2 u v := by unfold d2; positivity
lemma d2_comm (u v) : d2 u v = d2 v u := sum_congr rfl fun _ _ => by ring
@[simp] lemma d2_self (u) : d2 u u = 0 := by simp [d2]
lemma d2_norm (x y : Space) : d2 x y = ‖x - y‖ ^ 2 := by simp [d2, EuclideanSpace.norm_sq_eq]

lemma decay {E : Type} [NormedAddCommGroup E] [NormedSpace ℝ E] {h : E → ℝ} (t : h.HasTemperateGrowth) {a : ℝ} (ha : 0 < a) (c : E) :
    ∃ C, 0 ≤ C ∧ ∀ x, |h x * exp (-a * ‖x - c‖ ^ 2)| ≤ C * ((1 + ‖x‖) ^ 4)⁻¹ := by
  obtain ⟨k, C, hC⟩ := t.2 0
  --> k : ℕ;  C : ℝ;  hC : ∀ (x : E), ‖iteratedFDeriv ℝ 0 h x‖ ≤ C * (1 + ‖x‖) ^ k
  have h0 : 0 ≤ C := by simpa using (norm_nonneg _).trans (hC 0)
  generalize e : ((k + 4 : ℕ) : ℝ) = n
  --> n : ℝ;  e : ↑(k + 4) = n
  have hn : 0 ≤ n := by rw [← e]; /-> ⊢ 0 ≤ ↑(k + 4) -/ positivity
  refine ⟨C * exp (n * ‖c‖ + n ^ 2 / (4 * a)), by positivity, fun x => ?_⟩
  --> x : E  ⊢ |h x * rexp (-a * ‖x - c‖ ^ 2)| ≤ C * rexp (n * ‖c‖ + n ^ 2 / (4 * a)) * ((1 + ‖x‖) ^ 4)⁻¹
  have h1 : |h x| ≤ C * (1 + ‖x‖) ^ k := by simpa using hC x
  rw [le_mul_inv_iff₀ (by positivity), abs_mul, abs_exp]
  --> ⊢ |h x| * rexp (-a * ‖x - c‖ ^ 2) * (1 + ‖x‖) ^ 4 ≤ C * rexp (n * ‖c‖ + n ^ 2 / (4 * a))
  calc _ ≤ C * (1 + ‖x‖) ^ k * exp (-a * ‖x - c‖ ^ 2) * (1 + ‖x‖) ^ 4 := by gcongr
    _ = C * ((‖x‖ + 1) ^ (k + 4) * exp (-a * ‖x - c‖ ^ 2)) := by ring
    _ ≤ C * (exp ‖x‖ ^ (k + 4) * exp (-a * ‖x - c‖ ^ 2)) := by gcongr; /-> ⊢ ‖x‖ + 1 ≤ rexp ‖x‖ -/ exact add_one_le_exp _
    _ ≤ _ := by
      rw [← exp_nat_mul, ← exp_add, e]; gcongr _ * exp ?_
      --> ⊢ n * ‖x‖ + -a * ‖x - c‖ ^ 2 ≤ n * ‖c‖ + n ^ 2 / (4 * a)
      have : n * ‖x - c‖ - a * ‖x - c‖ ^ 2 ≤ n ^ 2 / (4 * a) := by
        rw [le_div_iff₀ (by positivity)]; /-> ⊢ (n * ‖x - c‖ - a * ‖x - c‖ ^ 2) * (4 * a) ≤ n ^ 2 -/ nlinarith [sq_nonneg (n - 2 * a * ‖x - c‖)]
      nlinarith [norm_sub_norm_le x c]

@[fun_prop] lemma tg_coord (k : Fin 3) : HasTemperateGrowth fun x : Space => x k :=
  (EuclideanSpace.proj k : Space →L[ℝ] ℝ).hasTemperateGrowth
lemma dom_pg (p : Prim) {h : Space → ℝ} (t : h.HasTemperateGrowth) : Dom fun x : Space => h x * exp (-p.a * d2 x p.c) := by
  refine ⟨t.1.continuous.measurable.mul (by unfold d2; fun_prop), ?_⟩
  --> ⊢ ∃ C, 0 ≤ C ∧ ∀ (x : Space), |(fun x => h x * rexp (-p.a * d2 x.ofLp p.c)) x| ≤ C * Wt.w x
  have := decay t p.ha (WithLp.toLp 2 p.c)
  --> this : ∃ C, 0 ≤ C ∧ ∀ (x : Space), |h x * rexp (-p.a * ‖x - WithLp.toLp 2 p.c‖ ^ 2)| ≤ C * ((1 + ‖x‖) ^ 4)⁻¹
  simp only [← d2_norm] at this; /-> this : ∃ C, 0 ≤ C ∧ ∀ (x : Space), |h x * rexp (-p.a * d2 x.ofLp p.c)| ≤ C * ((1 + ‖x‖) ^ 4)⁻¹ -/ exact this
lemma dom_pg1 {a : ℝ} (ha : 0 < a) (c : ℝ) {h : ℝ → ℝ} (t : h.HasTemperateGrowth) : Dom fun x : ℝ => h x * exp (-a * (x - c) ^ 2) := by
  refine ⟨t.1.continuous.measurable.mul (by fun_prop), ?_⟩
  --> ⊢ ∃ C, 0 ≤ C ∧ ∀ (x : ℝ), |(fun x => h x * rexp (-a * (x - c) ^ 2)) x| ≤ C * Wt.w x
  have := decay t ha c
  --> this : ∃ C, 0 ≤ C ∧ ∀ (x : ℝ), |h x * rexp (-a * ‖x - c‖ ^ 2)| ≤ C * ((1 + ‖x‖) ^ 4)⁻¹
  simp only [norm_eq_abs, sq_abs] at this; /-> this : ∃ C, 0 ≤ C ∧ ∀ (x : ℝ), |h x * rexp (-a * (x - c) ^ 2)| ≤ C * ((1 + |x|) ^ 4)⁻¹ -/ exact this
def gs (p : Prim) : A := ⟨fun x => exp (-p.a * d2 x p.c), by simpa using dom_pg p (h := fun _ => 1) (by fun_prop)⟩
lemma gs_apply (p x) : gs p x = exp (-p.a * d2 x p.c) := rfl
lemma gs_pos (p x) : 0 < gs p x := exp_pos _
lemma gs_le (p x) : gs p x ≤ 1 := exp_le_one_iff.2 (by nlinarith [p.ha, d2_nn x p.c])
def pg (p : Prim) (h : Space → ℝ) (t : h.HasTemperateGrowth := by fun_prop) : A := ⟨fun x => h x * gs p x, dom_pg p t⟩
@[simp] lemma pg_apply (p h t x) : pg p h t x = h x * gs p x := rfl

def red (a b : ℝ) : ℝ := a * b / (a + b)
lemma red_pos {a b : ℝ} (ha : 0 < a) (hb : 0 < b) : 0 < red a b := by unfold red; positivity
lemma red_comm (a b) : red a b = red b a := by unfold red; ring
def pf (p q : Prim) : ℝ := exp (-(red p.a q.a * d2 p.c q.c))
def Prim.mul (p q : Prim) : Prim := ⟨p.a + q.a, add_pos p.ha q.ha, fun k => (p.a * p.c k + q.a * q.c k) / (p.a + q.a)⟩
def vol (a : ℝ) : ℝ := √(π / a) ^ 3
lemma vol_pos {a : ℝ} (h : 0 < a) : 0 < vol a := by unfold vol; positivity
def ov (p q : Prim) : ℝ := vol (p.a + q.a) * pf p q
lemma exp_mul_exp {a b : ℝ} (h : a + b ≠ 0) (u v x) : exp (-a * d2 x u) * exp (-b * d2 x v) =
    exp (-(red a b * d2 u v)) * exp (-(a + b) * d2 x fun k => (a * u k + b * v k) / (a + b)) := by
  simp only [← exp_add, d2, Fin.sum_univ_three, red]; congr 1; field_simp; /-> ⊢ (-(a * ((x 0 - u 0) ^ 2 + (x 1 - u 1) ^ 2 + (x 2 - u 2) ^ 2)) + -(b * ((x 0 - v 0) ^ 2 + (x 1 - v 1) ^ 2 + (x 2 - v 2) ^ 2))) * (a + b) = -(a * b * ((u 0 - v 0) ^ 2 + (u 1 - v 1) ^ 2 + (u 2 - v 2) ^ 2)) + -((x 0 * (a + b) - (a * u 0 + b * v 0)) ^ 2 + (x 1 * (a + b) - (a * u 1 + b * v 1)) ^ 2 + (x 2 * (a + b) - (a * u 2 + b * v 2)) ^ 2) -/ ring
lemma gs_mul' (p q : Prim) (x) : gs p x * gs q x = pf p q * gs (p.mul q) x := exp_mul_exp (p.mul q).ha.ne' _ _ _
lemma gs_mul (p q : Prim) : ml (gs p) (gs q) = pf p q • gs (p.mul q) := DS.ext (gs_mul' p q)
lemma int_toLp (f : Space → ℝ) : ∫ x, f x = ∫ x : Fin 3 → ℝ, f (WithLp.toLp 2 x) := …  -- left out, as it's much like another proof

def mo (v : ℝ) : ℕ → ℝ
  | 0 => 1
  | 1 => 0
  | n + 2 => (n + 1) * v * mo v n
lemma mom1 {a : ℝ} (ha : 0 < a) (n : ℕ) : ∫ x : ℝ, x ^ n * exp (-a * x ^ 2) = √(π / a) * mo (1 / (2 * a)) n := …  -- left out, as it's proved elsewhere
lemma mom3 (p : Prim) (n : Fin 3 → ℕ) : ∫ x : Space, (∏ k, (x k - p.c k) ^ n k) * gs p x = vol p.a * ∏ k, mo (1 / (2 * p.a)) (n k) := by
  simp only [gs_apply, d2, mul_sum, exp_sum, ← prod_mul_distrib]
  --> ⊢ ∫ (x : Space), ∏ x_1, (x.ofLp x_1 - p.c x_1) ^ n x_1 * rexp (-p.a * (x.ofLp x_1 - p.c x_1) ^ 2) = …
  rw [int_toLp]
  --> ⊢ ∫ (x : Fin 3 → ℝ), ∏ x_1, ((WithLp.toLp 2 x).ofLp x_1 - p.c x_1) ^ n x_1 * rexp (-p.a * ((WithLp.toLp 2 x).ofLp x_1 - p.c x_1) ^ 2) = …
  refine (integral_fintype_prod_volume_eq_prod (fun k (x : ℝ) => (x - p.c k) ^ n k * exp (-p.a * (x - p.c k) ^ 2))).trans ?_
  --> ⊢ ∏ i, ∫ (x : ℝ), (x - p.c i) ^ n i * rexp (-p.a * (x - p.c i) ^ 2) = vol p.a * ∏ k, mo (1 / (2 * p.a)) (n k)
  rw [prod_congr rfl fun k _ => (integral_sub_right_eq_self (fun x : ℝ => x ^ n k * exp (-p.a * x ^ 2)) (p.c k)).trans (mom1 p.ha _),
    prod_mul_distrib, prod_const]; /-> ⊢ √(π / p.a) ^ #univ * ∏ x, mo (1 / (2 * p.a)) (n x) = vol p.a * ∏ k, mo (1 / (2 * p.a)) (n k) -/ rfl
lemma II_gs (p : Prim) : II (gs p) = vol p.a := by simpa [mo, II_def] using mom3 p 0
lemma ip_gs (p q : Prim) : ip (gs p) (gs q) = ov p q := by
  rw [← II_ml, gs_mul, map_smul, II_gs]; /-> ⊢ pf p q • vol (p.mul q).a = ov p q -/ exact mul_comm _ _
lemma mom2 (p : Prim) (k l : Fin 3) (α β : Fin 3 → ℝ) (f : A)
    (h : ∀ x, f x = (∑ i, α i * (x k - p.c k) ^ i.1) * (∑ i, β i * (x l - p.c l) ^ i.1) * gs p x) :
    II f = vol p.a * ((α 0 + α 2 / (2 * p.a)) * (β 0 + β 2 / (2 * p.a)) +
      if k = l then α 1 * β 1 / (2 * p.a) + α 2 * β 2 / (2 * p.a ^ 2) else 0) := by
  have e : f = ∑ i, ∑ j, (α i * β j) • pg p (fun x => (x k - p.c k) ^ i.1 * (x l - p.c l) ^ j.1) := by
    ext x; simp [h, Fin.sum_univ_three]; /-> x : Space  ⊢ (long) -/ ring
  have m : ∀ i j : ℕ, II (pg p (fun x => (x k - p.c k) ^ i * (x l - p.c l) ^ j)) =
      vol p.a * if k = l then mo (1 / (2 * p.a)) (i + j) else mo (1 / (2 * p.a)) i * mo (1 / (2 * p.a)) j := by
    intro i j
    --> i j : ℕ
    convert! mom3 p (fun n => (if n = k then i else 0) + if n = l then j else 0) using 2
    --> ⊢ … = ∫ (x : Space), (∏ k_1, (x.ofLp k_1 - p.c k_1) ^ ((if k_1 = k then i else 0) + if k_1 = l then j else 0)) * (gs p).f x
    · simp [II_def, pow_add, prod_mul_distrib, -mul_ite, -ite_mul]
    --> ⊢ (if k = l then mo (1 / (2 * p.a)) (i + j) else …) = ∏ k_1, mo (1 / (2 * p.a)) ((if k_1 = k then i else 0) + if k_1 = l then j else 0)
    · fin_cases k <;> fin_cases l <;> simp [Fin.prod_univ_three, mo, mul_comm]
  simp only [e, map_sum, map_smul, m]
  --> ⊢ ∑ x, ∑ x_1, (α x * β x_1) • (vol p.a * if k = l then mo (1 / (2 * p.a)) (↑x + ↑x_1) else mo (1 / (2 * p.a)) ↑x * mo (1 / (2 * p.a)) ↑x_1) = …
  split_ifs <;> simp [Fin.sum_univ_three, mo] <;> ring

def dg (p : Prim) (k : Fin 3) : A := pg p fun x => -2 * p.a * (x k - p.c k)
def ddg (p : Prim) (k : Fin 3) : A := pg p fun x => 4 * p.a ^ 2 * (x k - p.c k) ^ 2 - 2 * p.a
def lap (p : Prim) : A := ∑ k, ddg p k
def co (p r : Prim) (k : Fin 3) : Fin 3 → ℝ :=
  ![4 * p.a ^ 2 * (r.c k - p.c k) ^ 2 - 2 * p.a, 8 * p.a ^ 2 * (r.c k - p.c k), 4 * p.a ^ 2]
def kin (p q : Prim) : ℝ := red p.a q.a * (3 - 2 * (red p.a q.a * d2 p.c q.c)) * ov p q
def kin2 (p q : Prim) : ℝ := red p.a q.a ^ 2 * (15 - 20 * (red p.a q.a * d2 p.c q.c) + 4 * (red p.a q.a * d2 p.c q.c) ^ 2) * ov p q
lemma mul_c1 (p q : Prim) (k) : (p.mul q).c k - p.c k = - q.a / (p.a + q.a) * (p.c k - q.c k) := by
  have := p.ha; have := q.ha; simp only [Prim.mul]; field_simp; /-> this✝ : 0 < p.a;  this : 0 < q.a  ⊢ p.a * p.c k + q.a * q.c k - p.c k * (p.a + q.a) = -(q.a * (p.c k - q.c k)) -/ ring
lemma mul_c2 (p q : Prim) (k) : (p.mul q).c k - q.c k = p.a / (p.a + q.a) * (p.c k - q.c k) := by
  have := p.ha; have := q.ha; simp only [Prim.mul]; field_simp; /-> this✝ : 0 < p.a;  this : 0 < q.a  ⊢ p.a * p.c k + q.a * q.c k - q.c k * (p.a + q.a) = p.a * (p.c k - q.c k) -/ ring
lemma mul_a (p q : Prim) : (p.mul q).a = p.a + q.a := rfl
lemma ip_lap (p q : Prim) : ip (lap p) (gs q) = -2 * kin p q := by
  have := p.ha; have := q.ha
  --> this✝ : 0 < p.a;  this : 0 < q.a
  have h := fun k => mom2 (p.mul q) k k (co p (p.mul q) k) ![pf p q, 0, 0] (ml (ddg p k) (gs q)) fun x => by
    --> k : Fin 3;  x : Space
    --> ⊢ ((ml (ddg p k)) (gs q)).f x = ((∑ i, co p (p.mul q) k i * (x.ofLp k - (p.mul q).c k) ^ ↑i) * ∑ i, ![pf p q, 0, 0] i * (x.ofLp k - (p.mul q).c k) ^ ↑i) * (gs (p.mul q)).f x
    simp only [ml_apply, ddg, pg_apply]; rw [mul_assoc _ (gs p x), gs_mul']
    --> ⊢ (4 * p.a ^ 2 * (x.ofLp k - p.c k) ^ 2 - 2 * p.a) * (pf p q * (gs (p.mul q)).f x) = ((∑ x_1, co p (p.mul q) k x_1 * (x.ofLp k - (p.mul q).c k) ^ ↑x_1) * ∑ x_1, ![pf p q, 0, 0] x_1 * (x.ofLp k - (p.mul q).c k) ^ ↑x_1) * (gs (p.mul q)).f x
    simp [co, Fin.sum_univ_three]; /-> ⊢ … = (4 * p.a ^ 2 * ((p.mul q).c k - p.c k) ^ 2 - 2 * p.a + 8 * p.a ^ 2 * ((p.mul q).c k - p.c k) * (x.ofLp k - (p.mul q).c k) + 4 * p.a ^ 2 * (x.ofLp k - (p.mul q).c k) ^ 2) * pf p q * (gs (p.mul q)).f x -/ ring
  --> h : ∀ (k : Fin 3), II ((ml (ddg p k)) (gs q)) = vol (p.mul q).a * ((co p (p.mul q) k 0 + co p (p.mul q) k 2 / (2 * (p.mul q).a)) * (![pf p q, 0, 0] 0 + ![pf p q, 0, 0] 2 / (2 * (p.mul q).a)) + if k = k then co p (p.mul q) k 1 * ![pf p q, 0, 0] 1 / (2 * (p.mul q).a) + co p (p.mul q) k 2 * ![pf p q, 0, 0] 2 / (2 * (p.mul q).a ^ 2) else 0)
  simp only [II_ml] at h
  --> h : ∀ (k : Fin 3), (ip (ddg p k)) (gs q) = vol (p.mul q).a * (… + if True then … else 0)
  simp [lap, h, co, mul_c1, mul_a, kin, ov, red, d2, Fin.sum_univ_three]
  field_simp; ring
lemma ip_lap2 (p q : Prim) : ip (lap p) (lap q) = 4 * kin2 p q := by
  have := p.ha; have := q.ha
  --> this✝ : 0 < p.a;  this : 0 < q.a
  have h := fun k l => mom2 (p.mul q) k l (co p (p.mul q) k) (pf p q • co q (p.mul q) l) (ml (ddg p k) (ddg q l)) fun x => by
    --> k l : Fin 3;  x : Space
    --> ⊢ ((ml (ddg p k)) (ddg q l)).f x = ((∑ i, co p (p.mul q) k i * (x.ofLp k - (p.mul q).c k) ^ ↑i) * ∑ i, (pf p q • co q (p.mul q) l) i * (x.ofLp l - (p.mul q).c l) ^ ↑i) * (gs (p.mul q)).f x
    simp only [ml_apply, ddg, pg_apply]; rw [mul_mul_mul_comm _ (gs p x), gs_mul']
    --> ⊢ (4 * p.a ^ 2 * (x.ofLp k - p.c k) ^ 2 - 2 * p.a) * (4 * q.a ^ 2 * (x.ofLp l - q.c l) ^ 2 - 2 * q.a) * (pf p q * (gs (p.mul q)).f x) = ((∑ x_1, co p (p.mul q) k x_1 * (x.ofLp k - (p.mul q).c k) ^ ↑x_1) * ∑ x_1, (pf p q • co q (p.mul q) l) x_1 * (x.ofLp l - (p.mul q).c l) ^ ↑x_1) * (gs (p.mul q)).f x
    simp [co, Fin.sum_univ_three]; /-> ⊢ … = (4 * p.a ^ 2 * ((p.mul q).c k - p.c k) ^ 2 - 2 * p.a + 8 * p.a ^ 2 * ((p.mul q).c k - p.c k) * (x.ofLp k - (p.mul q).c k) + 4 * p.a ^ 2 * (x.ofLp k - (p.mul q).c k) ^ 2) * (pf p q * (4 * q.a ^ 2 * ((p.mul q).c l - q.c l) ^ 2 - 2 * q.a) + pf p q * (8 * q.a ^ 2 * ((p.mul q).c l - q.c l)) * (x.ofLp l - (p.mul q).c l) + pf p q * (4 * q.a ^ 2) * (x.ofLp l - (p.mul q).c l) ^ 2) * (gs (p.mul q)).f x -/ ring
  --> h : ∀ (k l : Fin 3), II ((ml (ddg p k)) (ddg q l)) = vol (p.mul q).a * ((co p (p.mul q) k 0 + co p (p.mul q) k 2 / (2 * (p.mul q).a)) * ((pf p q • co q (p.mul q) l) 0 + (pf p q • co q (p.mul q) l) 2 / (2 * (p.mul q).a)) + if k = l then co p (p.mul q) k 1 * (pf p q • co q (p.mul q) l) 1 / (2 * (p.mul q).a) + co p (p.mul q) k 2 * (pf p q • co q (p.mul q) l) 2 / (2 * (p.mul q).a ^ 2) else 0)
  simp only [II_ml] at h
  --> h : ∀ (k l : Fin 3), (ip (ddg p k)) (ddg q l) = …
  simp [lap, h, co, mul_c1, mul_c2, mul_a, kin2, ov, red, d2, Fin.sum_univ_three]
  generalize p.c 0 - q.c 0 = x; generalize p.c 1 - q.c 1 = y; generalize p.c 2 - q.c 2 = z
  --> x y z : ℝ  ⊢ (long)
  field_simp; ring

def Der (f : A) (df : Fin 3 → A) : Prop := ∀ k x, HasLineDerivAt ℝ f (df k x) x (EuclideanSpace.single k 1)
lemma Der.add {f g df dg} (h : Der f df) (l : Der g dg) : Der (f + g) (df + dg) := fun k x => HasDerivAt.add (h k x) (l k x)
lemma Der.smul {f df} (h : Der f df) (c : ℝ) : Der (c • f) (c • df) := fun k x => HasDerivAt.const_mul c (h k x)
lemma Der.sub {f g df dg} (h : Der f df) (l : Der g dg) : Der (f - g) (df - dg) := by
  simpa [sub_eq_add_neg] using h.add (l.smul (-1))
lemma Der.sum {ι} (s : Finset ι) {f : ι → A} {df : ι → Fin 3 → A} (h : ∀ i, Der (f i) (df i)) : Der (∑ i ∈ s, f i) (∑ i ∈ s, df i) := by
  classical induction s using Finset.induction_on with
  --> ⊢ Der (∑ i ∈ ∅, f i) (∑ i ∈ ∅, df i)
  | empty => exact fun k x => hasDerivAt_const _ _
  --> i : ι;  hi : i ∉ s;  k : Der (∑ i ∈ s, f i) (∑ i ∈ s, df i)
  --> ⊢ Der (∑ i ∈ insert i s, f i) (∑ i ∈ insert i s, df i)
  | insert i s hi k => rw [sum_insert hi, sum_insert hi]; /-> ⊢ Der (f i + ∑ x ∈ s, f x) (df i + ∑ x ∈ s, df x) -/ exact (h i).add k
lemma der_gs (p : Prim) : Der (gs p) (dg p) := by
  intro k x
  --> k : Fin 3;  x : Space  ⊢ HasLineDerivAt ℝ (gs p).f ((dg p k).f x) x (EuclideanSpace.single k 1)
  have e : ∀ t : ℝ, d2 (x + t • EuclideanSpace.single k 1 : Space) p.c = d2 x p.c + (2 * (x k - p.c k) * t + t ^ 2) := by
    intro t; /-> t : ℝ -/ fin_cases k <;> simp [d2, Fin.sum_univ_three] <;> ring
  simp only [HasLineDerivAt, gs_apply, e]
  --> ⊢ HasDerivAt (fun t => rexp (-p.a * (d2 x.ofLp p.c + (2 * (x.ofLp k - p.c k) * t + t ^ 2)))) ((dg p k).f x) 0
  convert! (((((hasDerivAt_id (0 : ℝ)).const_mul (2 * (x k - p.c k))).add (hasDerivAt_pow 2 0)).const_add (d2 x p.c)).const_mul (-p.a)).exp using 1
  --> ⊢ (dg p k).f x = rexp (-p.a * (d2 x.ofLp p.c + ((fun y => 2 * (x.ofLp k - p.c k) * id y) + fun x => x ^ 2) 0)) * (-p.a * (2 * (x.ofLp k - p.c k) * 1 + ↑2 * 0 ^ (2 - 1)))
  simp [dg, gs_apply]; /-> ⊢ 2 * p.a * (x.ofLp k - p.c k) * rexp (-(p.a * d2 x.ofLp p.c)) = rexp (-(p.a * d2 x.ofLp p.c)) * (p.a * (2 * (x.ofLp k - p.c k))) -/ ring
def TT : (Fin 3 → A) →ₗ[ℝ] (Fin 3 → A) →ₗ[ℝ] ℝ := (1 / 2 : ℝ) • ∑ k, (ip (X := Space)).compl₁₂ (LinearMap.proj k) (LinearMap.proj k)
lemma TT_def (u v) : TT u v = 1 / 2 * ∑ k, ip (u k) (v k) := by simp [TT]
lemma TT_comm (u v) : TT u v = TT v u := by simp [TT_def, ip_comm]
lemma TT_nn (u) : 0 ≤ TT u u := by rw [TT_def]; /-> ⊢ 0 ≤ 1 / 2 * ∑ k, (ip (u k)) (u k) -/ exact mul_nonneg (by norm_num) (sum_nonneg fun _ _ => ip_nn _)
lemma TT_dg {f df} (h : Der f df) (p : Prim) : TT (dg p) df = -1 / 2 * ip (lap p) f := by
  have : ∀ k, ip (dg p k) (df k) = - ip (ddg p k) f := fun k =>
    integral_bilinear_hasLineDerivAt_right_eq_neg_left_of_integrable (B := ContinuousLinearMap.mul ℝ ℝ) (v := EuclideanSpace.single k 1)
      (f := (dg p k).f) (f' := (ddg p k).f) (g := f.f) (g' := (df k).f)
      (ml (ddg p k) f).dom.int (ml (dg p k) (df k)).dom.int (ml (dg p k) f).dom.int (fun x _ => by
        --> k : Fin 3;  x : Space;  x✝ : x ∈ tsupport f.f
        --> ⊢ HasLineDerivAt ℝ (dg p k).f ((ddg p k).f x) x (EuclideanSpace.single k 1)
        unfold HasLineDerivAt
        --> ⊢ HasDerivAt (fun t => (dg p k).f (x + t • EuclideanSpace.single k 1)) ((ddg p k).f x) 0
        convert! ((((hasDerivAt_id (0 : ℝ)).const_add (x k)).sub_const (p.c k)).const_mul (-2 * p.a)).mul (der_gs p k x) using 1
        --> ⊢ … = (fun y => -2 * p.a * (x.ofLp k + id y - p.c k)) * fun t => (gs p).f (x + t • EuclideanSpace.single k 1)
        · ext t; /-> t : ℝ  ⊢ (dg p k).f (x + t • EuclideanSpace.single k 1) = ((fun y => -2 * p.a * (x.ofLp k + id y - p.c k)) * fun t => (gs p).f (x + t • EuclideanSpace.single k 1)) t -/ simp [dg]
        --> ⊢ (ddg p k).f x = -2 * p.a * 1 * (gs p).f (x + 0 • EuclideanSpace.single k 1) + -2 * p.a * (x.ofLp k + id 0 - p.c k) * (dg p k).f x
        · simp [dg, ddg]; ring) (fun x _ => h k x)
  simp [TT_def, this, lap]; /-> ⊢ -(2⁻¹ * ∑ x, (ip (ddg p x)) f) = -1 / 2 * ∑ x, (ip (ddg p x)) f -/ ring
lemma TT_gs (p q : Prim) : TT (dg p) (dg q) = kin p q := by rw [TT_dg (der_gs q), ip_lap]; /-> ⊢ -1 / 2 * (-2 * kin p q) = kin p q -/ ring

/-- `erf (u √d) / √d`. -/
def er (u d : ℝ) : ℝ := 2 / √π * ∫ t in (0 : ℝ)..u, exp (-d * t ^ 2)
lemma er_der (u d : ℝ) : HasDerivAt (er · d) (2 / √π * exp (-d * u ^ 2)) u :=
  ((by fun_prop : Continuous fun t : ℝ => exp (-d * t ^ 2)).integral_hasStrictDerivAt 0 u).hasDerivAt.const_mul _
lemma er_cont (d : ℝ) : Continuous (er · d) := continuous_iff_continuousAt.2 fun u => (er_der u d).continuousAt
@[simp] lemma er_zero (d) : er 0 d = 0 := by simp [er]
lemma er_d0 (u) : er u 0 = 2 / √π * u := by simp [er]
def nn (σ d : ℝ) : ℝ := exp (-σ⁻¹ * d) / (√π * √σ) ^ 3
def cl (σ d : ℝ) : ℝ := er (√σ)⁻¹ d
def nn' (σ d : ℝ) : ℝ := (d / σ ^ 2 - 3 / (2 * σ)) * nn σ d
lemma ex_sq {σ : ℝ} (h : 0 < σ) : ∃ s, 0 < s ∧ σ = s ^ 2 ∧ √σ = s := ⟨√σ, by positivity, (sq_sqrt h.le).symm, rfl⟩
lemma nn_der {σ : ℝ} (h : 0 < σ) (d) : HasDerivAt (nn · d) (nn' σ d) σ := by
  convert! ((hasDerivAt_inv h.ne').neg.mul_const d).exp.div (((hasDerivAt_sqrt h.ne').const_mul √π).fun_pow 3) (by positivity) using 1
  --> ⊢ nn' σ d = (rexp ((-fun y => y⁻¹) σ * d) * (- -(σ ^ 2)⁻¹ * d) * (√π * √σ) ^ 3 - rexp ((-fun y => y⁻¹) σ * d) * (↑3 * (√π * √σ) ^ (3 - 1) * (√π * (1 / (2 * √σ))))) / ((√π * √σ) ^ 3) ^ 2
  obtain ⟨s, hs, rfl, e⟩ := ex_sq h
  --> s : ℝ;  hs : 0 < s;  h : 0 < s ^ 2;  e : √(s ^ 2) = s
  --> ⊢ nn' (s ^ 2) d = (rexp ((-fun y => y⁻¹) (s ^ 2) * d) * (- -((s ^ 2) ^ 2)⁻¹ * d) * (√π * √(s ^ 2)) ^ 3 - rexp ((-fun y => y⁻¹) (s ^ 2) * d) * (↑3 * (√π * √(s ^ 2)) ^ (3 - 1) * (√π * (1 / (2 * √(s ^ 2)))))) / ((√π * √(s ^ 2)) ^ 3) ^ 2
  simp only [nn', nn, e, Pi.neg_apply]; generalize exp _ = x; norm_num; /-> x : ℝ  ⊢ (d / (s ^ 2) ^ 2 - 3 / (2 * s ^ 2)) * (x / (√π * s) ^ 3) = (x * (((s ^ 2) ^ 2)⁻¹ * d) * (√π * s) ^ 3 - x * (3 * (√π * s) ^ 2 * (√π * (s⁻¹ * (1 / 2))))) / ((√π * s) ^ 3) ^ 2 -/ field_simp
lemma cl_der {σ : ℝ} (h : 0 < σ) (d) : HasDerivAt (fun σ => -cl σ d / π) (nn σ d) σ := by
  convert! (((er_der _ d).comp σ ((hasDerivAt_sqrt h.ne').fun_inv (by positivity))).neg).div_const π using 1
  --> ⊢ nn σ d = -(2 / √π * rexp (-d * (√σ)⁻¹ ^ 2) * (-(1 / (2 * √σ)) / √σ ^ 2)) / π
  obtain ⟨s, hs, rfl, e⟩ := ex_sq h
  --> s : ℝ;  hs : 0 < s;  h : 0 < s ^ 2;  e : √(s ^ 2) = s
  --> ⊢ nn (s ^ 2) d = -(2 / √π * rexp (-d * (√(s ^ 2))⁻¹ ^ 2) * (-(1 / (2 * √(s ^ 2))) / √(s ^ 2) ^ 2)) / π
  obtain ⟨t, ht, e1, e2⟩ := ex_sq pi_pos
  --> t : ℝ;  ht : 0 < t;  e1 : π = t ^ 2;  e2 : √π = t
  simp only [nn, e, e2]; rw [e1]; /-> ⊢ rexp (-(s ^ 2)⁻¹ * d) / (t * s) ^ 3 = -(2 / t * rexp (-d * s⁻¹ ^ 2) * (-(1 / (2 * s)) / s ^ 2)) / t ^ 2 -/ field_simp
def sp (σ : ℝ) (h : 0 < σ) (c : Fin 3 → ℝ) : Prim := ⟨σ⁻¹, inv_pos.2 h, c⟩
lemma nn_gs (σ h c) (x : Space) : nn σ 0 * gs (sp σ h c) x = nn σ (d2 x c) := by simp [nn, gs_apply, sp]; /-> ⊢ ((√π * √σ) ^ 3)⁻¹ * rexp (-(σ⁻¹ * d2 x.ofLp c)) = rexp (-(σ⁻¹ * d2 x.ofLp c)) / (√π * √σ) ^ 3 -/ ring
lemma red_inv {σ τ : ℝ} (h : 0 < σ) (k : 0 < τ) : red σ⁻¹ τ⁻¹ = (σ + τ)⁻¹ := by unfold red; field_simp; /-> ⊢ σ + τ = τ + σ -/ ring
lemma nn_ov (σ τ h k c e) : nn σ 0 * nn τ 0 * ov (sp σ h c) (sp τ k e) = nn (σ + τ) (d2 c e) := by
  have : π / (σ⁻¹ + τ⁻¹) = π * σ * τ / (σ + τ) := by field_simp; ring
  simp only [ov, pf, sp, red_inv h k, vol, this, nn, mul_zero, exp_zero]
  --> ⊢ 1 / (√π * √σ) ^ 3 * (1 / (√π * √τ) ^ 3) * (√(π * σ * τ / (σ + τ)) ^ 3 * rexp (-((σ + τ)⁻¹ * d2 c e))) = rexp (-(σ + τ)⁻¹ * d2 c e) / (√π * √(σ + τ)) ^ 3
  rw [sqrt_div (by positivity), sqrt_mul' _ k.le, sqrt_mul' _ h.le]; /-> ⊢ … * ((√π * √σ * √τ / √(σ + τ)) ^ 3 * rexp (-((σ + τ)⁻¹ * d2 c e))) = … -/ field_simp
lemma nn_kin (σ τ h k c e) : nn σ 0 * nn τ 0 * kin (sp σ h c) (sp τ k e) = -2 * nn' (σ + τ) (d2 c e) := by
  rw [nn', ← nn_ov σ τ h k, kin]; generalize ov _ _ = o
  --> o : ℝ
  --> ⊢ nn σ 0 * nn τ 0 * (red (sp σ h c).a (sp τ k e).a * (3 - 2 * (red (sp σ h c).a (sp τ k e).a * d2 (sp σ h c).c (sp τ k e).c)) * o) = -2 * ((d2 c e / (σ + τ) ^ 2 - 3 / (2 * (σ + τ))) * (nn σ 0 * nn τ 0 * o))
  simp only [sp, red_inv h k]; field_simp; /-> ⊢ nn σ 0 * nn τ 0 * ((σ + τ) * 3 - 2 * d2 c e) * o = -(nn σ 0 * nn τ 0 * o * (2 * d2 c e - (σ + τ) * 3)) -/ ring

def Fam (S : ℝ) (Φ : ℝ → Space → ℝ) : Prop := Continuous (uncurry Φ) ∧ ∃ C, 0 ≤ C ∧ ∀ s ∈ Set.Icc 0 S, ∀ x, |Φ s x| ≤ C * Wt.w x
lemma Fam.int {S Φ} (h : Fam S Φ) (hS : 0 ≤ S) : ∃ E : A, (∀ x, E x = ∫ s in 0..S, Φ s x) ∧ ∀ g : A,
    IntervalIntegrable (fun s => ∫ x, Φ s x * g x) volume 0 S ∧ ip E g = ∫ s in 0..S, ∫ x, Φ s x * g x := by
  obtain ⟨m, C, h0, h⟩ := h
  --> m : Continuous (uncurry Φ);  C : ℝ;  h0 : 0 ≤ C
  --> h : ∀ s ∈ Set.Icc 0 S, ∀ (x : Space), |Φ s x| ≤ C * Wt.w x
  refine ⟨⟨fun x => ∫ s in 0..S, Φ s x, ?_, C * S, by positivity, fun x => ?_⟩, fun _ => rfl, fun g => ?_⟩
  --> ⊢ Measurable fun x => ∫ (s : ℝ) in 0..S, Φ s x
  · simp only [intervalIntegral.integral_of_le hS]
    --> ⊢ Measurable fun x => ∫ (s : ℝ) in Set.Ioc 0 S, Φ s x ∂volume
    exact m.stronglyMeasurable.integral_prod_left.measurable
  --> x : Space  ⊢ |(fun x => ∫ (s : ℝ) in 0..S, Φ s x) x| ≤ C * S * Wt.w x
  · refine (intervalIntegral.norm_integral_le_of_norm_le_const (f := fun s => Φ s x) (C := C * Wt.w x) fun s hs => h s ?_ x).trans ?_
    --> s : ℝ;  hs : s ∈ Set.uIoc 0 S  ⊢ s ∈ Set.Icc 0 S
    · rw [Set.uIoc_of_le hS] at hs; /-> hs : s ∈ Set.Ioc 0 S -/ exact ⟨hs.1.le, hs.2⟩
    --> ⊢ C * Wt.w x * |S - 0| ≤ C * S * Wt.w x
    · rw [sub_zero, abs_of_nonneg hS]; /-> ⊢ C * Wt.w x * S ≤ C * S * Wt.w x -/ linarith
  --> g : A  ⊢ … ∧ (ip { f := fun x => ∫ (s : ℝ) in 0..S, Φ s x, dom := ⋯ }) g = …
  have I : Integrable (uncurry fun s x => Φ s x * g x) ((volume.restrict (Set.Ioc 0 S)).prod volume) := by
    refine ((integrable_const C).mul_prod g.dom.int.norm).mono' (m.measurable.mul (g.dom.1.comp measurable_snd)).aestronglyMeasurable ?_
    --> ⊢ ∀ᵐ (a : ℝ × Space) ∂… volume, ‖uncurry (fun s x => Φ s x * g.f x) a‖ ≤ C * ‖g.f a.2‖
    filter_upwards [Measure.quasiMeasurePreserving_fst.ae (ae_restrict_mem (measurableSet_Ioc (a := (0 : ℝ)) (b := S)))] with p hp
    --> p : ℝ × Space;  hp : p.1 ∈ Set.Ioc 0 S  ⊢ ‖uncurry (fun s x => Φ s x * g.f x) p‖ ≤ C * ‖g.f p.2‖
    simp only [uncurry, norm_mul]; gcongr
    --> ⊢ ‖Φ p.1 p.2‖ ≤ C
    exact (h _ ⟨hp.1.le, hp.2⟩ _).trans (mul_le_of_le_one_right h0 (Wt.le _))
  refine ⟨(intervalIntegrable_iff_integrableOn_Ioc_of_le hS).2 I.integral_prod_left, ?_⟩
  --> ⊢ (ip { f := fun x => ∫ (s : ℝ) in 0..S, Φ s x, dom := ⋯ }) g = ∫ (s : ℝ) in 0..S, ∫ (x : Space), Φ s x * g.f x
  simp only [ip_def, intervalIntegral.integral_of_le hS]
  --> ⊢ ∫ (x : Space), (∫ (s : ℝ) in Set.Ioc 0 S, Φ s x ∂volume) * g.f x = ∫ (s : ℝ) in Set.Ioc 0 S, ∫ (x : Space), Φ s x * g.f x ∂volume
  rw [integral_integral_swap I]; /-> ⊢ … = ∫ (y : Space), ∫ (x : ℝ) in Set.Ioc 0 S, Φ x y * g.f y -/ simp only [integral_mul_const]
lemma fam_mk {σ : ℝ} (hσ : 0 < σ) (c : Fin 3 → ℝ) {S : ℝ} (hS : 0 ≤ S) {κ : ℝ → ℝ} (hκ : Continuous κ) {h : Space → ℝ} (t : h.HasTemperateGrowth) :
    Fam S fun s x => κ s * (h x * exp (-(σ + |s|)⁻¹ * d2 x c)) := by
  have := t.1.continuous
  --> this : Continuous h
  refine ⟨by unfold d2; fun_prop (disch := intros; positivity), ?_⟩
  --> ⊢ ∃ C, 0 ≤ C ∧ ∀ s ∈ Set.Icc 0 S, ∀ (x : Space), |(fun s x => …) s x| ≤ C * Wt.w x
  obtain ⟨-, C, h0, hC⟩ := dom_pg (sp (σ + S) (by positivity) c) t
  --> C : ℝ;  h0 : 0 ≤ C
  --> hC : ∀ (x : Space), |(fun x => h x * rexp (-(sp (σ + S) ⋯ c).a * d2 x.ofLp (sp (σ + S) ⋯ c).c)) x| ≤ C * Wt.w x
  obtain ⟨K, hK⟩ := (isCompact_Icc (a := 0) (b := S)).exists_bound_of_continuousOn hκ.continuousOn
  --> K : ℝ;  hK : ∀ x ∈ Set.Icc 0 S, ‖κ x‖ ≤ K
  have k0 : 0 ≤ K := (norm_nonneg _).trans (hK 0 ⟨le_rfl, hS⟩)
  refine ⟨K * C, by positivity, fun s hs x => ?_⟩
  --> s : ℝ;  hs : s ∈ Set.Icc 0 S;  x : Space
  --> ⊢ |(fun s x => κ s * (h x * rexp (-(σ + |s|)⁻¹ * d2 x.ofLp c))) s x| ≤ K * C * Wt.w x
  rw [abs_mul, mul_assoc]
  --> ⊢ |κ s| * |h x * rexp (-(σ + |s|)⁻¹ * d2 x.ofLp c)| ≤ K * (C * Wt.w x)
  refine mul_le_mul (hK s hs) (le_trans ?_ (hC x)) (abs_nonneg _) k0
  --> ⊢ … ≤ |(fun x => h x * rexp (-(sp (σ + S) ⋯ c).a * d2 x.ofLp (sp (σ + S) ⋯ c).c)) x|
  have := d2_nn x c; obtain ⟨s1, s2⟩ := hs
  --> this : 0 ≤ d2 x.ofLp c;  s1 : 0 ≤ s;  s2 : s ≤ S
  simp only [abs_mul, abs_exp, sp, abs_of_nonneg s1]; /-> ⊢ |h x| * rexp (-(σ + s)⁻¹ * d2 x.ofLp c) ≤ |h x| * rexp (-(σ + S)⁻¹ * d2 x.ofLp c) -/ gcongr
lemma Fam.add {S Φ Ψ} (h : Fam S Φ) (k : Fam S Ψ) : Fam S fun s x => Φ s x + Ψ s x := by
  obtain ⟨m, C, h0, h⟩ := h
  --> m : Continuous (uncurry Φ);  C : ℝ;  h0 : 0 ≤ C
  --> h : ∀ s ∈ Set.Icc 0 S, ∀ (x : Space), |Φ s x| ≤ C * Wt.w x
  obtain ⟨m', C', h0', h'⟩ := k
  --> m' : Continuous (uncurry Ψ);  C' : ℝ;  h0' : 0 ≤ C'
  --> h' : ∀ s ∈ Set.Icc 0 S, ∀ (x : Space), |Ψ s x| ≤ C' * Wt.w x
  exact ⟨m.add m', C + C', by positivity, fun s hs x => by linarith [abs_add_le (Φ s x) (Ψ s x), h s hs x, h' s hs x]⟩
lemma ftc {f f' : ℝ → ℝ} (h : ∀ σ, 0 < σ → HasDerivAt f (f' σ) σ) (c : ∀ σ, 0 < σ → ContinuousAt f' σ) {σ S : ℝ} (hσ : 0 < σ) (hS : 0 ≤ S) :
    ∫ s in 0..S, f' (σ + |s|) = f (σ + S) - f σ := by
  have := intervalIntegral.integral_eq_sub_of_hasDerivAt (f := fun s => f (σ + s)) (f' := fun s => f' (σ + |s|)) (a := 0) (b := S)
    (fun s hs => by
      --> s : ℝ;  hs : s ∈ Set.uIcc 0 S  ⊢ HasDerivAt (fun s => f (σ + s)) (f' (σ + |s|)) s
      rw [Set.uIcc_of_le hS] at hs; rw [abs_of_nonneg hs.1]
      --> hs : s ∈ Set.Icc 0 S  ⊢ HasDerivAt (fun s => f (σ + s)) (f' (σ + s)) s
      exact (h _ (by linarith [hs.1])).comp_const_add σ s)
    (Continuous.intervalIntegrable (continuous_iff_continuousAt.2 fun s => (c _ (by positivity)).comp (f := fun s => σ + |s|) (by fun_prop)) _ _)
  --> this : ∫ (y : ℝ) in 0..S, f' (σ + |y|) = f (σ + S) - f (σ + 0)
  simpa using this
lemma nn_ftc {σ S : ℝ} (hσ : 0 < σ) (hS : 0 ≤ S) (d) : ∫ s in 0..S, nn' (σ + |s|) d = nn (σ + S) d - nn σ d :=
  ftc (f := (nn · d)) (f' := (nn' · d)) (fun σ h => nn_der h d) (fun σ h => by unfold nn' nn; fun_prop (disch := positivity)) hσ hS

lemma field {σ : ℝ} (hσ : 0 < σ) (c : Fin 3 → ℝ) {S : ℝ} (hS : 0 ≤ S) : ∃ E : Fin 3 → A,
    (∀ v, TT E v = ∫ s in 0..S, nn (σ + |s|) 0 * TT (dg (sp (σ + |s|) (by positivity) c)) v) ∧
    ∀ f df, Der f df → TT E df = 2 * (nn σ 0 * ip (gs (sp σ hσ c)) f - nn (σ + S) 0 * ip (gs (sp (σ + S) (by positivity) c)) f) := by
  have cn : Continuous fun s : ℝ => nn (σ + |s|) 0 := by unfold nn; /-> ⊢ Continuous fun s => rexp (-(σ + |s|)⁻¹ * 0) / (√π * √(σ + |s|)) ^ 3 -/ fun_prop (disch := intros; positivity)
  have ci : Continuous fun s : ℝ => (σ + |s|)⁻¹ := by fun_prop (disch := intros; /-> ⊢ σ + |x✝| ≠ 0 -/ positivity)
  have F : ∀ k, Fam S fun s x => (nn (σ + |s|) 0 • dg (sp (σ + |s|) (by positivity) c) k) x := fun k => by
    --> k : Fin 3  ⊢ Fam S fun s x => (nn (σ + |s|) 0 • dg (sp (σ + |s|) ⋯ c) k).f x
    convert fam_mk hσ c hS (cn.mul ci) (h := fun x => -2 * (x k - c k)) (by fun_prop) using 3
    --> x✝ : Space
    --> ⊢ (nn (σ + |x✝¹|) 0 • dg (sp (σ + |x✝¹|) ⋯ c) k).f x✝ = ((fun s => nn (σ + |s|) 0) * fun s => (σ + |s|)⁻¹) x✝¹ * (-2 * (x✝.ofLp k - c k) * rexp (-(σ + |x✝¹|)⁻¹ * d2 x✝.ofLp c))
    simp [dg, sp, gs_apply]; /-> ⊢ nn (σ + |x✝¹|) 0 * (2 * (σ + |x✝¹|)⁻¹ * (x✝.ofLp k - c k) * rexp (-((σ + |x✝¹|)⁻¹ * d2 x✝.ofLp c))) = nn (σ + |x✝¹|) 0 * (σ + |x✝¹|)⁻¹ * (2 * (x✝.ofLp k - c k) * rexp (-((σ + |x✝¹|)⁻¹ * d2 x✝.ofLp c))) -/ ring
  choose E _ hE using fun k => (F k).int hS
  --> E : Fin 3 → A
  --> h✝ : ∀ (k : Fin 3) (x : Space), (E k).f x = ∫ (s : ℝ) in 0..S, (nn (σ + |s|) 0 • dg (sp (σ + |s|) ⋯ c) k).f x
  --> hE : ∀ (k : Fin 3) (g : A), IntervalIntegrable (fun s => ∫ (x : Space), (nn (σ + |s|) 0 • dg (sp (σ + |s|) ⋯ c) k).f x * g.f x) volume 0 S ∧ (ip (E k)) g = ∫ (s : ℝ) in 0..S, ∫ (x : Space), (nn (σ + |s|) 0 • dg (sp (σ + |s|) ⋯ c) k).f x * g.f x
  simp only [← ip_def] at hE
  --> hE : ∀ (k : Fin 3) (g : A), IntervalIntegrable (fun s => (ip …) g) volume 0 S ∧ (ip (E k)) g = ∫ (s : ℝ) in 0..S, (ip …) g
  have h1 : ∀ v, TT E v = ∫ s in 0..S, nn (σ + |s|) 0 * TT (dg (sp (σ + |s|) (by positivity) c)) v := fun v => by
    --> v : Fin 3 → A  ⊢ (TT E) v = ∫ (s : ℝ) in 0..S, nn (σ + |s|) 0 * (TT (dg (sp (σ + |s|) ⋯ c))) v
    simp only [TT_def, fun k => (hE k (v k)).2]
    --> ⊢ 1 / 2 * ∑ x, ∫ (s : ℝ) in 0..S, (ip (nn (σ + |s|) 0 • dg (sp (σ + |s|) ⋯ c) x)) (v x) = ∫ (s : ℝ) in 0..S, nn (σ + |s|) 0 * (1 / 2 * ∑ k, (ip (dg (sp (σ + |s|) ⋯ c) k)) (v k))
    rw [← intervalIntegral.integral_finset_sum fun k _ => (hE k _).1, ← intervalIntegral.integral_const_mul]
    --> ⊢ ∫ (x : ℝ) in 0..S, 1 / 2 * ∑ i, (ip (nn (σ + |x|) 0 • dg (sp (σ + |x|) ⋯ c) i)) (v i) = …
    congr 1; ext s; simp [← mul_sum]; /-> s : ℝ  ⊢ 2⁻¹ * (nn (σ + |s|) 0 * ∑ i, (ip (dg (sp (σ + |s|) ⋯ c) i)) (v i)) = nn (σ + |s|) 0 * (2⁻¹ * …) -/ ring
  refine ⟨E, h1, fun f df h => ?_⟩
  --> f : A;  df : Fin 3 → A;  h : Der f df
  have G : Fam S fun s x => nn' (σ + |s|) (d2 x c) := by
    convert (fam_mk hσ c hS (cn.mul (ci.mul ci)) (h := fun x => d2 x c) (by unfold d2; fun_prop)).add
      (fam_mk hσ c hS (cn.mul ci) (h := fun x => -3 / 2) (by fun_prop)) using 3
    --> x✝ : Space
    --> ⊢ nn' (σ + |x✝¹|) (d2 x✝.ofLp c) = ((fun s => nn (σ + |s|) 0) * ((fun s => (σ + |s|)⁻¹) * fun s => (σ + |s|)⁻¹)) x✝¹ * (d2 x✝.ofLp c * rexp (-(σ + |x✝¹|)⁻¹ * d2 x✝.ofLp c)) + ((fun s => nn (σ + |s|) 0) * fun s => (σ + |s|)⁻¹) x✝¹ * (-3 / 2 * rexp (-(σ + |x✝¹|)⁻¹ * d2 x✝.ofLp c))
    simp [nn', nn]; field_simp; /-> ⊢ d2 x✝.ofLp c * 2 - (σ + |x✝¹|) * 3 = d2 x✝.ofLp c * 2 + -((σ + |x✝¹|) * 3) -/ ring
  obtain ⟨L, l1, l2⟩ := G.int hS
  --> L : A;  l1 : ∀ (x : Space), L.f x = ∫ (s : ℝ) in 0..S, nn' (σ + |s|) (d2 x.ofLp c)
  --> l2 : ∀ (g : A), IntervalIntegrable (fun s => ∫ (x : Space), nn' (σ + |s|) (d2 x.ofLp c) * g.f x) volume 0 S ∧ (ip L) g = ∫ (s : ℝ) in 0..S, ∫ (x : Space), nn' (σ + |s|) (d2 x.ofLp c) * g.f x
  have : L = nn (σ + S) 0 • gs (sp (σ + S) (by positivity) c) - nn σ 0 • gs (sp σ hσ c) := by
    ext x; /-> x : Space  ⊢ L.f x = (nn (σ + S) 0 • gs (sp (σ + S) ⋯ c) - nn σ 0 • gs (sp σ hσ c)).f x -/ simp [l1, nn_gs, nn_ftc hσ hS]
  have l := (l2 f).2
  --> l : (ip L) f = ∫ (s : ℝ) in 0..S, ∫ (x : Space), nn' (σ + |s|) (d2 x.ofLp c) * f.f x
  have e : ∀ (σ h), ∫ x : Space, nn' σ (d2 x c) * f x = -1 / 2 * (nn σ 0 * TT (dg (sp σ h c)) df) := fun σ k => by
    --> hσ : 0 < σ✝;  cn : Continuous fun s => nn (σ✝ + |s|) 0;  ci : Continuous fun s => (σ✝ + |s|)⁻¹
    --> F : ∀ (k : Fin 3), Fam S fun s x => (nn (σ✝ + |s|) 0 • dg (sp (σ✝ + |s|) ⋯ c) k).f x
    --> h✝ : ∀ (k : Fin 3) (x : Space), (E k).f x = ∫ (s : ℝ) in 0..S, (nn (σ✝ + |s|) 0 • dg (sp (σ✝ + |s|) ⋯ c) k).f x
    --> hE : ∀ (k : Fin 3) (g : A), IntervalIntegrable (fun s => (ip (nn (σ✝ + |s|) 0 • dg (sp (σ✝ + |s|) ⋯ c) k)) g) volume 0 S ∧ (ip (E k)) g = ∫ (s : ℝ) in 0..S, (ip (nn (σ✝ + |s|) 0 • dg (sp (σ✝ + |s|) ⋯ c) k)) g
    --> h1 : ∀ (v : Fin 3 → A), (TT E) v = ∫ (s : ℝ) in 0..S, nn (σ✝ + |s|) 0 * (TT (dg (sp (σ✝ + |s|) ⋯ c))) v
    --> G : Fam S fun s x => nn' (σ✝ + |s|) (d2 x.ofLp c)
    --> l1 : ∀ (x : Space), L.f x = ∫ (s : ℝ) in 0..S, nn' (σ✝ + |s|) (d2 x.ofLp c)
    --> l2 : ∀ (g : A), IntervalIntegrable (fun s => ∫ (x : Space), nn' (σ✝ + |s|) (d2 x.ofLp c) * g.f x) volume 0 S ∧ (ip L) g = ∫ (s : ℝ) in 0..S, ∫ (x : Space), nn' (σ✝ + |s|) (d2 x.ofLp c) * g.f x
    --> this : L = nn (σ✝ + S) 0 • gs (sp (σ✝ + S) ⋯ c) - nn σ✝ 0 • gs (sp σ✝ hσ c)
    --> l : (ip L) f = ∫ (s : ℝ) in 0..S, ∫ (x : Space), nn' (σ✝ + |s|) (d2 x.ofLp c) * f.f x;  k : 0 < σ
    --> ⊢ ∫ (x : Space), nn' σ (d2 x.ofLp c) * f.f x = -1 / 2 * (nn σ 0 * (TT (dg (sp σ k c))) df)
    simp only [TT_dg h, ip_def, ← integral_const_mul]; congr 1; ext x
    --> x : Space
    --> ⊢ nn' σ (d2 x.ofLp c) * f.f x = -1 / 2 * (nn σ 0 * (-1 / 2 * ((lap (sp σ k c)).f x * f.f x)))
    rw [nn', ← nn_gs σ k]; simp [lap, ddg, d2, Fin.sum_univ_three, sp]; ring
  rw [intervalIntegral.integral_congr fun s _ => e (σ + |s|) (by positivity), intervalIntegral.integral_const_mul, ← h1, this] at l
  --> l : (ip (nn (σ + S) 0 • gs (sp (σ + S) ⋯ c) - nn σ 0 • gs (sp σ hσ c))) f = -1 / 2 * (TT E) df
  simp at l; /-> l : nn (σ + S) 0 * (ip (gs (sp (σ + S) ⋯ c))) f - nn σ 0 * (ip (gs (sp σ hσ c))) f = -1 / 2 * (TT E) df -/ linarith

lemma coul_gram {ι} (r : Finset ι) (σ z : ι → ℝ) (hσ : ∀ i, 0 < σ i) (c : ι → Fin 3 → ℝ) {f df} (h : Der f df) :
    2 * ∑ i ∈ r, z i * (nn (σ i) 0 * ip (gs (sp _ (hσ i) (c i))) f) ≤
    ∑ i ∈ r, ∑ j ∈ r, z i * z j * cl (σ i + σ j) (d2 (c i) (c j)) + TT df df / (2 * π) := by
  have key : ∀ S : ℕ, 2 * ∑ i ∈ r, z i * (nn (σ i) 0 * ip (gs (sp _ (hσ i) (c i))) f -
      nn (σ i + S) 0 * ip (gs (sp (σ i + S) (add_pos_of_pos_of_nonneg (hσ i) S.cast_nonneg) (c i))) f) ≤
      ∑ i ∈ r, ∑ j ∈ r, z i * z j * (cl (σ i + σ j) (d2 (c i) (c j)) - 2 * cl (σ i + σ j + S) (d2 (c i) (c j))
        + cl (σ i + σ j + S + S) (d2 (c i) (c j))) + TT df df / (2 * π) := by
    intro S
    --> S : ℕ
    have hS : (0 : ℝ) ≤ S := S.cast_nonneg
    choose E h1 h2 using fun i => field (hσ i) (c i) hS
    --> E : ι → Fin 3 → A
    --> h1 : ∀ (i : ι) (v : Fin 3 → A), (TT (E i)) v = ∫ (s : ℝ) in 0..↑S, nn (σ i + |s|) 0 * (TT (dg (sp (σ i + |s|) ⋯ (c i)))) v
    --> h2 : ∀ (i : ι) (f : A) (df : Fin 3 → A), Der f df → (TT (E i)) df = 2 * (nn (σ i) 0 * (ip (gs (sp (σ i) ⋯ (c i)))) f - nn (σ i + ↑S) 0 * (ip (gs (sp (σ i + ↑S) ⋯ (c i)))) f)
    have h3 : ∀ i j, cl (σ i + σ j) (d2 (c i) (c j)) - 2 * cl (σ i + σ j + S) (d2 (c i) (c j))
        + cl (σ i + σ j + S + S) (d2 (c i) (c j)) = π / 2 * TT (E j) (E i) := by
      intro i j
      --> i j : ι
      have := ftc (f := fun s => 2 * (-cl s (d2 (c i) (c j)) / π - -cl (s + S) (d2 (c i) (c j)) / π))
        (f' := fun s => 2 * (nn s (d2 (c i) (c j)) - nn (s + S) (d2 (c i) (c j))))
        (fun s hs => ((cl_der hs _).sub ((cl_der (by positivity) _).comp_add_const s S)).const_mul 2)
        (fun s hs => by unfold nn; fun_prop (disch := positivity)) (add_pos (hσ i) (hσ j)) hS
      --> this : ∫ (s : ℝ) in 0..↑S, 2 * (nn (σ i + σ j + |s|) (d2 (c i) (c j)) - nn (σ i + σ j + |s| + ↑S) (d2 (c i) (c j))) = 2 * (-cl (σ i + σ j + ↑S) (d2 (c i) (c j)) / π - -cl (σ i + σ j + ↑S + ↑S) (d2 (c i) (c j)) / π) - 2 * (-cl (σ i + σ j) (d2 (c i) (c j)) / π - -cl (σ i + σ j + ↑S) (d2 (c i) (c j)) / π)
      rw [h1 j, intervalIntegral.integral_congr (g := fun s => 2 * (nn (σ i + σ j + |s|) (d2 (c i) (c j)) - nn (σ i + σ j + |s| + S) (d2 (c i) (c j)))), this]
      --> ⊢ … = π / 2 * (2 * (-cl (σ i + σ j + ↑S) (d2 (c i) (c j)) / π - -cl (σ i + σ j + ↑S + ↑S) (d2 (c i) (c j)) / π) - 2 * (-cl (σ i + σ j) (d2 (c i) (c j)) / π - -cl (σ i + σ j + ↑S) (d2 (c i) (c j)) / π))
      · field_simp; /-> ⊢ … = … - … - (-cl (σ i + σ j) (d2 (c i) (c j)) - …) -/ ring
      --> ⊢ Set.EqOn (fun s => nn (σ j + |s|) 0 * (TT (dg (sp (σ j + |s|) ⋯ (c j)))) (E i)) (fun s => 2 * (nn (σ i + σ j + |s|) (d2 (c i) (c j)) - nn (σ i + σ j + |s| + ↑S) (d2 (c i) (c j)))) (Set.uIcc 0 ↑S)
      intro s _
      --> s : ℝ;  a✝ : s ∈ Set.uIcc 0 ↑S
      --> ⊢ (fun s => nn (σ j + |s|) 0 * (TT (dg (sp (σ j + |s|) ⋯ (c j)))) (E i)) s = (fun s => 2 * (nn (σ i + σ j + |s|) (d2 (c i) (c j)) - nn (σ i + σ j + |s| + ↑S) (d2 (c i) (c j)))) s
      have := hσ i; have := hσ j
      --> this✝ : 0 < σ i;  this : 0 < σ j
      beta_reduce
      --> ⊢ nn (σ j + |s|) 0 * (TT (dg (sp (σ j + |s|) ⋯ (c j)))) (E i) = 2 * (nn (σ i + σ j + |s|) (d2 (c i) (c j)) - nn (σ i + σ j + |s| + ↑S) (d2 (c i) (c j)))
      rw [TT_comm, h2 i _ _ (der_gs _), ip_gs, ip_gs, show σ i + σ j + |s| + S = σ i + S + (σ j + |s|) by ring, add_assoc (σ i) (σ j),
        ← nn_ov (σ i) _ (hσ i) (by positivity), ← nn_ov (σ i + S) _ (by positivity) (by positivity)]
      --> ⊢ nn (σ j + |s|) 0 * (2 * (nn (σ i) 0 * ov (sp (σ i) ⋯ (c i)) (sp (σ j + |s|) ⋯ (c j)) - nn (σ i + ↑S) 0 * ov (sp (σ i + ↑S) ⋯ (c i)) (sp (σ j + |s|) ⋯ (c j)))) = 2 * (nn (σ i) 0 * nn (σ j + |s|) 0 * ov (sp (σ i) ⋯ (c i)) (sp (σ j + |s|) ⋯ (c j)) - nn (σ i + ↑S) 0 * nn (σ j + |s|) 0 * ov (sp (σ i + ↑S) ⋯ (c i)) (sp (σ j + |s|) ⋯ (c j)))
      ring
    have k := TT_nn (df - π • ∑ i ∈ r, z i • E i)
    --> k : 0 ≤ (TT (df - π • ∑ i ∈ r, z i • E i)) (df - π • ∑ i ∈ r, z i • E i)
    have e1 : TT (∑ i ∈ r, z i • E i) df = 2 * ∑ i ∈ r, z i * (nn (σ i) 0 * ip (gs (sp _ (hσ i) (c i))) f -
      nn (σ i + S) 0 * ip (gs (sp (σ i + S) (add_pos_of_pos_of_nonneg (hσ i) S.cast_nonneg) (c i))) f) := by
      simp [h2 _ _ _ h, mul_sum, mul_left_comm]
    --> e1 : (TT (∑ i ∈ r, z i • E i)) df = 2 * ∑ i ∈ r, z i * (nn (σ i) 0 * (ip (gs (sp (σ i) ⋯ (c i)))) f - nn (σ i + ↑S) 0 * (ip (gs (sp (σ i + ↑S) ⋯ (c i)))) f)
    have e2 : ∑ i ∈ r, ∑ j ∈ r, z i * z j * (π / 2 * TT (E j) (E i)) = π / 2 * TT (∑ i ∈ r, z i • E i) (∑ i ∈ r, z i • E i) := by
      simp [mul_sum, mul_left_comm, mul_assoc]
    simp only [h3]; rw [← e1, e2]
    --> ⊢ (TT (∑ i ∈ r, z i • E i)) df ≤ π / 2 * (TT (∑ i ∈ r, z i • E i)) (∑ i ∈ r, z i • E i) + (TT df) df / (2 * π)
    generalize ∑ i ∈ r, z i • E i = u at *
    --> u : Fin 3 → A;  k : 0 ≤ (TT (df - π • u)) (df - π • u);  e1 : (TT u) df = …
    --> e2 : ∑ i ∈ r, ∑ j ∈ r, z i * z j * (π / 2 * (TT (E j)) (E i)) = π / 2 * (TT u) u
    --> ⊢ (TT u) df ≤ π / 2 * (TT u) u + (TT df) df / (2 * π)
    simp [TT_comm df u] at k
    --> k : π * ((TT u) df - π * (TT u) u) ≤ (TT df) df - π * (TT u) df
    field_simp; /-> ⊢ (TT u) df * π * 2 ≤ π ^ 2 * (TT u) u + (TT df) df -/ linarith
  --> key : ∀ (S : ℕ), 2 * ∑ i ∈ r, z i * (nn (σ i) 0 * (ip (gs (sp (σ i) ⋯ (c i)))) f - nn (σ i + ↑S) 0 * (ip (gs (sp (σ i + ↑S) ⋯ (c i)))) f) ≤ ∑ i ∈ r, ∑ j ∈ r, z i * z j * (cl (σ i + σ j) (d2 (c i) (c j)) - 2 * cl (σ i + σ j + ↑S) (d2 (c i) (c j)) + cl (σ i + σ j + ↑S + ↑S) (d2 (c i) (c j))) + (TT df) df / (2 * π)
  have t1 : ∀ d, Tendsto (cl · d) atTop (𝓝 0) := fun d => by
    --> d : ℝ  ⊢ Tendsto (fun x => cl x d) atTop (𝓝 0)
    simpa [comp_def, cl] using ((er_cont d).tendsto 0).comp (tendsto_inv_atTop_zero.comp tendsto_sqrt_atTop)
  have t2 : ∀ a : ℝ, Tendsto (fun S : ℕ => a + S) atTop atTop := fun a => tendsto_atTop_add_const_left _ _ tendsto_natCast_atTop_atTop
  refine le_of_tendsto_of_tendsto' (b := atTop) (.const_mul _ (tendsto_finset_sum _ fun i _ => .const_mul _ ?_))
    (.add_const _ (tendsto_finset_sum _ fun i _ => tendsto_finset_sum _ fun j _ => .const_mul _ ?_)) key
  --> i : ι;  x✝ : i ∈ r
  --> ⊢ Tendsto (fun x => nn (σ i) 0 * (ip (gs (sp (σ i) ⋯ (c i)))) f - nn (σ i + ↑x) 0 * (ip (gs (sp (σ i + ↑x) ⋯ (c i)))) f) atTop (𝓝 …)
  · have t3 : Tendsto (nn · 0) atTop (𝓝 0) := by
      simp only [nn, mul_zero]
      --> ⊢ Tendsto (fun x => rexp 0 / (√π * √x) ^ 3) atTop (𝓝 0)
      exact tendsto_const_nhds.div_atTop ((tendsto_pow_atTop (by norm_num)).comp (tendsto_sqrt_atTop.const_mul_atTop (by positivity)))
    conv => arg 3; rw [← sub_zero (_ * _)]
    --> ⊢ Tendsto … atTop (𝓝 (nn (σ i) 0 * (ip (gs (sp (σ i) ⋯ (c i)))) f - 0))
    refine .const_sub _ ((t3.comp (t2 _)).zero_mul_isBoundedUnder_le (isBoundedUnder_of ⟨∫ x, ‖f x‖, fun S => ?_⟩))
    --> S : ℕ  ⊢ ((fun x => ‖x‖) ∘ fun x => (ip (gs (sp (σ i + ↑x) ⋯ (c i)))) f) S ≤ ∫ (x : Space), ‖f.f x‖
    refine norm_integral_le_of_norm_le f.dom.int.norm (.of_forall fun x => ?_)
    --> x : Space  ⊢ ‖((ml (gs (sp (σ i + ↑S) ⋯ (c i)))) f).f x‖ ≤ ‖f.f x‖
    rw [ml_apply, norm_mul, norm_of_nonneg (gs_pos _ _).le]; /-> ⊢ (gs (sp (σ i + ↑S) ⋯ (c i))).f x * ‖f.f x‖ ≤ ‖f.f x‖ -/ exact mul_le_of_le_one_left (norm_nonneg _) (gs_le _ _)
  --> i : ι;  x✝¹ : i ∈ r;  j : ι;  x✝ : j ∈ r
  --> ⊢ Tendsto (fun x => cl (σ i + σ j) (d2 (c i) (c j)) - 2 * cl (σ i + σ j + ↑x) (d2 (c i) (c j)) + cl (σ i + σ j + ↑x + ↑x) (d2 (c i) (c j))) atTop (𝓝 (cl (σ i + σ j) (d2 (c i) (c j))))
  · simpa using ((((t1 _).comp (t2 _)).const_mul 2).const_sub (cl (σ i + σ j) (d2 (c i) (c j)))).add
      ((t1 _).comp ((t2 _).atTop_add_atTop tendsto_natCast_atTop_atTop))

def cou (p q : Prim) : ℝ := vol p.a * vol q.a * er √(red p.a q.a) (d2 p.c q.c)
lemma vol_nn {a : ℝ} (h : 0 < a) : vol a * nn a⁻¹ 0 = 1 := by
  simp [vol, nn, sqrt_div pi_pos.le]; /-> ⊢ (√π / √a) ^ 3 * ((√π * (√a)⁻¹) ^ 3)⁻¹ = 1 -/ field_simp
lemma sp_self (p : Prim) : sp p.a⁻¹ (inv_pos.2 p.ha) p.c = p := by simp [sp]
lemma cou_gram {ι} (r : Finset ι) (p : ι → Prim) (z : ι → ℝ) {f df} (h : Der f df) {θ : ℝ} (hθ : 0 < θ) :
    2 * ∑ i ∈ r, z i * ip (gs (p i)) f ≤ ∑ i ∈ r, ∑ j ∈ r, z i * (cou (p i) (p j) / (2 * π * θ)) * z j + θ * TT df df := by
  have := mul_le_mul_of_nonneg_left (coul_gram r (fun i => (p i).a⁻¹) (fun i => z i * vol (p i).a / (2 * π * θ)) (fun i => inv_pos.2 (p i).ha) (fun i => (p i).c) h)
    (show 0 ≤ 2 * π * θ by positivity)
  --> this : 2 * π * θ * (2 * ∑ i ∈ r, z i * vol (p i).a / (2 * π * θ) * (nn (p i).a⁻¹ 0 * (ip (gs (sp (p i).a⁻¹ ⋯ (p i).c))) f)) ≤ 2 * π * θ * (∑ i ∈ r, ∑ j ∈ r, z i * vol (p i).a / (2 * π * θ) * (z j * vol (p j).a / (2 * π * θ)) * cl ((p i).a⁻¹ + (p j).a⁻¹) (d2 (p i).c (p j).c) + (TT df) df / (2 * π))
  convert! this using 1
  --> ⊢ … = 2 * π * θ * (2 * ∑ i ∈ r, z i * vol (p i).a / (2 * π * θ) * (nn (p i).a⁻¹ 0 * (ip (gs (sp (p i).a⁻¹ ⋯ (p i).c))) f))
  · simp only [sp_self, mul_sum]; refine sum_congr rfl fun i _ => ?_
    --> i : ι;  x✝ : i ∈ r
    --> ⊢ 2 * (z i * (ip (gs (p i))) f) = 2 * π * θ * (2 * (z i * vol (p i).a / (2 * π * θ) * (nn (p i).a⁻¹ 0 * (ip (gs (p i))) f)))
    rw [← inv_eq_of_mul_eq_one_right (vol_nn (p i).ha)]
    --> ⊢ 2 * (z i * (ip (gs (p i))) f) = 2 * π * θ * (2 * (z i * vol (p i).a / (2 * π * θ) * ((vol (p i).a)⁻¹ * (ip (gs (p i))) f)))
    have := vol_pos (p i).ha; /-> this : 0 < vol (p i).a -/ field_simp
  --> ⊢ … = 2 * π * θ * (∑ i ∈ r, ∑ j ∈ r, z i * vol (p i).a / (2 * π * θ) * (z j * vol (p j).a / (2 * π * θ)) * cl ((p i).a⁻¹ + (p j).a⁻¹) (d2 (p i).c (p j).c) + (TT df) df / (2 * π))
  · simp only [mul_add, mul_sum]; congr 1
    --> ⊢ … = ∑ x ∈ r, ∑ i ∈ r, 2 * π * θ * (z x * vol (p x).a / (2 * π * θ) * (z i * vol (p i).a / (2 * π * θ)) * cl ((p x).a⁻¹ + (p i).a⁻¹) (d2 (p x).c (p i).c))
    · refine sum_congr rfl fun i _ => sum_congr rfl fun j _ => ?_
      --> i : ι;  x✝¹ : i ∈ r;  j : ι;  x✝ : j ∈ r
      --> ⊢ … = 2 * π * θ * (z i * vol (p i).a / (2 * π * θ) * (z j * vol (p j).a / (2 * π * θ)) * cl ((p i).a⁻¹ + (p j).a⁻¹) (d2 (p i).c (p j).c))
      rw [cl, ← sqrt_inv, ← red_inv (inv_pos.2 (p i).ha) (inv_pos.2 (p j).ha), inv_inv, inv_inv, cou]; /-> ⊢ z i * (vol (p i).a * vol (p j).a * er (√(red (p i).a (p j).a)) (d2 (p i).c (p j).c) / (2 * π * θ)) * z j = 2 * π * θ * (… * er (√(red (p i).a (p j).a)) (d2 (p i).c (p j).c)) -/ field_simp
    --> ⊢ θ * (TT df) df = 2 * π * θ * ((TT df) df / (2 * π))
    · field_simp

end Q
end

noncomputable section
namespace Q
open MeasureTheory Finset Function Real Filter Topology

lemma hardy1 {a : ℝ} (ha : 0 < a) {f f' : ℝ → ℝ} (h : ∀ x, HasDerivAt f (f' x) x) (h0 : f 0 = 0)
    (I : Integrable fun x => (f' x ^ 2 - 2 * a * f x ^ 2) * exp (-a * x ^ 2)) :
    0 ≤ ∫ x, (f' x ^ 2 - 2 * a * f x ^ 2) * exp (-a * x ^ 2) := by
  have D : ∀ x, x ≠ 0 → HasDerivAt (fun x => f x ^ 2 * exp (-a * x ^ 2) / x)
      ((f' x ^ 2 - 2 * a * f x ^ 2) * exp (-a * x ^ 2) - (f' x - f x / x) ^ 2 * exp (-a * x ^ 2)) x := fun x hx => by
    --> x : ℝ;  hx : x ≠ 0
    --> ⊢ HasDerivAt (fun x => f x ^ 2 * rexp (-a * x ^ 2) / x) (… - (f' x - f x / x) ^ 2 * rexp (-a * x ^ 2)) x
    convert! (((h x).fun_pow 2).fun_mul ((hasDerivAt_pow 2 x).const_mul (-a)).exp).fun_div (hasDerivAt_id' x) hx using 1
    --> ⊢ … - … = ((↑2 * f x ^ (2 - 1) * f' x * rexp (-a * x ^ 2) + f x ^ 2 * (rexp (-a * x ^ 2) * (-a * (↑2 * x ^ (2 - 1))))) * x - f x ^ 2 * rexp (-a * x ^ 2) * 1) / x ^ 2
    generalize exp _ = e; norm_num; field_simp; /-> e : ℝ  ⊢ e * ((f' x ^ 2 - 2 * a * f x ^ 2) * x ^ 2 - (f' x * x - f x) ^ 2) = f x * e * (2 * x * (f' x + -(a * f x * x)) - f x) -/ ring
  have C : Continuous fun x => f x ^ 2 * exp (-a * x ^ 2) / x := by
    refine continuous_iff_continuousAt.2 fun x => ?_
    --> x : ℝ  ⊢ ContinuousAt (fun x => f x ^ 2 * rexp (-a * x ^ 2) / x) x
    by_cases hx : x = 0
    --> hx : x = 0
    · subst hx
      --> ⊢ ContinuousAt (fun x => f x ^ 2 * rexp (-a * x ^ 2) / x) 0
      convert! ((continuousAt_dslope_same.2 (h 0).differentiableAt).mul (h 0).continuousAt).mul (by fun_prop : ContinuousAt (fun x => exp (-a * x ^ 2)) 0) using 2 with x
      --> ⊢ f x ^ 2 * rexp (-a * x ^ 2) / x = (dslope f 0 * f * fun x => rexp (-a * x ^ 2)) x
      by_cases hx : x = 0
      · simp [hx, h0]
      --> hx : ¬x = 0
      · simp [dslope_of_ne _ hx, slope, h0]; /-> ⊢ f x ^ 2 * rexp (-(a * x ^ 2)) / x = x⁻¹ * f x * f x * rexp (-(a * x ^ 2)) -/ ring
    --> hx : ¬x = 0
    · exact (D x hx).continuousAt
  have K := fun u v (uv : u ≤ v) (z : ∀ x ∈ Set.Ioo u v, x ≠ 0) => intervalIntegral.sub_le_integral_of_hasDeriv_right_of_le uv C.continuousOn
    (fun x hx => (D x (z x hx)).hasDerivWithinAt) I.integrableOn (fun x _ => sub_le_self _ (by positivity))
  --> K : ∀ (u v : ℝ), u ≤ v → (∀ x ∈ Set.Ioo u v, x ≠ 0) → f v ^ 2 * rexp (-a * v ^ 2) / v - f u ^ 2 * rexp (-a * u ^ 2) / u ≤ ∫ (y : ℝ) in u..v, (f' y ^ 2 - 2 * a * f y ^ 2) * rexp (-a * y ^ 2)
  refine ge_of_tendsto (intervalIntegral_tendsto_integral I tendsto_neg_atTop_atBot tendsto_id) ?_
  --> ⊢ ∀ᶠ (c : ℝ) in atTop, 0 ≤ ∫ (x : ℝ) in -c..id c, (f' x ^ 2 - 2 * a * f x ^ 2) * rexp (-a * x ^ 2)
  filter_upwards [eventually_ge_atTop 0] with x hx
  --> x : ℝ;  hx : 0 ≤ x  ⊢ 0 ≤ ∫ (x : ℝ) in -x..id x, (f' x ^ 2 - 2 * a * f x ^ 2) * rexp (-a * x ^ 2)
  have k1 := K 0 x hx fun _ h => h.1.ne'
  --> k1 : f x ^ 2 * rexp (-a * x ^ 2) / x - f 0 ^ 2 * rexp (-a * 0 ^ 2) / 0 ≤ ∫ (y : ℝ) in 0..x, (f' y ^ 2 - 2 * a * f y ^ 2) * rexp (-a * y ^ 2)
  have k2 := K (-x) 0 (by linarith) fun _ h => h.2.ne
  --> k2 : f 0 ^ 2 * rexp (-a * 0 ^ 2) / 0 - f (-x) ^ 2 * rexp (-a * (-x) ^ 2) / -x ≤ ∫ (y : ℝ) in -x..0, (f' y ^ 2 - 2 * a * f y ^ 2) * rexp (-a * y ^ 2)
  rw [← intervalIntegral.integral_add_adjacent_intervals (b := 0) I.intervalIntegrable I.intervalIntegrable]
  --> ⊢ 0 ≤ (∫ (x : ℝ) in -x..0, …) + ∫ (x : ℝ) in 0..id x, (f' x ^ 2 - 2 * a * f x ^ 2) * rexp (-a * x ^ 2)
  simp only [div_zero, div_neg, sub_zero, zero_sub, neg_neg] at k1 k2
  --> k1 : f x ^ 2 * rexp (-a * x ^ 2) / x ≤ ∫ (y : ℝ) in 0..x, (f' y ^ 2 - 2 * a * f y ^ 2) * rexp (-a * y ^ 2)
  --> k2 : f (-x) ^ 2 * rexp (-a * (-x) ^ 2) / x ≤ ∫ (y : ℝ) in -x..0, (f' y ^ 2 - 2 * a * f y ^ 2) * rexp (-a * y ^ 2)
  exact add_nonneg (k2.trans' (by positivity)) (k1.trans' (by positivity))

def g1 (p : Prim) (k : Fin 3) : DS ℝ := ⟨_, dom_pg1 (half_pos p.ha) (p.c k) (h := fun _ => (√√(π / p.a))⁻¹) (by fun_prop)⟩
lemma g1_sq (p k x) : g1 p k x * g1 p k x = (√(π / p.a))⁻¹ * exp (-p.a * (x - p.c k) ^ 2) := by
  simp only [g1]; rw [mul_mul_mul_comm, ← mul_inv, mul_self_sqrt (sqrt_nonneg _), ← exp_add]; congr 2; /-> ⊢ -(p.a / 2) * (x - p.c k) ^ 2 + -(p.a / 2) * (x - p.c k) ^ 2 = -p.a * (x - p.c k) ^ 2 -/ ring
lemma g1_ip (p k) : ip (g1 p k) (g1 p k) = 1 := by
  have := p.ha
  --> this : 0 < p.a
  simp only [ip_def, g1_sq, integral_const_mul]
  --> ⊢ (√(π / p.a))⁻¹ * ∫ (a : ℝ), rexp (-p.a * (a - p.c k) ^ 2) = 1
  rw [integral_sub_right_eq_self (fun x => exp (-p.a * x ^ 2)), integral_gaussian]; /-> ⊢ (√(π / p.a))⁻¹ * √(π / p.a) = 1 -/ field_simp
lemma poin1 (p k) {f f' : ℝ → ℝ} (h : ∀ x, HasDerivAt f (f' x) x) (F G : DS ℝ) (hF : ∀ x, F x = g1 p k x * f x)
    (hG : ∀ x, G x = g1 p k x * f' x) : 2 * p.a * (ip F F - ip (g1 p k) F * ip (g1 p k) F) ≤ ip G G := by
  have ha := p.ha
  --> ha : 0 < p.a
  let u := F - f (p.c k) • g1 p k
  let w := √(π / p.a) • (ml G G - (2 * p.a) • ml u u)
  have e : (fun x => (f' (x + p.c k) ^ 2 - 2 * p.a * (f (x + p.c k) - f (p.c k)) ^ 2) * exp (-p.a * x ^ 2)) = fun x => w (x + p.c k) := by
    ext x
    --> x : ℝ
    --> ⊢ (f' (x + p.c k) ^ 2 - 2 * p.a * (f (x + p.c k) - f (p.c k)) ^ 2) * rexp (-p.a * x ^ 2) = w.f (x + p.c k)
    have : exp (-p.a * x ^ 2) = √(π / p.a) * (g1 p k (x + p.c k) * g1 p k (x + p.c k)) := by
      rw [g1_sq, add_sub_cancel_right]; /-> ⊢ rexp (-p.a * x ^ 2) = √(π / p.a) * ((√(π / p.a))⁻¹ * rexp (-p.a * x ^ 2)) -/ field_simp
    simp only [this, w, u, DS.smul_apply, DS.sub_apply, ml_apply, hF, hG]; /-> ⊢ … * (√(π / p.a) * ((g1 p k).f (x + p.c k) * (g1 p k).f (x + p.c k))) = √(π / p.a) * ((g1 p k).f (x + p.c k) * f' (x + p.c k) * ((g1 p k).f (x + p.c k) * f' (x + p.c k)) - 2 * p.a * (((g1 p k).f (x + p.c k) * f (x + p.c k) - f (p.c k) * (g1 p k).f (x + p.c k)) * ((g1 p k).f (x + p.c k) * f (x + p.c k) - f (p.c k) * (g1 p k).f (x + p.c k)))) -/ ring
  have := hardy1 ha (f := fun x => f (x + p.c k) - f (p.c k)) (fun x => ((h _).comp_add_const x (p.c k)).sub_const _) (by simp)
    (e ▸ w.dom.int.comp_add_right _)
  --> this : 0 ≤ ∫ (x : ℝ), (f' (x + p.c k) ^ 2 - 2 * p.a * (f (x + p.c k) - f (p.c k)) ^ 2) * rexp (-p.a * x ^ 2)
  rw [e, integral_add_right_eq_self w.f, ← II_def, map_smul] at this
  --> this : 0 ≤ √(π / p.a) • II ((ml G) G - (2 * p.a) • (ml u) u)
  have := nonneg_of_mul_nonneg_right this (by positivity)
  --> this : 0 ≤ II ((ml G) G - (2 * p.a) • (ml u) u)
  simp [u, II_ml, g1_ip, ip_comm F (g1 p k)] at this
  --> this : 2 * p.a * ((ip F) F - f (p.c k) * (ip (g1 p k)) F - f (p.c k) * ((ip (g1 p k)) F - f (p.c k))) ≤ (ip G) G
  nlinarith [mul_nonneg ha.le (sq_nonneg (f (p.c k) - ip (g1 p k) F))]

lemma poincare (p : Prim) {f df} (h : Der f df) :
    ip f (ml (gs p) f) ≤ ip (gs p) f ^ 2 / vol p.a + (∑ k, ip (df k) (ml (gs p) (df k))) / (2 * p.a) := by
  have ha := p.ha
  --> ha : 0 < p.a
  have hv := vol_pos ha
  --> hv : 0 < vol p.a
  let Γ := prd (g1 p)
  have g2 : ∀ x, Γ x * Γ x = (vol p.a)⁻¹ * gs p (WithLp.toLp 2 x) := fun x => by
    --> x : Fin 3 → ℝ  ⊢ Γ.f x * Γ.f x = (vol p.a)⁻¹ * (gs p).f (WithLp.toLp 2 x)
    simp only [Γ, prd_apply]; rw [← prod_mul_distrib]
    --> ⊢ ∏ x_1, (g1 p x_1).f (x x_1) * (g1 p x_1).f (x x_1) = (vol p.a)⁻¹ * (gs p).f (WithLp.toLp 2 x)
    simp only [g1_sq, prod_mul_distrib, gs_apply, d2, mul_sum, exp_sum]; /-> ⊢ (∏ x, (√(π / p.a))⁻¹) * ∏ x_1, rexp (-p.a * (x x_1 - p.c x_1) ^ 2) = (vol p.a)⁻¹ * ∏ x_1, rexp (-p.a * (x x_1 - p.c x_1) ^ 2) -/ simp [vol]
  let L : A → DS (Fin 3 → ℝ) := fun f => mu _ (f.bd.comp (PiLp.volume_preserving_toLp (Fin 3)).measurable) Γ
  have l1 : ∀ f, ip (L f) (L f) = (vol p.a)⁻¹ * ip f (ml (gs p) f) := fun f => by
    --> h : Der f✝ df  ⊢ (ip (L f)) (L f) = (vol p.a)⁻¹ * (ip f) ((ml (gs p)) f)
    rw [ip_def, ip_def, int_toLp, ← integral_const_mul]; congr 1; ext x
    --> x : Fin 3 → ℝ
    --> ⊢ (L f).f x * (L f).f x = (vol p.a)⁻¹ * (f.f (WithLp.toLp 2 x) * ((ml (gs p)) f).f (WithLp.toLp 2 x))
    simp only [L, mu_apply, ml_apply]; /-> ⊢ f.f (WithLp.toLp 2 x) * Γ.f x * (f.f (WithLp.toLp 2 x) * Γ.f x) = (vol p.a)⁻¹ * (f.f (WithLp.toLp 2 x) * ((gs p).f (WithLp.toLp 2 x) * f.f (WithLp.toLp 2 x))) -/ linear_combination f (WithLp.toLp 2 x) ^ 2 * g2 x
  have l2 : ip Γ (L f) = (vol p.a)⁻¹ * ip (gs p) f := by
    rw [ip_def, ip_def, int_toLp, ← integral_const_mul]; congr 1; ext x
    --> x : Fin 3 → ℝ
    --> ⊢ Γ.f x * (L f).f x = (vol p.a)⁻¹ * ((gs p).f (WithLp.toLp 2 x) * f.f (WithLp.toLp 2 x))
    simp only [L, mu_apply]; /-> ⊢ Γ.f x * (f.f (WithLp.toLp 2 x) * Γ.f x) = (vol p.a)⁻¹ * ((gs p).f (WithLp.toLp 2 x) * f.f (WithLp.toLp 2 x)) -/ linear_combination f (WithLp.toLp 2 x) * g2 x
  let n := fun k => ee k (g1 p k) (g1 p k)
  have P : ∀ k, 2 * p.a * (ip (L f) (L f) - ip (L f) (n k (L f))) ≤ ip (L (df k)) (L (df k)) := fun k => by
    --> k : Fin 3  ⊢ 2 * p.a * ((ip (L f)) (L f) - (ip (L f)) ((n k) (L f))) ≤ (ip (L (df k))) (L (df k))
    refine (((lf_ip k _ _).sub (lf_ee k _ _ _ _)).mul _).le (lf_ip k _ _) (r1_nn k) fun x => ?_
    --> x : Fin 3 → ℝ
    --> ⊢ 2 * p.a * ((ip ((sl k x) (L f))) ((sl k x) (L f)) - (ip (g1 p k)) ((sl k x) (L f)) * (ip (g1 p k)) ((sl k x) (L f))) ≤ (ip ((sl k x) (L (df k)))) ((sl k x) (L (df k)))
    refine poin1 p k (f := fun y => (∏ j ∈ univ.erase k, g1 p j (x j)) * f (WithLp.toLp 2 (update x k y)))
      (f' := fun y => (∏ j ∈ univ.erase k, g1 p j (x j)) * df k (WithLp.toLp 2 (update x k y))) (fun y => .const_mul _ ?_) _ _ ?_ ?_
    --> y : ℝ
    --> ⊢ HasDerivAt (fun y => f.f (WithLp.toLp 2 (update x k y))) ((df k).f (WithLp.toLp 2 (update x k y))) y
    · have := h k (WithLp.toLp 2 (update x k y))
      --> this : HasLineDerivAt ℝ f.f ((df k).f (WithLp.toLp 2 (update x k y))) (WithLp.toLp 2 (update x k y)) (EuclideanSpace.single k 1)
      rw [HasLineDerivAt, ← sub_self y] at this
      --> this : HasDerivAt (fun t => f.f (WithLp.toLp 2 (update x k y) + t • EuclideanSpace.single k 1)) … (y - y)
      convert! this.comp_sub_const y y using 3 with t
      --> ⊢ WithLp.toLp 2 (update x k x✝) = WithLp.toLp 2 (update x k y) + (x✝ - y) • EuclideanSpace.single k 1
      ext j; /-> j : Fin 3  ⊢ (WithLp.toLp 2 (update x k x✝)).ofLp j = (WithLp.toLp 2 (update x k y) + …).ofLp j -/ by_cases e : j = k <;> simp [e]
    --> ⊢ ∀ (x_1 : ℝ), ((sl k x) (L f)).f x_1 = (g1 p k).f x_1 * ((∏ j ∈ univ.erase k, (g1 p j).f (x j)) * f.f (WithLp.toLp 2 (update x k x_1)))
    all_goals intro y; simp only [sl_apply, L, mu_apply, Γ, prd_apply, prod_upd fun j => (g1 p j).f]; ring
  have adj : ∀ k F G, ip (n k F) G = ip F (n k G) := fun k F G => (ee_adj _ _ _ _ _).symm
  have idem : ∀ k F, n k (n k F) = n k F := fun k F => by simp [n, ee_ee, g1_ip]
  have com : ∀ i j, i ≠ j → ∀ F, n i (n j F) = n j (n i F) := fun i j e F => ee_comm e _ _ _ _ _
  have nG : ∀ k, n k Γ = Γ := fun k => by
    --> k : Fin 3  ⊢ (n k) Γ = Γ
    ext x
    --> x : Fin 3 → ℝ  ⊢ ((n k) Γ).f x = Γ.f x
    have : sl k x Γ = (∏ j ∈ univ.erase k, g1 p j (x j)) • g1 p k := by
      ext y; simp only [sl_apply, Γ, prd_apply, prod_upd fun j => (g1 p j).f]; /-> y : ℝ  ⊢ (g1 p k).f y * ∏ j ∈ univ.erase k, (g1 p j).f (x j) = ((∏ j ∈ univ.erase k, (g1 p j).f (x j)) • g1 p k).f y -/ exact mul_comm _ _
    simp only [n, ee_apply, this, map_smul, g1_ip, smul_eq_mul, mul_one]
    --> ⊢ (g1 p k).f (x k) * ∏ j ∈ univ.erase k, (g1 p j).f (x j) = Γ.f x
    exact mul_prod_erase _ (fun j => g1 p j (x j)) (mem_univ k)
  have GG : ip Γ Γ = 1 := by simp [Γ, ip_prd, g1_ip]
  have l0 := l1 f
  --> l0 : (ip (L f)) (L f) = (vol p.a)⁻¹ * (ip f) ((ml (gs p)) f)
  generalize L f = F at *
  --> F : DS (Fin 3 → ℝ);  l2 : (ip Γ) F = (vol p.a)⁻¹ * (ip (gs p)) f
  --> P : ∀ (k : Fin 3), 2 * p.a * ((ip F) F - (ip F) ((n k) F)) ≤ (ip (L (df k))) (L (df k))
  --> l0 : (ip F) F = (vol p.a)⁻¹ * (ip f) ((ml (gs p)) f)
  obtain ⟨c, hc⟩ : ∃ c : ℝ, n 0 (n 1 (n 2 F)) = c • Γ := by
    refine ⟨∫ y, g1 p 0 y * ∫ z, g1 p 1 z * ∫ t, g1 p 2 t * F ![y, z, t], ?_⟩
    --> ⊢ (n 0) ((n 1) ((n 2) F)) = (∫ (y : ℝ), (g1 p 0).f y * ∫ (z : ℝ), (g1 p 1).f z * ∫ (t : ℝ), (g1 p 2).f t * F.f ![y, z, t]) • Γ
    ext x
    --> x : Fin 3 → ℝ  ⊢ ((n 0) ((n 1) ((n 2) F))).f x = (… • Γ).f x
    have : ∀ y z t, update (update (update x 0 y) 1 z) 2 t = ![y, z, t] := fun y z t => by ext j; /-> y z t : ℝ;  j : Fin 3  ⊢ update (update (update x 0 y) 1 z) 2 t j = ![y, z, t] j -/ fin_cases j <;> simp
    simp only [n, ee_apply, ip_def, sl_apply, this]
    --> ⊢ (g1 p 0).f (x 0) * ∫ (x_1 : ℝ), (g1 p 0).f x_1 * ((g1 p 1).f (update x 0 x_1 1) * ∫ (x_2 : ℝ), (g1 p 1).f x_2 * ((g1 p 2).f (update (update x 0 x_1) 1 x_2 2) * ∫ (x : ℝ), (g1 p 2).f x * F.f ![x_1, x_2, x])) = …
    simp [Γ, Fin.prod_univ_three]
    --> ⊢ (g1 p 0).f (x 0) * ∫ (x_1 : ℝ), (g1 p 0).f x_1 * ((g1 p 1).f (x 1) * ∫ (x_2 : ℝ), (g1 p 1).f x_2 * ((g1 p 2).f (x 2) * …)) = … * ((g1 p 0).f (x 0) * (g1 p 1).f (x 1) * (g1 p 2).f (x 2))
    have k : ∀ (c : ℝ) (u v : ℝ → ℝ), ∫ y, u y * (c * v y) = c * ∫ y, u y * v y := fun c u v => by
      --> c : ℝ;  u v : ℝ → ℝ  ⊢ ∫ (y : ℝ), u y * (c * v y) = c * ∫ (y : ℝ), u y * v y
      rw [← integral_const_mul]; congr 1; ext; /-> ⊢ u x✝ * (c * v x✝) = c * (u x✝ * v x✝) -/ ring
    simp only [k]; /-> ⊢ (g1 p 0).f (x 0) * ((g1 p 1).f (x 1) * ((g1 p 2).f (x 2) * ∫ (y : ℝ), (g1 p 0).f y * ∫ (y_1 : ℝ), (g1 p 1).f y_1 * ∫ (x : ℝ), (g1 p 2).f x * F.f ![y, y_1, x])) = (∫ (y : ℝ), (g1 p 0).f y * ∫ (y_1 : ℝ), (g1 p 1).f y_1 * ∫ (x : ℝ), (g1 p 2).f x * F.f ![y, y_1, x]) * … -/ ring
  have c1 : ip Γ F = c := by
    have := congrArg (ip Γ) hc
    --> this : (ip Γ) ((n 0) ((n 1) ((n 2) F))) = (ip Γ) (c • Γ)
    simpa [← adj, nG, GG] using this
  have c2 : ip F (n 0 (n 1 (n 2 F))) = c ^ 2 := by rw [hc, map_smul, ip_comm, c1, sq]; /-> ⊢ c • c = c * c -/ rfl
  have b1 := ip_nn ((F - n 1 F) - n 0 (F - n 1 F))
  --> b1 : 0 ≤ (ip (F - (n 1) F - (n 0) (F - (n 1) F))) (F - (n 1) F - (n 0) (F - (n 1) F))
  have b2 := ip_nn ((F - n 2 F) - n 0 (n 1 (F - n 2 F)))
  --> b2 : 0 ≤ (ip (F - (n 2) F - (n 0) ((n 1) (F - (n 2) F)))) (F - (n 2) F - (n 0) ((n 1) (F - (n 2) F)))
  simp only [map_sub, LinearMap.sub_apply, adj, idem, com 1 0 (by decide), com 2 0 (by decide), com 2 1 (by decide), c2] at b1 b2
  --> b1 : 0 ≤ (ip F) F - (ip F) ((n 1) F) - ((ip F) ((n 0) F) - (ip F) ((n 0) ((n 1) F))) - ((ip F) ((n 1) F) - (ip F) ((n 1) F) - ((ip F) ((n 0) ((n 1) F)) - (ip F) ((n 0) ((n 1) F)))) - ((ip F) ((n 0) F) - (ip F) ((n 0) ((n 1) F)) - ((ip F) ((n 0) F) - (ip F) ((n 0) ((n 1) F))) - ((ip F) ((n 0) ((n 1) F)) - (ip F) ((n 0) ((n 1) F)) - ((ip F) ((n 0) ((n 1) F)) - (ip F) ((n 0) ((n 1) F)))))
  --> b2 : 0 ≤ (ip F) F - (ip F) ((n 2) F) - ((ip F) ((n 0) ((n 1) F)) - c ^ 2) - ((ip F) ((n 2) F) - (ip F) ((n 2) F) - (c ^ 2 - c ^ 2)) - ((ip F) ((n 0) ((n 1) F)) - c ^ 2 - ((ip F) ((n 0) ((n 1) F)) - c ^ 2) - (c ^ 2 - c ^ 2 - (c ^ 2 - c ^ 2)))
  have : 2 * p.a * (ip F F - c ^ 2) ≤ ∑ k, ip (L (df k)) (L (df k)) := by
    rw [Fin.sum_univ_three]; /-> ⊢ 2 * p.a * ((ip F) F - c ^ 2) ≤ (ip (L (df 0))) (L (df 0)) + (ip (L (df 1))) (L (df 1)) + (ip (L (df 2))) (L (df 2)) -/ nlinarith [P 0, P 1, P 2, mul_nonneg ha.le b1, mul_nonneg ha.le b2]
  rw [← c1, l2, l0] at this
  --> this : 2 * p.a * ((vol p.a)⁻¹ * (ip f) ((ml (gs p)) f) - ((vol p.a)⁻¹ * (ip (gs p)) f) ^ 2) ≤ ∑ k, (ip (L (df k))) (L (df k))
  simp only [l1, ← mul_sum] at this
  --> this : … ≤ (vol p.a)⁻¹ * ∑ i, (ip (df i)) ((ml (gs p)) (df i))
  field_simp at this ⊢; /-> this : 2 * p.a * (vol p.a * (ip f) ((ml (gs p)) f) - (ip (gs p)) f ^ 2) ≤ vol p.a * …  ⊢ 2 * p.a * vol p.a * (ip f) ((ml (gs p)) f) ≤ 2 * p.a * (ip (gs p)) f ^ 2 + vol p.a * ∑ i, (ip (df i)) ((ml (gs p)) (df i)) -/ linarith

lemma ip_ml_le {g f : A} {c : ℝ} (h : ∀ x, g x ≤ c) : ip f (ml g f) ≤ c * ip f f := by
  have := II_mono (a := ml f (ml g f)) (b := c • ml f f) fun x => by simp; /-> x : Space  ⊢ f.f x * (g.f x * f.f x) ≤ c * (f.f x * f.f x) -/ nlinarith [h x, mul_self_nonneg (f x)]
  --> this : II ((ml f) ((ml g) f)) ≤ II (c • (ml f) f)
  rwa [map_smul] at this

lemma gs_kin (p : Prim) {f df} (h : Der f df) : ip f (ml (gs p) f) ≤ 2 / p.a * TT df df := by
  have ha := p.ha
  --> ha : 0 < p.a
  have hv := vol_pos ha
  --> hv : 0 < vol p.a
  have h1 := sum_le_sum (s := univ) fun k _ => ip_ml_le (f := df k) (gs_le p)
  --> h1 : ∑ i, (ip (df i)) ((ml (gs p)) (df i)) ≤ ∑ i, 1 * (ip (df i)) (df i)
  have h2 := cou_gram {()} (fun _ => p) (fun _ => ip (gs p) f / vol p.a) h (inv_pos.2 ha)
  --> h2 : 2 * ∑ i ∈ {()}, (ip (gs p)) f / vol p.a * (ip (gs p)) f ≤ ∑ i ∈ {()}, ∑ j ∈ {()}, (ip (gs p)) f / vol p.a * (cou p p / (2 * π * p.a⁻¹)) * ((ip (gs p)) f / vol p.a) + p.a⁻¹ * (TT df) df
  have h3 : cou p p / (2 * π * p.a⁻¹) ≤ vol p.a := by
    have : red p.a p.a ≤ p.a := by unfold red; field_simp; /-> ⊢ 1 ≤ 1 + 1 -/ norm_num
    rw [cou, d2_self, er_d0]; grw [this]
    --> ⊢ vol p.a * vol p.a * (2 / √π * √p.a) / (2 * π * p.a⁻¹) ≤ vol p.a
    obtain ⟨s, hs, e3, e⟩ := ex_sq ha
    --> s : ℝ;  hs : 0 < s;  e3 : p.a = s ^ 2;  e : √p.a = s
    obtain ⟨t, ht, e1, e2⟩ := ex_sq pi_pos
    --> t : ℝ;  ht : 0 < t;  e1 : π = t ^ 2;  e2 : √π = t
    rw [vol, sqrt_div pi_pos.le, e, e2, e1, e3]; apply le_of_eq; /-> ⊢ (t / s) ^ 3 * (t / s) ^ 3 * (2 / t * s) / (2 * t ^ 2 * (s ^ 2)⁻¹) = (t / s) ^ 3 -/ field_simp
  simp only [sum_singleton, one_mul] at h1 h2
  --> h1 : ∑ i, (ip (df i)) ((ml (gs p)) (df i)) ≤ ∑ x, (ip (df x)) (df x)
  --> h2 : 2 * ((ip (gs p)) f / vol p.a * (ip (gs p)) f) ≤ … + p.a⁻¹ * (TT df) df
  rw [mul_right_comm, ← sq] at h2; grw [h3] at h2
  --> h2 : 2 * ((ip (gs p)) f / vol p.a * (ip (gs p)) f) ≤ ((ip (gs p)) f / vol p.a) ^ 2 * vol p.a + p.a⁻¹ * (TT df) df
  grw [poincare p h, h1]
  --> ⊢ (ip (gs p)) f ^ 2 / vol p.a + (∑ x, (ip (df x)) (df x)) / (2 * p.a) ≤ 2 / p.a * (TT df) df
  rw [TT_def] at *
  --> h2 : … ≤ … + p.a⁻¹ * (1 / 2 * ∑ k, (ip (df k)) (df k))
  --> ⊢ … ≤ 2 / p.a * (1 / 2 * ∑ k, (ip (df k)) (df k))
  field_simp at h2 ⊢; /-> h2 : 2 ^ 2 * (ip (gs p)) f ^ 2 * p.a ≤ 2 * (ip (gs p)) f ^ 2 * p.a + vol p.a * ∑ k, (ip (df k)) (df k)  ⊢ 2 * (ip (gs p)) f ^ 2 * p.a + vol p.a * ∑ k, (ip (df k)) (df k) ≤ 2 * vol p.a * ∑ k, (ip (df k)) (df k) -/ linarith

lemma er_tail {d u : ℝ} (hd : 0 < d) (hu : 0 ≤ u) : 1 / √d - er u d = 2 / √π * ∫ t in Set.Ioi u, exp (-d * t ^ 2) := by
  have I := integrable_exp_neg_mul_sq hd
  --> I : Integrable (fun x => rexp (-d * x ^ 2)) volume
  have := intervalIntegral.integral_interval_add_Ioi (a := 0) (b := u) I.integrableOn I.integrableOn
  --> this : (∫ (x : ℝ) in 0..u, rexp (-d * x ^ 2)) + ∫ (x : ℝ) in Set.Ioi u, rexp (-d * x ^ 2) ∂volume = ∫ (x : ℝ) in Set.Ioi 0, rexp (-d * x ^ 2) ∂volume
  rw [eq_sub_of_add_eq' this, er, integral_gaussian_Ioi, sqrt_div pi_pos.le, mul_sub]; congr 1; /-> ⊢ 1 / √d = 2 / √π * (√π / √d / 2) -/ field_simp
lemma er_le {d u : ℝ} (hd : 0 < d) (hu : 0 ≤ u) : er u d ≤ 1 / √d := by
  rw [← sub_nonneg, er_tail hd hu]; /-> ⊢ 0 ≤ 2 / √π * ∫ (t : ℝ) in Set.Ioi u, rexp (-d * t ^ 2) -/ positivity
lemma er_anti {d e u : ℝ} (h : d ≤ e) (hu : 0 ≤ u) : er u e ≤ er u d := by
  refine mul_le_mul_of_nonneg_left (intervalIntegral.integral_mono hu (Continuous.intervalIntegrable (by fun_prop) _ _)
    (Continuous.intervalIntegrable (by fun_prop) _ _) fun t => ?_) (by positivity)
  --> t : ℝ  ⊢ rexp (-e * t ^ 2) ≤ rexp (-d * t ^ 2)
  beta_reduce; gcongr
lemma er_nn {u : ℝ} (hu : 0 ≤ u) (d) : 0 ≤ er u d :=
  mul_nonneg (by positivity) (intervalIntegral.integral_nonneg hu fun _ _ => (exp_pos _).le)

def HI {Y : Type} [MeasureSpace Y] (f : Y → ℝ) (v : ℝ) : Prop := Integrable f ∧ ∫ x, f x = v
lemma coul_tail {Y : Type} [MeasureSpace Y] [SFinite (volume : Measure Y)] {F d : Y → ℝ} (hF : Integrable F) (F0 : ∀ x, 0 ≤ F x) (md : Measurable d)
    (d0 : ∀ᵐ x, 0 < d x) {u : ℝ} (hu : 0 ≤ u) {g : ℝ → ℝ} (hg : IntegrableOn g (Set.Ioi u))
    (h : ∀ t, u < t → ∫ x, F x * exp (-d x * t ^ 2) ≤ g t) :
    Lf F (fun x => 1 / √(d x) - er u (d x)) (2 / √π * ∫ t in Set.Ioi u, ∫ x, F x * exp (-d x * t ^ 2)) := by
  have m : AEStronglyMeasurable (uncurry fun (t : ℝ) x => F x * exp (-d x * t ^ 2)) ((volume.restrict (Set.Ioi u)).prod volume) :=
    hF.1.comp_snd.mul (Measurable.aestronglyMeasurable (by fun_prop))
  have I : Integrable (uncurry fun (t : ℝ) x => F x * exp (-d x * t ^ 2)) ((volume.restrict (Set.Ioi u)).prod volume) := by
    refine (integrable_prod_iff m).2 ⟨.of_forall fun t => hF.mul_bdd (c := 1) (Measurable.aestronglyMeasurable (by fun_prop)) ?_,
      hg.mono' m.norm.integral_prod_right' ?_⟩
    --> t : ℝ  ⊢ ∀ᵐ (x : Y), ‖rexp (-d (t, x).2 * (t, x).1 ^ 2)‖ ≤ 1
    · filter_upwards [d0] with x hx; simp; /-> x : Y;  hx : 0 < d x  ⊢ 0 ≤ d x * t ^ 2 -/ positivity
    --> ⊢ ∀ᵐ (a : ℝ) ∂volume.restrict (Set.Ioi u), ‖∫ (y : Y), ‖uncurry (fun t x => F x * rexp (-d x * t ^ 2)) (a, y)‖‖ ≤ g a
    · filter_upwards [ae_restrict_mem measurableSet_Ioi] with t ht
      --> t : ℝ;  ht : t ∈ Set.Ioi u
      --> ⊢ ‖∫ (y : Y), ‖uncurry (fun t x => F x * rexp (-d x * t ^ 2)) (t, y)‖‖ ≤ g t
      rw [norm_of_nonneg (by positivity)]; /-> ⊢ ∫ (y : Y), ‖uncurry (fun t x => F x * rexp (-d x * t ^ 2)) (t, y)‖ ≤ g t -/ simpa [abs_of_nonneg (F0 _)] using h t ht
  have e : (fun x => 2 / √π * ∫ t in Set.Ioi u, F x * exp (-d x * t ^ 2)) =ᵐ[volume] fun x => F x * (1 / √(d x) - er u (d x)) := by
    filter_upwards [d0] with x hx; rw [er_tail hx hu, integral_const_mul]; /-> x : Y;  hx : 0 < d x  ⊢ 2 / √π * (F x * ∫ (a : ℝ) in Set.Ioi u, rexp (-d x * a ^ 2)) = F x * (2 / √π * ∫ (t : ℝ) in Set.Ioi u, rexp (-d x * t ^ 2)) -/ ring
  refine ⟨(I.integral_prod_right.const_mul _).congr e, ?_⟩
  --> ⊢ ∫ (x : Y), F x * (fun x => 1 / √(d x) - er u (d x)) x = 2 / √π * …
  rw [← integral_congr_ae e, integral_const_mul, integral_integral_swap I]

variable {N : ℕ}
lemma ae_nuc (i : Fin N) (c : Fin 3 → ℝ) : ∀ᵐ x : Fin N → Space, 0 < d2 (x i) c := by
  filter_upwards [Measure.ae_eval_ne (fun _ : Fin N => (volume : Measure Space)) i (WithLp.toLp 2 c)] with x hx
  --> x : Fin N → Space;  hx : x i ≠ WithLp.toLp 2 c
  have := sub_ne_zero.2 hx
  --> this : x i - WithLp.toLp 2 c ≠ 0
  rw [d2_norm (x i) (WithLp.toLp 2 c)]; /-> ⊢ 0 < ‖x i - WithLp.toLp 2 c‖ ^ 2 -/ positivity
lemma ae_ee {i j : Fin N} (ne : i ≠ j) : ∀ᵐ x : Fin N → Space, 0 < d2 (x i) (x j) := by
  have := Measure.addHaar_submodule (volume : Measure (Fin N → Space)) (LinearMap.ker (LinearMap.proj (R := ℝ) (φ := fun _ => Space) i - LinearMap.proj j)) (by
    --> ⊢ (LinearMap.proj i - LinearMap.proj j).ker ≠ ⊤
    obtain ⟨v, hv⟩ := exists_ne (0 : Space)
    --> v : Space;  hv : v ≠ 0
    intro h; have := h.ge (Submodule.mem_top (x := Pi.single i v))
    --> h : (LinearMap.proj i - LinearMap.proj j).ker = ⊤
    --> this : Pi.single i v ∈ (LinearMap.proj i - LinearMap.proj j).ker  ⊢ False
    simp [ne.symm, hv] at this)
  --> this : volume ↑(LinearMap.proj i - LinearMap.proj j).ker = 0
  filter_upwards [measure_eq_zero_iff_ae_notMem.1 this] with x hx
  --> x : Fin N → Space;  hx : x ∉ ↑(LinearMap.proj i - LinearMap.proj j).ker
  have : x i - x j ≠ 0 := hx
  rw [d2_norm]; /-> ⊢ 0 < ‖x i - x j‖ ^ 2 -/ positivity

lemma int_gs (p : Prim) {γ : ℝ} (h : 0 < p.a + γ) (c) :
    HI (fun x : Space => gs p x * exp (-γ * d2 x c)) (vol (p.a + γ) * exp (-red p.a γ * d2 c p.c)) := by
  simp only [gs_apply, exp_mul_exp h.ne']
  --> ⊢ HI (fun x => rexp (-(red p.a γ * d2 p.c c)) * rexp (-(p.a + γ) * d2 x.ofLp fun k => (p.a * p.c k + γ * c k) / (p.a + γ))) …
  let q : Prim := ⟨_, h, fun k => (p.a * p.c k + γ * c k) / (p.a + γ)⟩
  refine ⟨(gs q).dom.int.const_mul _, ?_⟩
  --> ⊢ ∫ (x : Space), … x = vol (p.a + γ) * rexp (-red p.a γ * d2 c p.c)
  rw [integral_const_mul, mul_comm, d2_comm c, neg_mul (red _ _)]; congr 1; /-> ⊢ ∫ (a : Space), rexp (-(p.a + γ) * d2 a.ofLp fun k => (p.a * p.c k + γ * c k) / (p.a + γ)) = vol (p.a + γ) -/ exact II_gs q
def gk (m γ d : ℝ) : ℝ := √(m / (m + γ)) ^ 3 * exp (-(γ * d * (m / (m + γ))))
lemma gk_one {m γ : ℝ} (h : 0 < m) (k : 0 < m + γ) (d) : vol (m + γ) * exp (-red m γ * d) = vol m * gk m γ d := by
  rw [gk, ← mul_assoc, vol, vol, ← mul_pow, ← sqrt_mul (by positivity), red]; congr 2
  --> ⊢ √(π / (m + γ)) = √(π / m * (m / (m + γ)))
  · congr 1; /-> ⊢ π / (m + γ) = π / m * (m / (m + γ)) -/ field_simp
  --> ⊢ -(m * γ / (m + γ)) * d = -(γ * d * (m / (m + γ)))
  · ring
lemma int_gs2 (p q : Prim) {γ : ℝ} (h : 0 < red p.a q.a + γ) :
    Lf (tn (gs p) (gs q)) (fun x => exp (-γ * d2 x.1 x.2)) (vol p.a * vol q.a * gk (red p.a q.a) γ (d2 p.c q.c)) := by
  have hp := p.ha; have hq := q.ha
  --> hp : 0 < p.a;  hq : 0 < q.a
  have h0 : 0 < p.a * q.a + (p.a + q.a) * γ := by unfold red at h; field_simp at h; /-> h : 0 * (p.a + q.a) < p.a * q.a + (p.a + q.a) * γ -/ linarith
  have h1 : 0 < q.a + γ := by by_contra! k; /-> k : q.a + γ ≤ 0  ⊢ False -/ nlinarith
  have e1 : p.a + red q.a γ = (p.a * q.a + (p.a + q.a) * γ) / (q.a + γ) := by unfold red; field_simp; /-> ⊢ p.a * (q.a + γ) + q.a * γ = p.a * q.a + γ * (p.a + q.a) -/ ring
  have e2 : red p.a q.a + γ = (p.a * q.a + (p.a + q.a) * γ) / (p.a + q.a) := by unfold red; /-> ⊢ p.a * q.a / (p.a + q.a) + γ = (p.a * q.a + (p.a + q.a) * γ) / (p.a + q.a) -/ field_simp
  have h2 : 0 < p.a + red q.a γ := by rw [e1]; /-> ⊢ 0 < (p.a * q.a + (p.a + q.a) * γ) / (q.a + γ) -/ positivity
  have e : ∀ x : Space, ∫ y, gs p x * (gs q y * exp (-γ * d2 y x)) = vol (q.a + γ) * (gs p x * exp (-red q.a γ * d2 x q.c)) := fun x => by
    --> x : Space
    --> ⊢ ∫ (y : Space), (gs p).f x * ((gs q).f y * rexp (-γ * d2 y.ofLp x.ofLp)) = vol (q.a + γ) * ((gs p).f x * rexp (-red q.a γ * d2 x.ofLp q.c))
    rw [integral_const_mul, (int_gs q h1 x).2]; /-> ⊢ (gs p).f x * (vol (q.a + γ) * rexp (-red q.a γ * d2 x.ofLp q.c)) = … -/ ring
  have I : Integrable (fun x : Space × Space => gs p x.1 * (gs q x.2 * exp (-γ * d2 x.2 x.1))) (volume.prod volume) := by
    refine (integrable_prod_iff (by simp only [gs_apply, d2]; fun_prop)).2 ⟨.of_forall fun x => (int_gs q h1 x).1.const_mul (gs p x), ?_⟩
    --> ⊢ Integrable (fun x => ∫ (y : Space), ‖(gs p).f (x, y).1 * ((gs q).f (x, y).2 * rexp (-γ * d2 (x, y).2.ofLp (x, y).1.ofLp))‖) volume
    simp only [norm_mul, norm_of_nonneg (gs_pos _ _).le, norm_of_nonneg (exp_pos _).le, e]
    --> ⊢ Integrable (fun x => vol (q.a + γ) * ((gs p).f x * rexp (-red q.a γ * d2 x.ofLp q.c))) volume
    exact (int_gs p h2 _).1.const_mul _
  have s : (fun x : Space × Space => tn (gs p) (gs q) x * exp (-γ * d2 x.1 x.2)) = fun x => gs p x.1 * (gs q x.2 * exp (-γ * d2 x.2 x.1)) := by
    ext x; rw [d2_comm]; /-> x : Space × Space  ⊢ (tn (gs p) (gs q)).f x * rexp (-γ * d2 x.2.ofLp x.1.ofLp) = … -/ exact mul_assoc _ _ _
  rw [Lf, s]
  --> ⊢ Integrable (fun x => (gs p).f x.1 * ((gs q).f x.2 * rexp (-γ * d2 x.2.ofLp x.1.ofLp))) volume ∧ ∫ (x : Space × Space), (gs p).f x.1 * ((gs q).f x.2 * rexp (-γ * d2 x.2.ofLp x.1.ofLp)) = vol p.a * vol q.a * gk (red p.a q.a) γ (d2 p.c q.c)
  refine ⟨I, (integral_prod _ I).trans ?_⟩
  --> ⊢ ∫ (x : Space) (y : Space), (gs p).f (x, y).1 * ((gs q).f (x, y).2 * rexp (-γ * d2 (x, y).2.ofLp (x, y).1.ofLp)) = …
  simp only [e]; rw [integral_const_mul, (int_gs p h2 _).2, gk, ← mul_assoc, ← mul_assoc, d2_comm, show red p.a (red q.a γ) = p.a * red q.a γ / (p.a + red q.a γ) from rfl, e1, e2]
  --> ⊢ vol (q.a + γ) * vol ((p.a * q.a + (p.a + q.a) * γ) / (q.a + γ)) * rexp (-(p.a * red q.a γ / ((p.a * q.a + (p.a + q.a) * γ) / (q.a + γ))) * d2 p.c q.c) = vol p.a * vol q.a * √(red p.a q.a / ((p.a * q.a + (p.a + q.a) * γ) / (p.a + q.a))) ^ 3 * rexp (-(γ * d2 p.c q.c * (red p.a q.a / ((p.a * q.a + (p.a + q.a) * γ) / (p.a + q.a)))))
  generalize p.a * q.a + (p.a + q.a) * γ = D at h0
  --> D : ℝ;  h0 : 0 < D
  --> ⊢ vol (q.a + γ) * vol (D / (q.a + γ)) * rexp (-(p.a * red q.a γ / (D / (q.a + γ))) * d2 p.c q.c) = vol p.a * vol q.a * √(red p.a q.a / (D / (p.a + q.a))) ^ 3 * rexp (-(γ * d2 p.c q.c * (red p.a q.a / (D / (p.a + q.a)))))
  congr 1
  --> ⊢ vol (q.a + γ) * vol (D / (q.a + γ)) = vol p.a * vol q.a * √(red p.a q.a / (D / (p.a + q.a))) ^ 3
  · simp only [vol, ← mul_pow]; congr 1
    --> ⊢ √(π / (q.a + γ)) * √(π / (D / (q.a + γ))) = √(π / p.a) * √(π / q.a) * √(red p.a q.a / (D / (p.a + q.a)))
    rw [← sqrt_mul (by positivity), ← sqrt_mul (by positivity), ← sqrt_mul (by positivity)]; congr 1
    --> ⊢ π / (q.a + γ) * (π / (D / (q.a + γ))) = π / p.a * (π / q.a) * (red p.a q.a / (D / (p.a + q.a)))
    unfold red; /-> ⊢ π / (q.a + γ) * (π / (D / (q.a + γ))) = π / p.a * (π / q.a) * (p.a * q.a / (p.a + q.a) / (D / (p.a + q.a))) -/ field_simp
  --> ⊢ rexp (-(p.a * red q.a γ / (D / (q.a + γ))) * d2 p.c q.c) = rexp (-(γ * d2 p.c q.c * (red p.a q.a / (D / (p.a + q.a)))))
  · congr 1; unfold red; /-> ⊢ -(p.a * (q.a * γ / (q.a + γ)) / (D / (q.a + γ))) * d2 p.c q.c = -(γ * d2 p.c q.c * (p.a * q.a / (p.a + q.a) / (D / (p.a + q.a)))) -/ field_simp
lemma gk_int {m : ℝ} (hm : 0 < m) (d : ℝ) : IntegrableOn (fun t => gk m (t ^ 2) d) (Set.Ioi 0) ∧
    2 / √π * ∫ t in Set.Ioi 0, gk m (t ^ 2) d = er √m d := by
  have D : ∀ t ∈ Set.Ici 0, HasDerivAt (fun t => √π / 2 * er (√m * t / √(m + t ^ 2)) d) (gk m (t ^ 2) d) t := fun t _ => by
    --> t : ℝ;  x✝ : t ∈ Set.Ici 0
    --> ⊢ HasDerivAt (fun t => √π / 2 * er (√m * t / √(m + t ^ 2)) d) (gk m (t ^ 2) d) t
    have k : 0 < m + t ^ 2 := by positivity
    convert! ((er_der _ d).comp t (((hasDerivAt_id' t).const_mul √m).fun_div (((hasDerivAt_pow 2 t).const_add m).sqrt k.ne') (by positivity))).const_mul (√π / 2) using 1
    --> ⊢ gk m (t ^ 2) d = √π / 2 * (2 / √π * rexp (-d * (√m * t / √(m + t ^ 2)) ^ 2) * ((√m * 1 * √(m + t ^ 2) - √m * t * (↑2 * t ^ (2 - 1) / (2 * √(m + t ^ 2)))) / √(m + t ^ 2) ^ 2))
    obtain ⟨s, hs, e1, e2⟩ := ex_sq k
    --> s : ℝ;  hs : 0 < s;  e1 : m + t ^ 2 = s ^ 2;  e2 : √(m + t ^ 2) = s
    obtain ⟨r, hr, e3, e4⟩ := ex_sq hm
    --> r : ℝ;  hr : 0 < r;  e3 : m = r ^ 2;  e4 : √m = r
    rw [gk, sqrt_div hm.le, e2, e4, e1, e3, show -(t ^ 2 * d * (r ^ 2 / s ^ 2)) = -d * (r * t / s) ^ 2 by ring]
    --> ⊢ (r / s) ^ 3 * rexp (-d * (r * t / s) ^ 2) = √π / 2 * (2 / √π * rexp (-d * (r * t / s) ^ 2) * ((r * 1 * s - r * t * (↑2 * t ^ (2 - 1) / (2 * s))) / s ^ 2))
    have := exp_pos (-d * (r * t / s) ^ 2)
    --> this : 0 < rexp (-d * (r * t / s) ^ 2)
    generalize exp _ = x at *; norm_num; field_simp; /-> x : ℝ;  this : 0 < x  ⊢ r ^ 2 = s ^ 2 - t ^ 2 -/ linarith
  have T : Tendsto (fun t => √π / 2 * er (√m * t / √(m + t ^ 2)) d) atTop (𝓝 (√π / 2 * er √m d)) := by
    refine .const_mul _ (((er_cont d).tendsto _).comp ?_)
    --> ⊢ Tendsto (fun t => √m * t / √(m + t ^ 2)) atTop (𝓝 √m)
    have := (((tendsto_const_nhds (x := m * m)).div_atTop (tendsto_atTop_add_const_left _ m (tendsto_pow_atTop two_ne_zero))).const_sub m).sqrt
    --> this : Tendsto (fun x => √(m - m * m / (m + x ^ 2))) atTop (𝓝 √(m - 0))
    rw [sub_zero] at this
    --> this : Tendsto (fun x => √(m - m * m / (m + x ^ 2))) atTop (𝓝 √m)
    refine this.congr' ?_
    --> ⊢ (fun x => √(m - m * m / (m + x ^ 2))) =ᶠ[atTop] fun t => √m * t / √(m + t ^ 2)
    filter_upwards [eventually_ge_atTop 0] with t ht
    --> t : ℝ;  ht : 0 ≤ t  ⊢ √(m - m * m / (m + t ^ 2)) = √m * t / √(m + t ^ 2)
    rw [show m - m * m / (m + t ^ 2) = m * t ^ 2 / (m + t ^ 2) by field_simp; ring, sqrt_div (by positivity), sqrt_mul hm.le, sqrt_sq ht]
  have P : ∀ t ∈ Set.Ioi (0 : ℝ), 0 ≤ gk m (t ^ 2) d := fun _ _ => by unfold gk; /-> x✝ : x✝¹ ∈ Set.Ioi 0  ⊢ 0 ≤ √(m / (m + x✝¹ ^ 2)) ^ 3 * rexp (-(x✝¹ ^ 2 * d * (m / (m + x✝¹ ^ 2)))) -/ positivity
  exact ⟨integrableOn_Ioi_deriv_of_nonneg' D P T, by rw [integral_Ioi_of_hasDerivAt_of_nonneg' D P T]; field_simp; /-> ⊢ er (√m) d - er (√m * 0 / √(m + 0 ^ 2)) d = er (√m) d -/ simp⟩

def Om (n : ℕ) (ω γ : ℕ → ℝ) (d : ℝ) : ℝ := ∑ j ∈ range n, ω j * exp (-(γ j * d))
def om (n : ℕ) (ω γ : ℕ → ℝ) (a b c d : Prim) : ℝ :=
  ov a b * ov c d * ∑ j ∈ range n, ω j * gk (red (a.a + b.a) (c.a + d.a)) (γ j) (d2 (a.mul b).c (c.mul d).c)
abbrev A2 := DS (Space × Space)
def OI (Ω : ℝ → ℝ) (F G : A2) (v : ℝ) : Prop := Lf (fun x : Space × Space => Ω (d2 x.1 x.2)) (fun x => F x * G x) v
lemma OI.symm {Ω F G v} (h : OI Ω F G v) : OI Ω G F v := h.congr (fun _ => mul_comm _ _) rfl
lemma OI.add {Ω F F' G v w} (h : OI Ω F G v) (k : OI Ω F' G w) : OI Ω (F + F') G (v + w) := (Lf.add h k).congr (fun _ => by simp [add_mul]) rfl
lemma OI.sum {Ω G ι} (s : Finset ι) (c : ι → ℝ) {F : ι → A2} {v : ι → ℝ} (h : ∀ i ∈ s, OI Ω (F i) G (v i)) :
    OI Ω (∑ i ∈ s, c i • F i) G (∑ i ∈ s, c i * v i) :=
  (Lf.sum s fun i hi => Lf.mul (c i) (h i hi)).congr (fun _ => by simp [sum_mul, mul_assoc]) rfl
lemma OI.sum' {Ω G ι} (s : Finset ι) (c : ι → ℝ) {F : ι → A2} {v : ι → ℝ} (h : ∀ i ∈ s, OI Ω G (F i) (v i)) :
    OI Ω G (∑ i ∈ s, c i • F i) (∑ i ∈ s, c i * v i) := (OI.sum s c fun i hi => (h i hi).symm).symm
lemma OI_gs (n ω γ) {m : ℝ} (hm : ∀ j < n, 0 < m + γ j) {a b c d : Prim} (ha : m ≤ a.a) (hb : m ≤ b.a) (hc : m ≤ c.a) (hd : m ≤ d.a) :
    OI (Om n ω γ) (tn (gs a) (gs c)) (tn (gs b) (gs d)) (om n ω γ a b c d) := by
  have : m ≤ red (a.mul b).a (c.mul d).a := by
    have h1 := (a.mul b).ha; have h2 := (c.mul d).ha
    --> h1 : 0 < (a.mul b).a;  h2 : 0 < (c.mul d).a
    rw [red, le_div_iff₀ (by positivity)]; simp only [mul_a] at *; /-> h1 : 0 < a.a + b.a;  h2 : 0 < c.a + d.a  ⊢ m * (a.a + b.a + (c.a + d.a)) ≤ (a.a + b.a) * (c.a + d.a) -/ nlinarith
  have k := (Lf.sum (range n) fun j hj => (int_gs2 (a.mul b) (c.mul d) (γ := γ j) (by linarith [hm j (mem_range.1 hj)])).mul (ω j)).mul (pf a b * pf c d)
  --> k : Lf (tn (gs (a.mul b)) (gs (c.mul d))).f (fun x => pf a b * pf c d * ∑ i ∈ range n, ω i * rexp (-γ i * d2 x.1.ofLp x.2.ofLp)) (pf a b * pf c d * ∑ i ∈ range n, ω i * (vol (a.mul b).a * vol (c.mul d).a * gk (red (a.mul b).a (c.mul d).a) (γ i) (d2 (a.mul b).c (c.mul d).c)))
  have e : ∀ x : Space × Space, Om n ω γ (d2 x.1 x.2) * (tn (gs a) (gs c) x * tn (gs b) (gs d) x) =
      tn (gs (a.mul b)) (gs (c.mul d)) x * (pf a b * pf c d * ∑ j ∈ range n, ω j * exp (-γ j * d2 x.1 x.2)) := fun x => by
    --> x : Space × Space
    --> ⊢ Om n ω γ (d2 x.1.ofLp x.2.ofLp) * ((tn (gs a) (gs c)).f x * (tn (gs b) (gs d)).f x) = (tn (gs (a.mul b)) (gs (c.mul d))).f x * (pf a b * pf c d * ∑ j ∈ range n, ω j * rexp (-γ j * d2 x.1.ofLp x.2.ofLp))
    simp only [tn_apply, Om, neg_mul]; rw [mul_mul_mul_comm (gs a _), gs_mul', gs_mul']; /-> ⊢ (∑ x_1 ∈ range n, ω x_1 * rexp (-(γ x_1 * d2 x.1.ofLp x.2.ofLp))) * (pf a b * (gs (a.mul b)).f x.1 * (pf c d * (gs (c.mul d)).f x.2)) = (gs (a.mul b)).f x.1 * (gs (c.mul d)).f x.2 * (pf a b * pf c d * ∑ x_1 ∈ range n, ω x_1 * rexp (-(γ x_1 * d2 x.1.ofLp x.2.ofLp))) -/ ring
  simp only [OI, Lf, e]
  --> ⊢ Integrable (fun x => (tn (gs (a.mul b)) (gs (c.mul d))).f x * (pf a b * pf c d * ∑ x_1 ∈ range n, ω x_1 * rexp (-γ x_1 * d2 x.1.ofLp x.2.ofLp))) volume ∧ ∫ (x : Space × Space), (tn (gs (a.mul b)) (gs (c.mul d))).f x * (pf a b * pf c d * ∑ x_1 ∈ range n, ω x_1 * rexp (-γ x_1 * d2 x.1.ofLp x.2.ofLp)) = om n ω γ a b c d
  refine ⟨k.1, k.2.trans ?_⟩
  --> ⊢ pf a b * pf c d * ∑ i ∈ range n, ω i * (vol (a.mul b).a * vol (c.mul d).a * gk (red (a.mul b).a (c.mul d).a) (γ i) (d2 (a.mul b).c (c.mul d).c)) = om n ω γ a b c d
  simp only [om, mul_sum, ov, mul_a]; /-> ⊢ ∑ i ∈ range n, pf a b * pf c d * (ω i * (vol (a.a + b.a) * vol (c.a + d.a) * gk (red (a.a + b.a) (c.a + d.a)) (γ i) (d2 (a.mul b).c (c.mul d).c))) = ∑ i ∈ range n, vol (a.a + b.a) * pf a b * (vol (c.a + d.a) * pf c d) * (ω i * gk (red (a.a + b.a) (c.a + d.a)) (γ i) (d2 (a.mul b).c (c.mul d).c)) -/ exact sum_congr rfl fun _ _ => by ring

def WW (v : ℝ → ℝ) (ψ : V N) (i j : Fin N) : ℝ := ∫ x : Fin N → Space, ψ x ^ 2 * v (d2 (x i) (x j))
def Bv (v : ℝ → ℝ) : Prop := Bd fun x : Space × Space => v (d2 x.1 x.2)
lemma Bv.n {v} (h : Bv v) (i j : Fin N) : Bd fun x : Fin N → Space => v (d2 (x i) (x j)) :=
  Bd.comp h (g := fun x : Fin N → Space => (x i, x j)) (by fun_prop)
lemma lf_bd (ψ : V N) {g} (h : Bd g) : Lf (fun x => ψ x ^ 2) g (ip ψ (mu g h ψ)) := by
  have : (fun x => ψ x ^ 2 * g x) = (ml ψ (mu g h ψ)).f := by ext; simp; /-> x✝ : Fin N → Space  ⊢ ψ.f x✝ ^ 2 * g x✝ = ψ.f x✝ * (g x✝ * ψ.f x✝) -/ ring
  rw [Lf, this]; /-> ⊢ Integrable ((ml ψ) ((mu g h) ψ)).f volume ∧ integral volume ((ml ψ) ((mu g h) ψ)).f = (ip ψ) ((mu g h) ψ) -/ exact ⟨Dom.int (DS.dom _), rfl⟩
lemma lf_WW {v} (h : Bv v) (ψ : V N) (i j) : Lf (fun x => ψ x ^ 2) (fun x => v (d2 (x i) (x j))) (WW v ψ i j) :=
  ⟨(lf_bd ψ (h.n i j)).1, rfl⟩
lemma lf2_WW {v} (h : Bv v) (ψ : V N) {i j} (ne : i ≠ j) : Lf (r2 i j) (fun x => ip (sl2 ne x ψ) (mu _ h (sl2 ne x ψ))) (WW v ψ i j) :=
  (lf2_ip ne ψ (mu _ (h.n i j) ψ)).congr (fun x => ip_congr fun p => by simp [mu, update_of_ne ne]) (lf_bd ψ (h.n i j)).2.symm
lemma baz {Ω} (hΩ : ∀ d, 0 ≤ d → 0 < Ω d) (h : Bv fun d => (Ω d)⁻¹) {G : A2} {r} (k : OI Ω G G r) (F : A2) :
    2 * ip G F - r ≤ ip F (mu _ h F) := by
  have := integral_mono ((2 : ℝ) • ml G F - ml F (mu _ h F)).dom.int k.1 fun x => by
    --> x : Space × Space
    --> ⊢ (2 • (ml G) F - (ml F) …).f x ≤ (fun x => Ω (d2 x.1.ofLp x.2.ofLp)) x * (fun x => G.f x * G.f x) x
    have := hΩ _ (d2_nn x.1 x.2)
    --> this : 0 < Ω (d2 x.1.ofLp x.2.ofLp)
    simp [mu]; field_simp; /-> ⊢ 2 * G.f x * F.f x * Ω (d2 x.1.ofLp x.2.ofLp) ≤ G.f x ^ 2 * Ω (d2 x.1.ofLp x.2.ofLp) ^ 2 + F.f x ^ 2 -/ nlinarith [sq_nonneg (Ω (d2 x.1 x.2) * G x - F x)]
  --> this : ∫ (x : Space × Space), (2 • (ml G) F - (ml F) ((mu (fun x => (fun d => (Ω d)⁻¹) (d2 x.1.ofLp x.2.ofLp)) h) F)).f x ≤ ∫ (x : Space × Space), (fun x => Ω (d2 x.1.ofLp x.2.ofLp)) x * (fun x => G.f x * G.f x) x
  rw [← II_def, k.2, map_sub, map_smul, II_ml, II_ml] at this
  --> this : 2 • (ip G) F - (ip F) ((mu (fun x => (fun d => (Ω d)⁻¹) (d2 x.1.ofLp x.2.ofLp)) h) F) ≤ r
  simp only [smul_eq_mul] at this; /-> this : 2 * (ip G) F - (ip F) ((mu (fun x => (Ω (d2 x.1.ofLp x.2.ofLp))⁻¹) h) F) ≤ r -/ linarith

/-- `v` is the sum over ordered pairs of electrons of the two-body form `q`. -/
def L2 (ψ : V N) (q : A2 → ℝ) (v : ℝ) : Prop := ∃ u : Fin N → Fin N → ℝ, v = ∑ i, ∑ j ∈ univ.erase i, u i j ∧
  ∀ i j (ne : i ≠ j), Lf (r2 i j) (fun x => q (sl2 ne x ψ)) (u i j)
section
variable {ψ : V N} {q q' : A2 → ℝ} {v v' : ℝ}
lemma L2.add (h : L2 ψ q v) (k : L2 ψ q' v') : L2 ψ (fun F => q F + q' F) (v + v') := by
  obtain ⟨u, rfl, h⟩ := h; obtain ⟨w, rfl, k⟩ := k
  --> u : Fin N → Fin N → ℝ
  --> h : ∀ (i j : Fin N) (ne : i ≠ j), Lf (r2 i j) (fun x => q (sl2 ne x ψ)) (u i j)
  --> w : Fin N → Fin N → ℝ
  --> k : ∀ (i j : Fin N) (ne : i ≠ j), Lf (r2 i j) (fun x => q' (sl2 ne x ψ)) (w i j)
  --> ⊢ L2 ψ (fun F => q F + q' F) (∑ i, ∑ j ∈ univ.erase i, u i j + ∑ i, ∑ j ∈ univ.erase i, w i j)
  exact ⟨_, by simp only [sum_add_distrib], fun i j ne => (h i j ne).add (k i j ne)⟩
lemma L2.sub (h : L2 ψ q v) (k : L2 ψ q' v') : L2 ψ (fun F => q F - q' F) (v - v') := by
  obtain ⟨u, rfl, h⟩ := h; obtain ⟨w, rfl, k⟩ := k
  --> u : Fin N → Fin N → ℝ
  --> h : ∀ (i j : Fin N) (ne : i ≠ j), Lf (r2 i j) (fun x => q (sl2 ne x ψ)) (u i j)
  --> w : Fin N → Fin N → ℝ
  --> k : ∀ (i j : Fin N) (ne : i ≠ j), Lf (r2 i j) (fun x => q' (sl2 ne x ψ)) (w i j)
  --> ⊢ L2 ψ (fun F => q F - q' F) (∑ i, ∑ j ∈ univ.erase i, u i j - ∑ i, ∑ j ∈ univ.erase i, w i j)
  exact ⟨_, by simp only [sum_sub_distrib], fun i j ne => (h i j ne).sub (k i j ne)⟩
lemma L2.mul (c : ℝ) (h : L2 ψ q v) : L2 ψ (fun F => c * q F) (c * v) := by
  obtain ⟨u, rfl, h⟩ := h
  --> u : Fin N → Fin N → ℝ
  --> h : ∀ (i j : Fin N) (ne : i ≠ j), Lf (r2 i j) (fun x => q (sl2 ne x ψ)) (u i j)
  --> ⊢ L2 ψ (fun F => c * q F) (c * ∑ i, ∑ j ∈ univ.erase i, u i j)
  exact ⟨_, by simp only [mul_sum], fun i j ne => (h i j ne).mul c⟩
lemma L2.sum {ι} (s : Finset ι) {q : ι → A2 → ℝ} {v : ι → ℝ} (h : ∀ i, L2 ψ (q i) (v i)) :
    L2 ψ (fun F => ∑ i ∈ s, q i F) (∑ i ∈ s, v i) := by
  classical induction s using Finset.induction_on with
  --> ⊢ L2 ψ (fun F => ∑ i ∈ ∅, q i F) (∑ i ∈ ∅, v i)
  | empty => exact ⟨0, by simp, by simp [Lf]⟩
  --> i : ι;  hi : i ∉ s;  k : L2 ψ (fun F => ∑ i ∈ s, q i F) (∑ i ∈ s, v i)
  --> ⊢ L2 ψ (fun F => ∑ i ∈ insert i s, q i F) (∑ i ∈ insert i s, v i)
  | insert i s hi k => simp only [sum_insert hi]; /-> ⊢ L2 ψ (fun F => q i F + ∑ i ∈ s, q i F) (v i + ∑ i ∈ s, v i) -/ exact (h i).add k
lemma L2.le (h : L2 ψ q v) (k : L2 ψ q' v') (l : ∀ i j (ne : i ≠ j) x, q (sl2 ne x ψ) ≤ q' (sl2 ne x ψ)) : v ≤ v' := by
  obtain ⟨u, rfl, h⟩ := h; obtain ⟨w, rfl, k⟩ := k
  --> u : Fin N → Fin N → ℝ
  --> h : ∀ (i j : Fin N) (ne : i ≠ j), Lf (r2 i j) (fun x => q (sl2 ne x ψ)) (u i j)
  --> w : Fin N → Fin N → ℝ
  --> k : ∀ (i j : Fin N) (ne : i ≠ j), Lf (r2 i j) (fun x => q' (sl2 ne x ψ)) (w i j)
  --> ⊢ ∑ i, ∑ j ∈ univ.erase i, u i j ≤ ∑ i, ∑ j ∈ univ.erase i, w i j
  refine sum_le_sum fun i _ => sum_le_sum fun j hj => ?_
  --> i : Fin N;  x✝ : i ∈ univ;  j : Fin N;  hj : j ∈ univ.erase i  ⊢ u i j ≤ w i j
  have ne := (ne_of_mem_erase hj).symm
  --> ne : i ≠ j
  exact (h i j ne).le (k i j ne) (r2_nn i j) (l i j ne)
lemma l2_DD (ψ : V N) (a b c d : A) : L2 ψ (fun F => ip (tn a b) F * ip (tn c d) F) (DD ψ a b c d) :=
  ⟨_, by simp only [DD_eq, D2, map_sum], fun i j ne => lf2_ee ne a c b d ψ⟩
def VV (v : ℝ → ℝ) (ψ : V N) : ℝ := ∑ i, ∑ j ∈ univ.erase i, WW v ψ i j
lemma l2_VV {v} (h : Bv v) (ψ : V N) : L2 ψ (fun F => ip F (mu _ h F)) (VV v ψ) := ⟨_, rfl, fun _ _ ne => lf2_WW h ψ ne⟩
lemma ip_tn (a b c d : A) : ip (tn a b) (tn c d) = ip a c * ip b d := by
  simp only [ip_def, tn_apply, mul_mul_mul_comm (a _) (b _)]
  --> ⊢ ∫ (x : Space × Space), a.f x.1 * c.f x.1 * (b.f x.2 * d.f x.2) = (∫ (x : Space), a.f x * c.f x) * ∫ (x : Space), b.f x * d.f x
  exact integral_prod_mul (fun x => a x * c x) (fun x => b x * d x)
lemma DD_crude (n : ip ψ ψ = 1) (a b c d : A) (r : ℝ) :
    -(N * N * (|r| * √(ip a a * ip b b * (ip c c * ip d d)))) ≤ r * DD ψ a b c d := by
  have h : L2 ψ (fun F => ip F F) _ := ⟨_, rfl, fun _ _ ne => lf2_ip ne ψ ψ⟩
  --> h : L2 ψ (fun F => (ip F) F) (∑ i, ∑ j ∈ univ.erase i, (ip ψ) ψ)
  refine le_trans ?_ ((h.mul (-(|r| * √(ip a a * ip b b * (ip c c * ip d d))))).le ((l2_DD ψ a b c d).mul r) fun i j ne x => ?_)
  --> ⊢ … ≤ -(|r| * √((ip a) a * (ip b) b * ((ip c) c * (ip d) d))) * ∑ i, ∑ j ∈ univ.erase i, (ip ψ) ψ
  · rw [neg_mul, neg_le_neg_iff, mul_comm]; gcongr
    --> ⊢ ∑ i, ∑ j ∈ univ.erase i, (ip ψ) ψ ≤ ↑N * ↑N
    simp [n, sum_erase_eq_sub, -sum_const]; /-> ⊢ ∑ x, ∑ x, 1 ≤ ↑N * ↑N + ∑ x, 1 -/ simp
  --> i j : Fin N;  ne : i ≠ j;  x : Fin N → Space
  --> ⊢ -… * (ip (sl2 ne x ψ)) (sl2 ne x ψ) ≤ r * ((ip (tn a b)) (sl2 ne x ψ) * (ip (tn c d)) (sl2 ne x ψ))
  generalize sl2 ne x ψ = F
  --> F : DS (Space × Space)
  --> ⊢ -(|r| * √((ip a) a * (ip b) b * ((ip c) c * (ip d) d))) * (ip F) F ≤ r * ((ip (tn a b)) F * (ip (tn c d)) F)
  rw [neg_mul]; apply neg_le_of_abs_le
  --> ⊢ |r * ((ip (tn a b)) F * (ip (tn c d)) F)| ≤ |r| * √((ip a) a * (ip b) b * ((ip c) c * (ip d) d)) * (ip F) F
  rw [abs_mul, mul_assoc |r|]; gcongr
  --> ⊢ |(ip (tn a b)) F * (ip (tn c d)) F| ≤ √((ip a) a * (ip b) b * ((ip c) c * (ip d) d)) * (ip F) F
  rw [← sqrt_sq (ip_nn F), ← sqrt_mul' _ (sq_nonneg _), ← ip_tn, ← ip_tn]; apply abs_le_sqrt
  --> ⊢ ((ip (tn a b)) F * (ip (tn c d)) F) ^ 2 ≤ (ip (tn a b)) (tn a b) * (ip (tn c d)) (tn c d) * (ip F) F ^ 2
  linarith [mul_le_mul (ip_cs (tn a b) F) (ip_cs (tn c d) F) (sq_nonneg _) (mul_nonneg (ip_nn _) (ip_nn _))]
end

/-- `g` is the smearing of a function with gradient `df`. -/
def RK (σ : ℝ) (h : 0 < σ) (g : A) (df : Fin 3 → A) : Prop := ∃ f, Der f df ∧ ∀ x : Space, g x = nn σ 0 * ip (gs (sp σ h x)) f
lemma RK.sum {σ h ι} (s : Finset ι) (c : ι → ℝ) {g : ι → A} {df : ι → Fin 3 → A} (k : ∀ i ∈ s, c i = 0 ∨ RK σ h (g i) (df i)) :
    RK σ h (∑ i ∈ s, c i • g i) (∑ i ∈ s, c i • df i) := by
  classical induction s using Finset.induction_on with
  --> k : ∀ i ∈ ∅, c i = 0 ∨ RK σ h (g i) (df i)  ⊢ RK σ h (∑ i ∈ ∅, c i • g i) (∑ i ∈ ∅, c i • df i)
  | empty => exact ⟨0, fun k x => hasDerivAt_const _ _, by simp⟩
  | insert i s hi l =>
    --> i : ι;  hi : i ∉ s
    --> l : (∀ i ∈ s, c i = 0 ∨ RK σ h (g i) (df i)) → RK σ h (∑ i ∈ s, c i • g i) (∑ i ∈ s, c i • df i)
    --> k : ∀ i_1 ∈ insert i s, c i_1 = 0 ∨ RK σ h (g i_1) (df i_1)
    --> ⊢ RK σ h (∑ i ∈ insert i s, c i • g i) (∑ i ∈ insert i s, c i • df i)
    rw [sum_insert hi, sum_insert hi]
    --> ⊢ RK σ h (c i • g i + ∑ x ∈ s, c x • g x) (c i • df i + ∑ x ∈ s, c x • df x)
    have l := l fun j hj => k j (mem_insert_of_mem hj)
    --> l : RK σ h (∑ i ∈ s, c i • g i) (∑ i ∈ s, c i • df i)
    rcases k i (mem_insert_self _ _) with z | ⟨f, d, e⟩
    --> z : c i = 0
    · simpa [z] using l
    --> f : A;  d : Der f (df i);  e : ∀ (x : Space), (g i).f x = nn σ 0 * (ip (gs (sp σ h x.ofLp))) f
    obtain ⟨f', d', e'⟩ := l
    --> l : (∀ i ∈ s, c i = 0 ∨ RK σ h (g i) (df i)) → RK σ h (∑ i ∈ s, c i • g i) (∑ i ∈ s, c i • df i)
    --> f' : A;  d' : Der f' (∑ i ∈ s, c i • df i)
    --> e' : ∀ (x : Space), (∑ i ∈ s, c i • g i).f x = nn σ 0 * (ip (gs (sp σ h x.ofLp))) f'
    exact ⟨_, (d.smul _).add d', fun x => by simp only [DS.add_apply, DS.smul_apply, e, e', map_add, map_smul, smul_eq_mul]; /-> x : Space  ⊢ c i * (nn σ 0 * (ip (gs (sp σ h x.ofLp))) f) + nn σ 0 * (ip (gs (sp σ h x.ofLp))) f' = nn σ 0 * (c i * (ip (gs (sp σ h x.ofLp))) f + (ip (gs (sp σ h x.ofLp))) f') -/ ring⟩
lemma RK.comb {σ h g g' d d'} (k : RK σ h g d) (k' : RK σ h g' d') (c : ℝ) : RK σ h (c • g - g') (c • d - d') := by
  obtain ⟨f, d, e⟩ := k; obtain ⟨f', d', e'⟩ := k'
  --> f : A;  d : Der f d✝;  e : ∀ (x : Space), g.f x = nn σ 0 * (ip (gs (sp σ h x.ofLp))) f;  f' : A
  --> d' : Der f' d'✝;  e' : ∀ (x : Space), g'.f x = nn σ 0 * (ip (gs (sp σ h x.ofLp))) f'
  --> ⊢ RK σ h (c • g - g') (c • d✝ - d'✝)
  exact ⟨_, (d.smul _).sub d', fun x => by simp [e, e']; /-> x : Space  ⊢ c * (nn σ 0 * (ip (gs (sp σ h x.ofLp))) f) - nn σ 0 * (ip (gs (sp σ h x.ofLp))) f' = nn σ 0 * (c * (ip (gs (sp σ h x.ofLp))) f - (ip (gs (sp σ h x.ofLp))) f') -/ ring⟩
lemma RK_gs {σ h} (p q : Prim) (hc : q.c = p.c) (ha : q.a = 1 / (1 / p.a - σ)) : RK σ h (gs p) ((vol p.a / vol q.a) • dg q) := by
  refine ⟨_, (der_gs q).smul _, fun x => ?_⟩
  --> x : Space  ⊢ (gs p).f x = nn σ 0 * (ip (gs (sp σ h x.ofLp))) ((vol p.a / vol q.a) • gs q)
  have := nn_ov σ _ h (inv_pos.2 q.ha) x q.c
  --> this : nn σ 0 * nn q.a⁻¹ 0 * ov (sp σ h x.ofLp) (sp q.a⁻¹ ⋯ q.c) = nn (σ + q.a⁻¹) (d2 x.ofLp q.c)
  rw [sp_self, show σ + q.a⁻¹ = p.a⁻¹ by simp [ha], hc, ← nn_gs _ (inv_pos.2 p.ha), sp_self,
    ← inv_eq_of_mul_eq_one_right (vol_nn p.ha), ← inv_eq_of_mul_eq_one_right (vol_nn q.ha)] at this
  --> this : nn σ 0 * (vol q.a)⁻¹ * ov (sp σ h x.ofLp) q = (vol p.a)⁻¹ * (gs p).f x
  have := vol_pos p.ha; have := vol_pos q.ha
  --> this✝ : 0 < vol p.a;  this : 0 < vol q.a
  simp only [map_smul, ip_gs, smul_eq_mul]; field_simp at *; /-> this : nn σ 0 * vol p.a * ov (sp σ h x.ofLp) q = (gs p).f x * vol q.a  ⊢ (gs p).f x * vol q.a = nn σ 0 * vol p.a * ov (sp σ h x.ofLp) q -/ linarith
lemma onsager {σ h g df} (k : RK σ h g df) (x : Fin N → Space) (z : ℝ) :
    2 * z * ∑ i, g (x i) ≤ z ^ 2 * ∑ i, ∑ j, cl (σ + σ) (d2 (x i) (x j)) + TT df df / (2 * π) := by
  obtain ⟨f, d, e⟩ := k
  --> f : A;  d : Der f df;  e : ∀ (x : Space), g.f x = nn σ 0 * (ip (gs (sp σ h x.ofLp))) f
  have := coul_gram univ (fun _ => σ) (fun _ => z) (fun _ => h) (fun i => x i) d
  --> this : 2 * ∑ i, z * (nn σ 0 * (ip (gs (sp σ h (x i).ofLp))) f) ≤ ∑ i, ∑ j, z * z * cl (σ + σ) (d2 (x i).ofLp (x j).ofLp) + (TT df) df / (2 * π)
  simp only [← e, ← mul_sum] at this; /-> this : 2 * (z * ∑ i, g.f (x i)) ≤ z * z * ∑ i, ∑ i_1, cl (σ + σ) (d2 (x i).ofLp (x i_1).ofLp) + (TT df) df / (2 * π) -/ linarith
lemma bv_er {u : ℝ} (hu : 0 ≤ u) : Bv (er u) :=
  ⟨(Antitone.measurable (f := er u) fun _ _ h => er_anti h hu).comp (by unfold d2; fun_prop), er u 0, er_nn hu _, fun x => by
    --> ⊢ |(fun x => er u (d2 x.1.ofLp x.2.ofLp)) x| ≤ er u 0
    rw [abs_of_nonneg (er_nn hu _)]; /-> ⊢ er u (d2 x.1.ofLp x.2.ofLp) ≤ er u 0 -/ exact er_anti (d2_nn _ _) hu⟩

lemma psd_ip {n M} (h : Numerics.psd n M) (v : ℕ → V N) : 0 ≤ ∑ i ∈ range n, ∑ j ∈ range n, M i j * ip (v i) (v j) := by
  have := II_mono (a := 0) (b := ∑ i ∈ range n, ∑ j ∈ range n, M i j • ml (v i) (v j)) fun x => by
    --> x : Fin N → Space  ⊢ DS.f 0 x ≤ (∑ i ∈ range n, ∑ j ∈ range n, M i j • (ml (v i)) (v j)).f x
    simpa [mul_comm, mul_left_comm, mul_assoc] using h fun i => v i x
  --> this : II 0 ≤ II (∑ i ∈ range n, ∑ j ∈ range n, M i j • (ml (v i)) (v j))
  simpa [II_ml] using this

def modeOp (n : ℕ) (χ e : ℕ → A) (t : ℕ → ℝ) (a : ℕ → ℕ → ℝ) : Oc :=
  ∑ m ∈ range n, ((2 * t m * t m + t m) • cm (χ m) (e m) (χ m) (e m) + ((2 + 4 * (t m * t m + t m)) * ip (χ m) (χ m)) • kb (e m) (e m)
    - (4 * (t m * t m + t m) * ip (χ m) (e m)) • kb (χ m) (e m)) +
  ∑ m ∈ range n, ∑ l ∈ range n, a m l • (cm (χ m) (e m) (χ l) (e l) - cm (χ m) (e m) (e l) (χ l))

lemma modes {s s'} {ψ : V N} (h : St s s' ψ) {σ hσ g0 d0} (k0 : RK σ hσ g0 d0) (n : ℕ) (χ e g : ℕ → A) (d : ℕ → Fin 3 → A)
    (k : ∀ m, RK σ hσ (g m) (d m) ∨ n ≤ m) (t : ℕ → ℝ) (a : ℕ → ℕ → ℝ)
    (P : Numerics.psd n fun m l => a m l + (if m = l then t m * t m + t m else 0) - (∑ r ∈ range n, a r m * a r l + TT (d m) (d l) / (2 * π))) :
    2 * ip ψ (LL g0 ψ) - TT d0 d0 / (2 * π) +
      gt s s' ψ ((2 : ℝ) • ∑ m ∈ range n, (kb (ml (g m) (e m)) (χ m) - kb (ml (g m) (χ m)) (e m)) - modeOp n χ e t a) ≤
    ∑ i, ∑ j, WW (cl (σ + σ)) ψ i j := by
  obtain ⟨X, hX⟩ : ∃ X : ℕ → V N, ∀ m, X m = XX ψ (χ m) (e m) := ⟨_, fun _ => rfl⟩
  have L := Lf.sum univ fun i _ => Lf.sum univ fun j _ => lf_WW (v := cl (σ + σ)) (bv_er (by positivity)) ψ i j
  --> L : Lf (fun x => ψ.f x ^ 2) (fun x => ∑ i, ∑ i_1, cl (σ + σ) (d2 (x i).ofLp (x i_1).ofLp)) (∑ i, ∑ i_1, WW (cl (σ + σ)) ψ i i_1)
  have h1 := integral_mono ((2 : ℝ) • ml ψ (LL g0 ψ) - (2 : ℝ) • ∑ m ∈ range n, ml (LL (g m) ψ) (X m) - (2 * π)⁻¹ •
      (TT d0 d0 • ml ψ ψ - (2 : ℝ) • ∑ m ∈ range n, TT d0 (d m) • ml ψ (X m) + ∑ m ∈ range n, ∑ l ∈ range n, TT (d m) (d l) • ml (X m) (X l))).dom.int L.1 fun x => by
    --> x : Fin N → Space
    --> ⊢ (2 • (ml ψ) ((LL g0) ψ) - 2 • ∑ m ∈ range n, (ml ((LL (g m)) ψ)) (X m) - (2 * π)⁻¹ • ((TT d0) d0 • (ml ψ) ψ - 2 • ∑ m ∈ range n, (TT d0) (d m) • (ml ψ) (X m) + ∑ m ∈ range n, ∑ l ∈ range n, (TT (d m)) (d l) • (ml (X m)) (X l))).f x ≤ (fun x => ψ.f x ^ 2) x * (fun x => ∑ i, ∑ i_1, cl (σ + σ) (d2 (x i).ofLp (x i_1).ofLp)) x
    have := onsager (k0.comb (RK.sum (range n) (fun m => X m x) fun m hm => .inr ((k m).resolve_right (by simpa using hm))) (ψ x)) x (ψ x)
    --> this : 2 * ψ.f x * ∑ i, (ψ.f x • g0 - ∑ i ∈ range n, (X i).f x • g i).f (x i) ≤ ψ.f x ^ 2 * ∑ i, ∑ j, cl (σ + σ) (d2 (x i).ofLp (x j).ofLp) + (TT (ψ.f x • d0 - ∑ i ∈ range n, (X i).f x • d i)) (ψ.f x • d0 - ∑ i ∈ range n, (X i).f x • d i) / (2 * π)
    have e1 : ∑ m ∈ range n, (∑ i, g m (x i)) * ψ x * X m x = ψ x * ∑ i, ∑ m ∈ range n, X m x * g m (x i) := by
      rw [sum_comm, mul_sum]; /-> ⊢ … = ∑ i ∈ range n, ψ.f x * ∑ x_1, (X i).f x * (g i).f (x x_1) -/ exact sum_congr rfl fun _ _ => by rw [← mul_sum]; /-> x✝ : x✝¹ ∈ range n  ⊢ (∑ i, (g x✝¹).f (x i)) * ψ.f x * (X x✝¹).f x = ψ.f x * ((X x✝¹).f x * ∑ i, (g x✝¹).f (x i)) -/ ring
    have e2 : ∑ m ∈ range n, TT d0 (d m) * (ψ x * X m x) = ψ x * TT d0 (∑ m ∈ range n, X m x • d m) := by
      rw [map_sum, mul_sum]; /-> ⊢ ∑ m ∈ range n, (TT d0) (d m) * (ψ.f x * (X m).f x) = ∑ i ∈ range n, ψ.f x * (TT d0) ((X i).f x • d i) -/ exact sum_congr rfl fun _ _ => by simp; /-> x✝ : x✝¹ ∈ range n  ⊢ (TT d0) (d x✝¹) * (ψ.f x * (X x✝¹).f x) = ψ.f x * ((X x✝¹).f x * (TT d0) (d x✝¹)) -/ ring
    have e3 : ∑ m ∈ range n, ∑ l ∈ range n, TT (d m) (d l) * (X m x * X l x) = TT (∑ m ∈ range n, X m x • d m) (∑ m ∈ range n, X m x • d m) := by
      rw [LinearMap.map_sum₂]; simp only [map_sum]; /-> ⊢ … = ∑ x_1 ∈ range n, ∑ x_2 ∈ range n, (TT ((X x_1).f x • d x_1)) ((X x_2).f x • d x_2) -/ exact sum_congr rfl fun _ _ => sum_congr rfl fun _ _ => by simp; /-> x✝² : x✝³ ∈ range n;  x✝ : x✝¹ ∈ range n  ⊢ (TT (d x✝³)) (d x✝¹) * ((X x✝³).f x * (X x✝¹).f x) = (X x✝¹).f x * ((X x✝³).f x * (TT (d x✝³)) (d x✝¹)) -/ ring
    simp only [DS.add_apply, DS.sub_apply, DS.smul_apply, DS.sum_apply, ml_apply, LL_apply, e1, e2, e3, sum_sub_distrib, ← mul_sum] at this ⊢
    --> this : 2 * ψ.f x * (ψ.f x * ∑ i, g0.f (x i) - ∑ x_1, ∑ x_2 ∈ range n, (X x_2).f x * (g x_2).f (x x_1)) ≤ ψ.f x ^ 2 * ∑ x_1, ∑ x_2, cl (σ + σ) (d2 (x x_1).ofLp (x x_2).ofLp) + …
    --> ⊢ 2 * (ψ.f x * ((∑ i, g0.f (x i)) * ψ.f x)) - 2 * (ψ.f x * ∑ i, ∑ m ∈ range n, (X m).f x * (g m).f (x i)) - (2 * π)⁻¹ * ((TT d0) d0 * (ψ.f x * ψ.f x) - 2 * (ψ.f x * (TT d0) (∑ m ∈ range n, (X m).f x • d m)) + (TT (∑ m ∈ range n, (X m).f x • d m)) (∑ m ∈ range n, (X m).f x • d m)) ≤ ψ.f x ^ 2 * ∑ x_1, ∑ x_2, cl (σ + σ) (d2 (x x_1).ofLp (x x_2).ofLp)
    generalize ∑ m ∈ range n, X m x • d m = u at *
    --> u : Fin 3 → A;  e2 : ∑ m ∈ range n, (TT d0) (d m) * (ψ.f x * (X m).f x) = ψ.f x * (TT d0) u
    --> e3 : ∑ m ∈ range n, ∑ l ∈ range n, (TT (d m)) (d l) * ((X m).f x * (X l).f x) = (TT u) u
    --> this : … ≤ … + (TT (ψ.f x • d0 - u)) (ψ.f x • d0 - u) / (2 * π)
    --> ⊢ … - (2 * π)⁻¹ * ((TT d0) d0 * (ψ.f x * ψ.f x) - 2 * (ψ.f x * (TT d0) u) + (TT u) u) ≤ …
    simp only [map_sub, map_smul, LinearMap.sub_apply, LinearMap.smul_apply, smul_eq_mul, TT_comm u d0] at this
    --> this : … ≤ … + (ψ.f x * (ψ.f x * (TT d0) d0 - (TT d0) u) - (ψ.f x * (TT d0) u - (TT u) u)) / (2 * π)
    linear_combination this
  --> h1 : ∫ (x : Fin N → Space), (2 • (ml ψ) ((LL g0) ψ) - 2 • ∑ m ∈ range n, (ml ((LL (g m)) ψ)) (X m) - (2 * π)⁻¹ • ((TT d0) d0 • (ml ψ) ψ - 2 • ∑ m ∈ range n, (TT d0) (d m) • (ml ψ) (X m) + ∑ m ∈ range n, ∑ l ∈ range n, (TT (d m)) (d l) • (ml (X m)) (X l))).f x ≤ ∫ (x : Fin N → Space), (fun x => ψ.f x ^ 2) x * (fun x => ∑ i, ∑ i_1, cl (σ + σ) (d2 (x i).ofLp (x i_1).ofLp)) x
  rw [L.2, ← II_def] at h1
  --> h1 : II … ≤ ∑ i, ∑ i_1, WW (cl (σ + σ)) ψ i i_1
  have z : ∀ m, ip ψ (X m) = 0 := fun m => by rw [hX, psi_XX]
  have y : ∀ m, ip (LL (g m) ψ) (X m) = - gt s s' ψ (kb (ml (g m) (e m)) (χ m) - kb (ml (g m) (χ m)) (e m)) := fun m => by
    --> m : ℕ
    --> ⊢ (ip ((LL (g m)) ψ)) (X m) = -(gt s s' ψ) ((kb ((ml (g m)) (e m))) (χ m) - (kb ((ml (g m)) (χ m))) (e m))
    rw [hX, LL_XX h]; /-> ⊢ (gt s s' ψ) ((kb ((ml (g m)) (χ m))) (e m) - (kb ((ml (g m)) (e m))) (χ m)) = … -/ simp
  simp only [map_add, map_sub II, map_smul, map_sum, II_ml, smul_eq_mul, h.n, z, y, mul_zero, sum_const_zero, sum_neg_distrib] at h1
  --> h1 : 2 * (ip ψ) ((LL g0) ψ) - 2 * -∑ x ∈ range n, (gt s s' ψ) ((kb ((ml (g x)) (e x))) (χ x) - (kb ((ml (g x)) (χ x))) (e x)) - (2 * π)⁻¹ * ((TT d0) d0 * 1 - 0 + ∑ x ∈ range n, ∑ x_1 ∈ range n, (TT (d x)) (d x_1) * (ip (X x)) (X x_1)) ≤ ∑ i, ∑ i_1, WW (cl (σ + σ)) ψ i i_1
  have h2 := psd_ip P X
  --> h2 : 0 ≤ ∑ i ∈ range n, ∑ j ∈ range n, ((a i j + if i = j then t i * t i + t i else 0) - (∑ r ∈ range n, a r i * a r j + (TT (d i)) (d j) / (2 * π))) * (ip (X i)) (X j)
  have h3 := sum_le_sum (s := range n) fun m _ => mode_bound h (χ m) (e m) (t m)
  --> h3 : ∑ i ∈ range n, ((ip ((((EE univ) (χ i)) (e i)) ψ)) ((((EE univ) (χ i)) (e i)) ψ) + (t i * t i + t i) * (ip (XX ψ (χ i) (e i))) (XX ψ (χ i) (e i))) ≤ ∑ i ∈ range n, (gt s s' ψ) ((2 * t i * t i + t i) • cm (χ i) (e i) (χ i) (e i) + ((2 + 4 * (t i * t i + t i)) * (ip (χ i)) (χ i)) • (kb (e i)) (e i) - (4 * (t i * t i + t i) * (ip (χ i)) (e i)) • (kb (χ i)) (e i))
  have h4 : ∀ m ∈ range n, ∑ l ∈ range n, a m l * ip (X m) (X l) ≤ ip (EE univ (χ m) (e m) ψ) (EE univ (χ m) (e m) ψ) +
      ∑ l ∈ range n, gt s s' ψ (a m l • (cm (χ m) (e m) (χ l) (e l) - cm (χ m) (e m) (e l) (χ l))) +
      ∑ i ∈ range n, ∑ j ∈ range n, a m i * a m j * ip (X i) (X j) := fun m _ => by
    --> m : ℕ;  x✝ : m ∈ range n
    --> ⊢ ∑ l ∈ range n, a m l * (ip (X m)) (X l) ≤ (ip ((((EE univ) (χ m)) (e m)) ψ)) ((((EE univ) (χ m)) (e m)) ψ) + ∑ l ∈ range n, (gt s s' ψ) (a m l • (cm (χ m) (e m) (χ l) (e l) - cm (χ m) (e m) (e l) (χ l))) + ∑ i ∈ range n, ∑ j ∈ range n, a m i * a m j * (ip (X i)) (X j)
    have := ip_nn (EE univ (χ m) (e m) ψ - ∑ l ∈ range n, a m l • X l)
    --> this : 0 ≤ (ip ((((EE univ) (χ m)) (e m)) ψ - ∑ l ∈ range n, a m l • X l)) ((((EE univ) (χ m)) (e m)) ψ - ∑ l ∈ range n, a m l • X l)
    have e1 : ∑ i ∈ range n, ∑ j ∈ range n, a m i * a m j * ip (X i) (X j) = ip (∑ l ∈ range n, a m l • X l) (∑ l ∈ range n, a m l • X l) := by
      rw [ip_ss]; /-> ⊢ … = ∑ i ∈ range n, ∑ j ∈ range n, (ip (a m i • X i)) (a m j • X j) -/ exact sum_congr rfl fun _ _ => sum_congr rfl fun _ _ => by simp; /-> x✝² : x✝³ ∈ range n;  x✝ : x✝¹ ∈ range n  ⊢ a m x✝³ * a m x✝¹ * (ip (X x✝³)) (X x✝¹) = a m x✝¹ * (a m x✝³ * (ip (X x✝³)) (X x✝¹)) -/ ring
    have e2 : 2 * ip (EE univ (χ m) (e m) ψ) (∑ l ∈ range n, a m l • X l) = ∑ l ∈ range n, a m l * ip (X m) (X l) -
        ∑ l ∈ range n, gt s s' ψ (a m l • (cm (χ m) (e m) (χ l) (e l) - cm (χ m) (e m) (e l) (χ l))) := by
      rw [map_sum, mul_sum, ← sum_sub_distrib]; refine sum_congr rfl fun l _ => ?_
      --> l : ℕ;  x✝ : l ∈ range n
      --> ⊢ 2 * (ip ((((EE univ) (χ m)) (e m)) ψ)) (a m l • X l) = a m l * (ip (X m)) (X l) - …
      simp only [map_smul, smul_eq_mul, hX]; /-> ⊢ 2 * (a m l * (ip ((((EE univ) (χ m)) (e m)) ψ)) (XX ψ (χ l) (e l))) = a m l * (ip (XX ψ (χ m) (e m))) (XX ψ (χ l) (e l)) - a m l * (gt s s' ψ) … -/ linear_combination a m l * BB_XX h (χ m) (e m) (χ l) (e l)
    generalize ∑ l ∈ range n, a m l • X l = u at *
    --> u : V N;  this : 0 ≤ (ip ((((EE univ) (χ m)) (e m)) ψ - u)) ((((EE univ) (χ m)) (e m)) ψ - u)
    --> e1 : ∑ i ∈ range n, ∑ j ∈ range n, a m i * a m j * (ip (X i)) (X j) = (ip u) u
    --> e2 : 2 * (ip ((((EE univ) (χ m)) (e m)) ψ)) u = …
    simp only [map_sub, LinearMap.sub_apply, ip_comm u (EE _ _ _ _)] at this; /-> this : 0 ≤ (ip ((((EE univ) (χ m)) (e m)) ψ)) ((((EE univ) (χ m)) (e m)) ψ) - (ip ((((EE univ) (χ m)) (e m)) ψ)) u - ((ip ((((EE univ) (χ m)) (e m)) ψ)) u - (ip u) u) -/ linarith
  have e4 : ∑ m ∈ range n, ∑ l ∈ range n, (a m l + (if m = l then t m * t m + t m else 0) - (∑ r ∈ range n, a r m * a r l + TT (d m) (d l) / (2 * π))) * ip (X m) (X l) =
      ∑ m ∈ range n, ∑ l ∈ range n, a m l * ip (X m) (X l) + ∑ m ∈ range n, (t m * t m + t m) * ip (X m) (X m) -
      (∑ m ∈ range n, ∑ i ∈ range n, ∑ j ∈ range n, a m i * a m j * ip (X i) (X j) + (2 * π)⁻¹ * ∑ m ∈ range n, ∑ l ∈ range n, TT (d m) (d l) * ip (X m) (X l)) := by
    generalize (fun m => t m * t m + t m) = J
    --> J : ℕ → ℝ
    rw [sum_comm (f := fun m i => ∑ j ∈ range n, a m i * a m j * _), mul_sum, ← sum_add_distrib, ← sum_add_distrib, ← sum_sub_distrib]
    --> ⊢ … = ∑ x ∈ range n, (∑ l ∈ range n, a x l * (ip (X x)) (X l) + (t x * t x + t x) * (ip (X x)) (X x) - (∑ x_1 ∈ range n, ∑ j ∈ range n, a x_1 x * a x_1 j * (ip (X x)) (X j) + (2 * π)⁻¹ * ∑ l ∈ range n, (TT (d x)) (d l) * (ip (X x)) (X l)))
    refine sum_congr rfl fun m hm => ?_
    --> m : ℕ;  hm : m ∈ range n
    --> ⊢ … = ∑ l ∈ range n, a m l * (ip (X m)) (X l) + (t m * t m + t m) * (ip (X m)) (X m) - (∑ x ∈ range n, ∑ j ∈ range n, a x m * a x j * (ip (X m)) (X j) + (2 * π)⁻¹ * ∑ l ∈ range n, (TT (d m)) (d l) * (ip (X m)) (X l))
    rw [sum_comm, mul_sum]; generalize t m * t m + t m = J
    --> J : ℝ
    --> ⊢ ∑ l ∈ range n, ((a m l + if m = l then J else 0) - …) * (ip (X m)) (X l) = … + J * (ip (X m)) (X m) - (∑ y ∈ range n, ∑ x ∈ range n, a x m * a x y * (ip (X m)) (X y) + ∑ i ∈ range n, (2 * π)⁻¹ * ((TT (d m)) (d i) * (ip (X m)) (X i)))
    simp only [sub_mul, add_mul, sum_sub_distrib, sum_add_distrib, sum_mul, ite_mul, zero_mul, sum_ite_eq, hm, if_true]
    --> ⊢ ∑ x ∈ range n, a m x * (ip (X m)) (X x) + J * (ip (X m)) (X m) - (∑ x ∈ range n, ∑ i ∈ range n, a i m * a i x * (ip (X m)) (X x) + ∑ x ∈ range n, (TT (d m)) (d x) / (2 * π) * (ip (X m)) (X x)) = …
    congr 3; ext; /-> ⊢ (TT (d m)) (d x✝) / (2 * π) * (ip (X m)) (X x✝) = (2 * π)⁻¹ * ((TT (d m)) (d x✝) * (ip (X m)) (X x✝)) -/ ring
  have h5 := sum_le_sum h4
  --> h5 : ∑ i ∈ range n, ∑ l ∈ range n, a i l * (ip (X i)) (X l) ≤ ∑ i ∈ range n, ((ip ((((EE univ) (χ i)) (e i)) ψ)) ((((EE univ) (χ i)) (e i)) ψ) + ∑ l ∈ range n, (gt s s' ψ) (a i l • (cm (χ i) (e i) (χ l) (e l) - cm (χ i) (e i) (e l) (χ l))) + ∑ i_1 ∈ range n, ∑ j ∈ range n, a i i_1 * a i j * (ip (X i_1)) (X j))
  rw [e4] at h2
  --> h2 : 0 ≤ ∑ m ∈ range n, ∑ l ∈ range n, a m l * (ip (X m)) (X l) + ∑ m ∈ range n, (t m * t m + t m) * (ip (X m)) (X m) - (∑ m ∈ range n, ∑ i ∈ range n, ∑ j ∈ range n, a m i * a m j * (ip (X i)) (X j) + (2 * π)⁻¹ * ∑ m ∈ range n, ∑ l ∈ range n, (TT (d m)) (d l) * (ip (X m)) (X l))
  simp only [sum_add_distrib, ← hX] at h3 h5
  --> h3 : ∑ x ∈ range n, (ip ((((EE univ) (χ x)) (e x)) ψ)) ((((EE univ) (χ x)) (e x)) ψ) + ∑ x ∈ range n, (t x * t x + t x) * (ip (X x)) (X x) ≤ …
  --> h5 : … ≤ ∑ x ∈ range n, (ip ((((EE univ) (χ x)) (e x)) ψ)) ((((EE univ) (χ x)) (e x)) ψ) + ∑ x ∈ range n, ∑ l ∈ range n, (gt s s' ψ) (a x l • (cm (χ x) (e x) (χ l) (e l) - cm (χ x) (e x) (e l) (χ l))) + ∑ x ∈ range n, ∑ i ∈ range n, ∑ j ∈ range n, a x i * a x j * (ip (X i)) (X j)
  rw [map_sub, map_smul, modeOp, map_add]; simp only [map_sum, smul_eq_mul]
  linear_combination h1 + h2 + h3 + h5

end Q
end

noncomputable section
namespace Q
open MeasureTheory Finset Function Real Filter Topology TensorProduct
variable {N : ℕ}

def dir (i : Fin N) (k : Fin 3) : Fin N → Space := Pi.single i (EuclideanSpace.single k 1)
def DerN (ψ : V N) (dψ : Fin N → Fin 3 → V N) : Prop := ∀ i x, Der (sl i x ψ) fun k => sl i x (dψ i k)
lemma add_dir (x : Fin N → Space) (i k) (t : ℝ) : x + t • dir i k = update x i (x i + t • EuclideanSpace.single k 1) := by
  funext j; /-> j : Fin N  ⊢ (x + t • dir i k) j = update x i (x i + t • EuclideanSpace.single k 1) j -/ by_cases e : j = i <;> simp [dir, e]
lemma DerN.fd {ψ : V N} {dψ} (h : DerN ψ dψ) (s : ContDiff ℝ (⊤ : ℕ∞) ψ) (i k x) : fderiv ℝ ψ x (dir i k) = dψ i k x := by
  refine ((s.differentiable (by simp) x).hasFDerivAt.hasLineDerivAt (dir i k)).unique ?_
  --> ⊢ HasLineDerivAt ℝ ψ.f ((dψ i k).f x) x (dir i k)
  simpa [HasLineDerivAt, add_dir] using h i x k (x i)
def KE (dψ : Fin N → Fin 3 → V N) (i : Fin N) : ℝ := 1 / 2 * ∑ k, ip (dψ i k) (dψ i k)
lemma lf_KE (dψ : Fin N → Fin 3 → V N) (i) :
    Lf (r1 i) (fun x => TT (fun k => sl i x (dψ i k)) fun k => sl i x (dψ i k)) (KE dψ i) := by
  simp only [TT_def]; /-> ⊢ Lf (r1 i) (fun x => 1 / 2 * ∑ k, (ip ((sl i x) (dψ i k))) ((sl i x) (dψ i k))) (KE dψ i) -/ exact (Lf.sum _ fun k _ => lf_ip i _ _).mul _
lemma dom_cs {f : (Fin N → Space) → ℝ} (c : Continuous f) (s : HasCompactSupport f) : Dom f := by
  have cw : Continuous fun x : Fin N → Space => (Wt.w x)⁻¹ := by
    change Continuous fun x : Fin N → Space => (∏ i, ((1 + ‖x i‖) ^ 4)⁻¹)⁻¹
    simp only [prod_inv_distrib, inv_inv]; /-> ⊢ Continuous fun x => ∏ x_1, (1 + ‖x x_1‖) ^ 4 -/ fun_prop
  obtain ⟨C, h⟩ := (c.mul cw).bounded_above_of_compact_support s.mul_right
  --> C : ℝ;  h : ∀ (x : Fin N → Space), ‖(f * fun x => (Wt.w x)⁻¹) x‖ ≤ C
  refine ⟨c.measurable, C, (norm_nonneg _).trans (h 0), fun x => ?_⟩
  --> x : Fin N → Space  ⊢ |f x| ≤ C * Wt.w x
  have := h x
  --> this : ‖(f * fun x => (Wt.w x)⁻¹) x‖ ≤ C
  rwa [Pi.mul_apply, norm_mul, norm_inv, norm_of_nonneg (Wt.pos x).le, mul_inv_le_iff₀ (Wt.pos x)] at this
lemma of_smooth {f : (Fin N → Space) → ℝ} (c : ContDiff ℝ (⊤ : ℕ∞) f) (s : HasCompactSupport f) :
    ∃ (ψ : V N) (dψ : _), ψ.f = f ∧ DerN ψ dψ := by
  refine ⟨⟨f, dom_cs c.continuous s⟩, fun i k => ⟨fun x => fderiv ℝ f x (dir i k),
    dom_cs ((c.continuous_fderiv (by simp)).clm_apply continuous_const) (s.fderiv_apply ℝ _)⟩, rfl, fun i x k y => ?_⟩
  --> i : Fin N;  x : Fin N → Space;  k : Fin 3;  y : Space
  --> ⊢ HasLineDerivAt ℝ ((sl i x) { f := f, dom := ⋯ }).f (((fun k => (sl i x) ((fun i k => { f := fun x => (fderiv ℝ f x) (dir i k), dom := ⋯ }) i k)) k).f y) y (EuclideanSpace.single k 1)
  simpa [HasLineDerivAt, add_dir] using (c.differentiable (by simp) (update x i y)).hasFDerivAt.hasLineDerivAt (dir i k)
lemma hi_kin {ψ : V N} {dψ} (h : DerN ψ dψ) (s : ContDiff ℝ (⊤ : ℕ∞) ψ) : HI (kinetic (fun _ => 1) ψ) (∑ i, KE dψ i) := by
  have : kinetic (fun _ => 1) ψ = (∑ i, (1 / 2 : ℝ) • ∑ k, ml (dψ i k) (dψ i k) : V N) := by
    ext x; simp only [kinetic, DS.sum_apply, DS.smul_apply, ml_apply, mul_sum]
    --> x : Fin N → Space
    --> ⊢ ∑ x_1, ∑ x_2, (fderiv ℝ ψ.f x) (Pi.single x_1 (EuclideanSpace.single x_2 1)) ^ 2 / (2 * 1) = ∑ x_1, ∑ i, 1 / 2 * ((dψ x_1 i).f x * (dψ x_1 i).f x)
    refine sum_congr rfl fun i _ => sum_congr rfl fun k _ => ?_
    --> i : Fin N;  x✝¹ : i ∈ univ;  k : Fin 3;  x✝ : k ∈ univ
    --> ⊢ (fderiv ℝ ψ.f x) (Pi.single i (EuclideanSpace.single k 1)) ^ 2 / (2 * 1) = 1 / 2 * ((dψ i k).f x * (dψ i k).f x)
    rw [← h.fd s, dir]; /-> ⊢ … = 1 / 2 * ((fderiv ℝ ψ.f x) (Pi.single i (EuclideanSpace.single k 1)) * (fderiv ℝ ψ.f x) (Pi.single i (EuclideanSpace.single k 1))) -/ ring
  --> this : kinetic (fun x => 1) ψ.f = (∑ i, (1 / 2) • ∑ k, (ml (dψ i k)) (dψ i k)).f
  rw [this]; /-> ⊢ HI (∑ i, (1 / 2) • ∑ k, (ml (dψ i k)) (dψ i k)).f (∑ i, KE dψ i) -/ exact ⟨Dom.int (DS.dom _), by rw [← II_def]; simp only [map_sum, map_smul]; /-> ⊢ ∑ x, (1 / 2) • ∑ x_1, II ((ml (dψ x x_1)) (dψ x x_1)) = ∑ i, KE dψ i -/ rfl⟩

lemma cutoff (up : ℕ) (nuc) {ψ : V N} {dψ} (h : DerN ψ dψ) (s : ContDiff ℝ (⊤ : ℕ∞) ψ) (n : ip ψ ψ = 1) (p : Pauli up ψ) {v u : ℝ}
    (L : Lf (fun x => ψ x ^ 2) (molecule N up nuc).potential v) (hu : ∑ i, KE dψ i + v < u) :
    ∃ f, (molecule N up nuc).IsState f ∧ (molecule N up nuc).energy f < u := by
  let b : ContDiffBump (0 : Space) := ⟨1, 2, one_pos, one_lt_two⟩
  obtain ⟨χ, cs, cc, c0, cp⟩ : ∃ χ : (Fin N → Space) → ℝ, ContDiff ℝ (⊤ : ℕ∞) χ ∧ HasCompactSupport χ ∧ χ 0 = 1 ∧
      ∀ (σ : Equiv.Perm (Fin N)) x, χ (x ∘ σ) = χ x := by
    refine ⟨fun x => ∏ i, b (x i), contDiff_prod fun i _ => b.contDiff.comp (contDiff_apply ℝ Space i), ?_, ?_, fun σ x => Equiv.prod_comp σ fun i => b (x i)⟩
    --> ⊢ HasCompactSupport fun x => ∏ i, ↑b (x i)
    · refine .intro (isCompact_univ_pi fun _ => b.hasCompactSupport) fun x hx => ?_
      --> x : Fin N → Space;  hx : x ∉ Set.univ.pi fun x => tsupport ↑b  ⊢ ∏ i, ↑b (x i) = 0
      obtain ⟨i, hi⟩ := not_forall.1 (mt Set.mem_univ_pi.2 hx)
      --> i : Fin N;  hi : x i ∉ tsupport ↑b
      exact prod_eq_zero (mem_univ i) (image_eq_zero_of_notMem_tsupport hi)
    --> ⊢ (fun x => ∏ i, ↑b (x i)) 0 = 1
    · exact prod_eq_one fun i _ => b.one_of_mem_closedBall (by simp [b])
  obtain ⟨χ, dχ, rfl, hχ⟩ := of_smooth cs cc
  --> χ : V N;  dχ : Fin N → Fin 3 → V N;  hχ : DerN χ dχ;  cs : ContDiff ℝ (↑⊤) χ.f
  --> cc : HasCompactSupport χ.f;  c0 : χ.f 0 = 1
  --> cp : ∀ (σ : Equiv.Perm (Fin N)) (x : Fin N → Space), χ.f (x ∘ ⇑σ) = χ.f x
  have cd : ∀ i k, Continuous (dχ i k) := fun i k =>
    ((cs.continuous_fderiv (by simp)).clm_apply continuous_const).congr (hχ.fd cs i k)
  let P : (ℝ → (Fin N → Space) → ℝ) → Prop := fun F => (∀ t, Integrable (F t)) ∧ Continuous fun t => ∫ x, F t x
  have P1 : ∀ (m : ℕ) (a : V N) (g : (Fin N → Space) → ℝ), Continuous a → Integrable g → P fun t x => t ^ m * (a (t • x) * g x) := by
    intro m a g ca hg
    --> m : ℕ;  a : V N;  g : (Fin N → Space) → ℝ;  ca : Continuous a.f;  hg : Integrable g volume
    obtain ⟨-, C, -, hC⟩ := a.bd
    --> C : ℝ;  hC : ∀ (x : Fin N → Space), |a.f x| ≤ C
    have I : ∀ t : ℝ, Integrable fun x => a (t • x) * g x := fun t => hg.bdd_mul (by fun_prop) (.of_forall fun _ => hC _)
    refine ⟨fun t => (I t).const_mul _, ?_⟩
    --> ⊢ Continuous fun t => ∫ (x : Fin N → Space), (fun t x => t ^ m * (a.f (t • x) * g x)) t x
    simp only [integral_const_mul]
    --> ⊢ Continuous fun t => t ^ m * ∫ (a_1 : Fin N → Space), a.f (t • a_1) * g a_1
    refine (continuous_pow m).mul (continuous_of_dominated (fun t => (I t).1) (fun t => .of_forall fun x => ?_) (hg.norm.const_mul C) (.of_forall fun x => by fun_prop))
    --> t : ℝ;  x : Fin N → Space  ⊢ ‖a.f (t • x) * g x‖ ≤ C * ‖g x‖
    rw [norm_mul]; gcongr; /-> ⊢ ‖a.f (t • x)‖ ≤ C -/ exact hC _
  have P2 : ∀ {F G}, P F → P G → P fun t x => F t x + G t x := fun a b =>
    ⟨fun t => (a.1 t).add (b.1 t), (a.2.add b.2).congr fun t => (integral_add (a.1 t) (b.1 t)).symm⟩
  have P3 : ∀ {ι : Type} [Fintype ι] {F : ι → _}, (∀ i, P (F i)) → P fun t x => ∑ i, F i t x := fun a =>
    ⟨fun t => integrable_finset_sum _ fun i _ => (a i).1 t, (continuous_finset_sum _ fun i _ => (a i).2).congr fun t => (integral_finset_sum _ fun i _ => (a i).1 t).symm⟩
  --> P3 : ∀ {ι : Type} [inst : Fintype ι] {F : ι → ℝ → (Fin N → Space) → ℝ}, (∀ (i : ι), P (F i)) → P fun t x => ∑ i, F i t x
  have c2 : Continuous (ml χ χ) := cs.continuous.mul cs.continuous
  generalize eV : (molecule N up nuc).potential = W at L
  --> W : (Fin N → Space) → ℝ;  eV : (molecule N up nuc).potential = W;  L : Lf (fun x => ψ.f x ^ 2) W v
  let F := fun (t : ℝ) x => ∑ i, ∑ k, (t * dχ i k (t • x) * ψ x + χ (t • x) * dψ i k x) ^ 2 / 2 + χ (t • x) ^ 2 * (ψ x ^ 2 * W x)
  have PF : P F := by
    refine P2 (P3 fun i => P3 fun k => ?_) (by simpa [sq] using P1 0 _ _ c2 L.1)
    --> i : Fin N;  k : Fin 3
    --> ⊢ P fun t x => (t * (dχ i k).f (t • x) * ψ.f x + χ.f (t • x) * (dψ i k).f x) ^ 2 / 2
    convert P2 (P2 (P1 2 (ml (dχ i k) (dχ i k)) _ ((cd i k).mul (cd i k)) ((ml ψ ψ).dom.int.div_const 2))
      (P1 1 (ml (dχ i k) χ) _ ((cd i k).mul cs.continuous) (ml ψ (dψ i k)).dom.int)) (P1 0 _ _ c2 ((ml (dψ i k) (dψ i k)).dom.int.div_const 2)) using 3
    --> x✝ : Fin N → Space
    --> ⊢ (x✝¹ * (dχ i k).f (x✝¹ • x✝) * ψ.f x✝ + χ.f (x✝¹ • x✝) * (dψ i k).f x✝) ^ 2 / 2 = x✝¹ ^ 2 * (((ml (dχ i k)) (dχ i k)).f (x✝¹ • x✝) * (((ml ψ) ψ).f x✝ / 2)) + x✝¹ ^ 1 * (((ml (dχ i k)) χ).f (x✝¹ • x✝) * ((ml ψ) (dψ i k)).f x✝) + x✝¹ ^ 0 * (((ml χ) χ).f (x✝¹ • x✝) * (((ml (dψ i k)) (dψ i k)).f x✝ / 2))
    simp; /-> ⊢ … = x✝¹ ^ 2 * ((dχ i k).f (x✝¹ • x✝) * (dχ i k).f (x✝¹ • x✝) * (ψ.f x✝ * ψ.f x✝ / 2)) + x✝¹ * ((dχ i k).f (x✝¹ • x✝) * χ.f (x✝¹ • x✝) * (ψ.f x✝ * (dψ i k).f x✝)) + χ.f (x✝¹ • x✝) * χ.f (x✝¹ • x✝) * ((dψ i k).f x✝ * (dψ i k).f x✝ / 2) -/ ring
  let G := fun t : ℝ => ∫ x, (χ (t • x) * ψ x) ^ 2
  have cG : Continuous G := by
    refine (P1 0 _ _ c2 (ml ψ ψ).dom.int).2.congr fun t => ?_
    --> t : ℝ
    --> ⊢ ∫ (x : Fin N → Space), (fun t x => t ^ 0 * (((ml χ) χ).f (t • x) * ((ml ψ) ψ).f x)) t x = G t
    congr 1; ext x; simp; /-> x : Fin N → Space  ⊢ χ.f (t • x) * χ.f (t • x) * (ψ.f x * ψ.f x) = (χ.f (t • x) * ψ.f x) ^ 2 -/ ring
  have G0 : G 0 = 1 := by simpa [G, c0, sq, ip_def] using n
  have F0 : ∫ x, F 0 x = ∑ i, KE dψ i + v := by
    rw [← (hi_kin h s).2, ← L.2, ← integral_add (hi_kin h s).1 L.1]
    --> ⊢ ∫ (x : Fin N → Space), F 0 x = ∫ (a : Fin N → Space), kinetic (fun x => 1) ψ.f a + (fun x => ψ.f x ^ 2) a * W a
    simp [F, c0, kinetic, ← h.fd s, dir]
  have e1 : ∀ᶠ t in 𝓝 0, 0 < G t := (cG.tendsto 0).eventually_const_lt (by simp [G0])
  have e2 : ∀ᶠ t in 𝓝 0, (∫ x, F t x) / G t < u := ((PF.2.tendsto 0).div (cG.tendsto 0) (by simp [G0])).eventually_lt_const (by simpa [G0, F0] using hu)
  obtain ⟨t, ⟨g0, lt⟩, t0⟩ := (((e1.and e2).filter_mono (nhdsWithin_le_nhds (s := Set.Ioi 0))).and self_mem_nhdsWithin).exists
  --> t : ℝ;  t0 : 0 < t;  g0 : 0 < G t;  lt : (∫ (x : Fin N → Space), F t x) / G t < u
  have q : ((√(G t))⁻¹) ^ 2 = (G t)⁻¹ := by rw [inv_pow, sq_sqrt g0.le]
  generalize (√(G t))⁻¹ = c at q
  --> c : ℝ;  q : c ^ 2 = (G t)⁻¹
  refine ⟨fun x => c * (χ (t • x) * ψ x), ⟨by fun_prop, ((cc.comp_smul (ne_of_gt t0)).mul_right).mul_left, fun i j ne e x => ?_, ?_⟩, ?_⟩
  --> i j : Fin N;  ne : i ≠ j;  e : ↑i < up ↔ ↑j < up;  x : Fin N → Space
  --> ⊢ (fun x => c * (χ.f (t • x) * ψ.f x)) (x ∘ ⇑(Equiv.swap i j)) = -(fun x => c * (χ.f (t • x) * ψ.f x)) x
  · beta_reduce; rw [p i j ne e, show t • (x ∘ Equiv.swap i j) = (t • x) ∘ Equiv.swap i j from rfl, cp]; /-> ⊢ c * (χ.f (t • x) * -ψ.f x) = -(c * (χ.f (t • x) * ψ.f x)) -/ ring
  --> ⊢ ∫ (x : Fin N → Space), (fun x => c * (χ.f (t • x) * ψ.f x)) x ^ 2 = 1
  · simp only [mul_pow c, integral_const_mul, q]; /-> ⊢ (G t)⁻¹ * ∫ (a : Fin N → Space), (χ.f (t • a) * ψ.f a) ^ 2 = 1 -/ exact inv_mul_cancel₀ g0.ne'
  --> ⊢ ((molecule N up nuc).energy fun x => c * (χ.f (t • x) * ψ.f x)) < u
  refine lt_of_eq_of_lt ?_ lt
  --> ⊢ ((molecule N up nuc).energy fun x => c * (χ.f (t • x) * ψ.f x)) = (∫ (x : Fin N → Space), F t x) / G t
  rw [div_eq_inv_mul, ← q, ← integral_const_mul, Particles.energy, eV]; congr 1; ext x
  --> x : Fin N → Space
  --> ⊢ kinetic (molecule N up nuc).mass (fun x => c * (χ.f (t • x) * ψ.f x)) x + W x * (c * (χ.f (t • x) * ψ.f x)) ^ 2 = c ^ 2 * F t x
  have D := ((((cs.differentiable (by simp) _).hasFDerivAt.comp x ((hasFDerivAt_id x).const_smul t)).mul (s.differentiable (by simp) x).hasFDerivAt).const_mul c).fderiv
  --> D : fderiv ℝ (fun y => c * (χ.f ∘ (t • id) * ψ.f) y) x = c • ((χ.f ∘ (t • id)) x • fderiv ℝ ψ.f x + ψ.f x • fderiv ℝ χ.f ((t • id) x) ∘SL (t • ContinuousLinearMap.id ℝ (Fin N → Space)))
  simp only [F, kinetic, mul_add, mul_sum]; congr 1
  --> ⊢ ∑ i, ∑ k, (fderiv ℝ … x) (Pi.single i (EuclideanSpace.single k 1)) ^ 2 / (2 * (molecule N up nuc).mass i) = ∑ x_1, ∑ i, c ^ 2 * ((t * (dχ x_1 i).f (t • x) * ψ.f x + χ.f (t • x) * (dψ x_1 i).f x) ^ 2 / 2)
  · refine sum_congr rfl fun i _ => sum_congr rfl fun k _ => ?_
    --> i : Fin N;  x✝¹ : i ∈ univ;  k : Fin 3;  x✝ : k ∈ univ
    --> ⊢ … = c ^ 2 * ((t * (dχ i k).f (t • x) * ψ.f x + χ.f (t • x) * (dψ i k).f x) ^ 2 / 2)
    erw [D]; simp [← h.fd s, ← hχ.fd cs, dir, molecule]; /-> ⊢ (c * (χ.f (t • x) * (fderiv ℝ ψ.f x) …) + c * (ψ.f x * (t * (fderiv ℝ χ.f (t • x)) (Pi.single i (EuclideanSpace.single k 1))))) ^ 2 / 2 = c ^ 2 * ((t * (fderiv ℝ χ.f (t • x)) (Pi.single i (EuclideanSpace.single k 1)) * ψ.f x + χ.f (t • x) * (fderiv ℝ ψ.f x) (Pi.single i (EuclideanSpace.single k 1))) ^ 2 / 2) -/ ring
  --> ⊢ W x * (c * (χ.f (t • x) * ψ.f x)) ^ 2 = c ^ 2 * (χ.f (t • x) ^ 2 * (ψ.f x ^ 2 * W x))
  · ring

def ev (f : A) : Op →ₗ[ℝ] ℝ := lift ((LinearMap.mul ℝ ℝ).compl₁₂ (ip.flip f) (ip.flip f))
@[simp] lemma ev_t (f a b : A) : ev f (a ⊗ₜ b) = ip a f * ip b f := rfl
lemma lf_ev (ψ : V N) (i) (F : Op) : Lf (r1 i) (fun x => ev (sl i x ψ) F) (ga {i} ψ F) := by
  induction F using TensorProduct.induction_on with
  --> ⊢ Lf (r1 i) (fun x => (ev ((sl i x) ψ)) 0) ((ga {i} ψ) 0)
  | zero => simp [Lf]
  --> a b : A  ⊢ Lf (r1 i) (fun x => (ev ((sl i x) ψ)) (a ⊗ₜ[ℝ] b)) ((ga {i} ψ) (a ⊗ₜ[ℝ] b))
  | tmul a b => simpa [← ip_EE, EE_def] using lf_ee i a b ψ ψ
  --> a b : A ⊗[ℝ] A;  x : Lf (r1 i) (fun x => (ev ((sl i x) ψ)) a) ((ga {i} ψ) a)
  --> y : Lf (r1 i) (fun x => (ev ((sl i x) ψ)) b) ((ga {i} ψ) b)
  --> ⊢ Lf (r1 i) (fun x => (ev ((sl i x) ψ)) (a + b)) ((ga {i} ψ) (a + b))
  | add a b x y => simpa using x.add y
lemma ga_sum (ψ : V N) (F : Op) : ∑ i, ga {i} ψ F = ga univ ψ F := by
  induction F using TensorProduct.induction_on with
  --> ⊢ ∑ i, (ga {i} ψ) 0 = (ga univ ψ) 0
  | zero => simp
  --> a b : A  ⊢ ∑ i, (ga {i} ψ) (a ⊗ₜ[ℝ] b) = (ga univ ψ) (a ⊗ₜ[ℝ] b)
  | tmul a b => simp [← ip_EE, EE_def]
  --> a b : A ⊗[ℝ] A;  x : ∑ i, (ga {i} ψ) a = (ga univ ψ) a;  y : ∑ i, (ga {i} ψ) b = (ga univ ψ) b
  --> ⊢ ∑ i, (ga {i} ψ) (a + b) = (ga univ ψ) (a + b)
  | add a b x y => simp [sum_add_distrib, x, y]
def U1 (ψ : V N) (i : Fin N) : A →ₗ[ℝ] ℝ where
  toFun g := ip ψ (mu _ (g.bd.comp (measurable_pi_apply i)) ψ)
  map_add' a b := by rw [← map_add]; congr 1; ext; /-> x✝ : Fin N → Space  ⊢ ((mu (fun y => (a + b).f (y i)) ⋯) ψ).f x✝ = ((mu (fun y => a.f (y i)) ⋯) ψ + (mu (fun y => b.f (y i)) ⋯) ψ).f x✝ -/ simp [add_mul]
  map_smul' a b := by rw [RingHom.id_apply, ← map_smul]; congr 1; ext; /-> x✝ : Fin N → Space  ⊢ ((mu (fun y => (a • b).f (y i)) ⋯) ψ).f x✝ = (a • (mu (fun y => b.f (y i)) ⋯) ψ).f x✝ -/ simp [mul_assoc]
lemma lf_U1 (ψ : V N) (i) (g : A) : Lf (r1 i) (fun x => ip (sl i x ψ) (ml g (sl i x ψ))) (U1 ψ i g) :=
  (lf_ip i _ _).congr (fun x => ip_congr fun y => by simp) rfl
lemma lf_U1' (ψ : V N) (i) (g : A) : Lf (fun x => ψ x ^ 2) (fun x => g (x i)) (U1 ψ i g) := lf_bd ψ _
lemma U1_sum (ψ : V N) (g : A) : ∑ i, U1 ψ i g = ip ψ (LL g ψ) := by simp [U1, LL]
lemma lf_const {ψ : V N} (n : ip ψ ψ = 1) (c : ℝ) : Lf (fun x => ψ x ^ 2) (fun _ => c) c := by
  refine ⟨(lf_bd ψ (Bd.const c)).1, ?_⟩
  --> ⊢ ∫ (x : Fin N → Space), (fun x => ψ.f x ^ 2) x * (fun x => c) x = c
  simp [integral_mul_const, sq, ← ip_def, n]
lemma sq_int (ψ : V N) : Integrable fun x => ψ x ^ 2 := by simpa using (lf_bd ψ (Bd.const 1)).1
lemma U1_gs (ψ : V N) (i c) {t : ℝ} (ht : 0 < t) : ∫ x, ψ x ^ 2 * exp (-d2 (x i) c * t ^ 2) = U1 ψ i (gs ⟨t ^ 2, by positivity, c⟩) := by
  rw [← (lf_U1' ψ i _).2]; /-> ⊢ … = ∫ (x : Fin N → Space), (fun x => ψ.f x ^ 2) x * (fun x => ….f (x i)) x -/ simp [gs_apply, mul_comm]

lemma nuc_tail {ψ : V N} {dψ} (h : DerN ψ dψ) (i c) {u : ℝ} (hu : 0 < u) : ∃ v, v ≤ 4 / √π / u * KE dψ i ∧
    Lf (fun x => ψ x ^ 2) (fun x => 1 / √(d2 (x i) c) - er u (d2 (x i) c)) v := by
  have I := (integrableOn_Ioi_rpow_of_lt (a := -2) (by norm_num) hu).const_mul (2 * KE dψ i)
  --> I : Integrable (fun x => 2 * KE dψ i * x ^ (-2)) (volume.restrict (Set.Ioi u))
  have k : ∀ t, u < t → ∫ x, ψ x ^ 2 * exp (-d2 (x i) c * t ^ 2) ≤ 2 * KE dψ i * t ^ (-2 : ℝ) := fun t ht => by
    --> t : ℝ;  ht : u < t
    --> ⊢ ∫ (x : Fin N → Space), ψ.f x ^ 2 * rexp (-d2 (x i).ofLp c * t ^ 2) ≤ 2 * KE dψ i * t ^ (-2)
    rw [U1_gs ψ i c (hu.trans ht)]
    --> ⊢ (U1 ψ i) (gs { a := t ^ 2, ha := ⋯, c := c }) ≤ 2 * KE dψ i * t ^ (-2)
    refine ((lf_U1 ψ i _).le ((lf_KE dψ i).mul _) (r1_nn i) fun x => gs_kin _ (h i x)).trans (le_of_eq ?_)
    --> ⊢ 2 / { a := t ^ 2, ha := ⋯, c := c }.a * KE dψ i = 2 * KE dψ i * t ^ (-2)
    rw [rpow_neg (hu.trans ht).le]; norm_num; /-> ⊢ 2 / t ^ 2 * KE dψ i = 2 * KE dψ i * (t ^ 2)⁻¹ -/ ring
  refine ⟨_, ?_, coul_tail (sq_int ψ) (fun _ => sq_nonneg _) (by unfold d2; fun_prop) (ae_nuc i c) hu.le I k⟩
  --> ⊢ 2 / √π * ∫ (t : ℝ) in Set.Ioi u, ∫ (x : Fin N → Space), ψ.f x ^ 2 * rexp (-d2 (x i).ofLp c * t ^ 2) ≤ 4 / √π / u * KE dψ i
  have := integral_mono_of_nonneg (f := fun t : ℝ => ∫ x, ψ x ^ 2 * exp (-d2 (x i) c * t ^ 2)) (.of_forall fun t => by dsimp; positivity) I
    ((ae_restrict_mem measurableSet_Ioi).mono k)
  --> this : ∫ (a : ℝ) in Set.Ioi u, ∫ (x : Fin N → Space), ψ.f x ^ 2 * rexp (-d2 (x i).ofLp c * a ^ 2) ≤ ∫ (a : ℝ) in Set.Ioi u, 2 * KE dψ i * a ^ (-2)
  grw [this]; rw [integral_const_mul, integral_Ioi_rpow_of_lt (by norm_num) hu]
  --> ⊢ 2 / √π * (2 * KE dψ i * (-u ^ (-2 + 1) / (-2 + 1))) ≤ 4 / √π / u * KE dψ i
  norm_num [rpow_neg_one]; apply le_of_eq; /-> ⊢ 2 / √π * (2 * KE dψ i * u⁻¹) = 4 / √π / u * KE dψ i -/ ring

lemma sum_Iio_sym (f : Fin N → Fin N → ℝ) (h : ∀ i j, f i j = f j i) : ∑ i, ∑ j ∈ Iio i, f i j = 1 / 2 * ∑ i, ∑ j ∈ univ.erase i, f i j := by
  have e : ∀ i : Fin N, univ.erase i = Iio i ∪ Ioi i := fun i => by ext j; simp
  have : ∑ i, ∑ j ∈ Ioi i, f i j = ∑ i, ∑ j ∈ Iio i, f i j := by
    rw [sum_comm' (t' := univ) (s' := Iio) (by simp)]; exact sum_congr rfl fun _ _ => sum_congr rfl fun _ _ => h _ _
  simp only [e, fun i : Fin N => sum_union (f := f i) (disjoint_Ioi_Iio i).symm, sum_add_distrib, this]; ring

def nucl (n : ℕ) (Z : ℕ → ℝ) (R : ℕ → Fin 3 → ℝ) : List (ℝ × Space) := (List.range n).map fun a => (Z a, WithLp.toLp 2 (R a))
lemma lsum (n) (f : ℕ → ℝ) : ((List.range n).map f).sum = ∑ i ∈ range n, f i := by
  induction n <;> simp [List.range_succ, sum_range_succ, *]
lemma norm_d2 (x y : Space) : ‖x - y‖ = √(d2 x y) := by simp [d2_norm]
def ENN (n : ℕ) (Z : ℕ → ℝ) (R : ℕ → Fin 3 → ℝ) : ℝ := ∑ a ∈ range n, ∑ b ∈ range a, Z b * Z a / √(d2 (R b) (R a))
lemma rep_eq (n Z R) : nuclearRepulsion (nucl n Z R) = ENN n Z R := by
  induction n generalizing Z R with
  --> ⊢ nuclearRepulsion (nucl 0 Z R) = ENN 0 Z R
  | zero => rfl
  | succ n ih =>
    --> ih : ∀ (Z : ℕ → ℝ) (R : ℕ → Fin 3 → ℝ), nuclearRepulsion (nucl n Z R) = ENN n Z R
    --> ⊢ nuclearRepulsion (nucl (n + 1) Z R) = ENN (n + 1) Z R
    have := ih (fun a => Z (a + 1)) (fun a => R (a + 1))
    --> this : nuclearRepulsion (nucl n (fun a => Z (a + 1)) fun a => R (a + 1)) = ENN n (fun a => Z (a + 1)) fun a => R (a + 1)
    simp only [nucl, List.range_succ_eq_map, List.map_cons, nuclearRepulsion, List.map_map, comp_def, lsum, ENN, Nat.succ_eq_add_one] at this ⊢
    --> this : nuclearRepulsion (List.map (fun a => (Z (a + 1), WithLp.toLp 2 (R (a + 1)))) (List.range n)) = ∑ x ∈ range n, ∑ x_1 ∈ range x, Z (x_1 + 1) * Z (x + 1) / √(d2 (R (x_1 + 1)) (R (x + 1)))
    --> ⊢ ∑ x ∈ range n, Z 0 * Z (x + 1) / ‖WithLp.toLp 2 (R 0) - WithLp.toLp 2 (R (x + 1))‖ + nuclearRepulsion (List.map (fun x => (Z (x + 1), WithLp.toLp 2 (R (x + 1)))) (List.range n)) = ∑ a ∈ range (n + 1), ∑ b ∈ range a, Z b * Z a / √(d2 (R b) (R a))
    simp [this, sum_range_succ', sum_add_distrib, norm_d2, add_comm]
lemma pot_eq (up n Z R) (x : Fin N → Space) : (molecule N up (nucl n Z R)).potential x =
    1 / 2 * ∑ i, ∑ j ∈ univ.erase i, 1 / √(d2 (x i) (x j)) - ∑ a ∈ range n, Z a * ∑ i, 1 / √(d2 (x i) (R a)) + ENN n Z R := by
  simp only [molecule, rep_eq]
  --> ⊢ coulomb (nucl n Z R) x + ENN n Z R = 1 / 2 * ∑ x_1, ∑ x_2 ∈ univ.erase x_1, 1 / √(d2 (x x_1).ofLp (x x_2).ofLp) - ∑ x_1 ∈ range n, Z x_1 * ∑ x_2, 1 / √(d2 (x x_2).ofLp (R x_1)) + ENN n Z R
  simp only [coulomb, nucl, List.map_map, comp_def, lsum, norm_d2, sum_sub_distrib]
  --> ⊢ ∑ x_1, ∑ x_2 < x_1, 1 / √(d2 (x x_1).ofLp (x x_2).ofLp) - ∑ x_1, ∑ x_2 ∈ range n, Z x_2 / √(d2 (x x_1).ofLp (R x_2)) + ENN n Z R = …
  rw [sum_Iio_sym _ fun i j => by rw [d2_comm], sum_comm (t := range n)]; /-> ⊢ 1 / 2 * ∑ i, ∑ j ∈ univ.erase i, 1 / √(d2 (x i).ofLp (x j).ofLp) - ∑ y ∈ range n, ∑ x_1, Z y / √(d2 (x x_1).ofLp (R y)) + ENN n Z R = … -/ simp [mul_sum, div_eq_mul_inv]

def su : Finset (Fin 46) := univ.filter fun i => i.1 < 23
lemma st_of {ψ : V 46} (p : Pauli 23 ψ) (n : ip ψ ψ = 1) : St su suᶜ ψ :=
  ⟨fun i hi j hj ne => p i j ne (by simp [su] at hi hj; omega), fun i hi j hj ne => p i j ne (by simp [su] at hi hj; /-> hi : 23 ≤ ↑i;  hj : 23 ≤ ↑j  ⊢ ↑i < 23 ↔ ↑j < 23 -/ omega),
    disjoint_compl_right, union_compl _, n⟩

lemma sl_prd (a : Fin N → A) (i x) : sl i x (prd a) = (∏ j ∈ univ.erase i, a j (x j)) • a i := by
  ext y; simp only [sl_apply, prd_apply, prod_upd fun j => (a j).f]; /-> y : Space  ⊢ (a i).f y * ∏ j ∈ univ.erase i, (a j).f (x j) = ((∏ j ∈ univ.erase i, (a j).f (x j)) • a i).f y -/ exact mul_comm _ _
def Sm {E} [MeasureSpace E] [Wt E] [NormedAddCommGroup E] [NormedSpace ℝ E] (f : DS E) : Prop := ContDiff ℝ (⊤ : ℕ∞) f
lemma Sm.sum {E} [MeasureSpace E] [Wt E] [NormedAddCommGroup E] [NormedSpace ℝ E] {ι} (s : Finset ι) (c : ι → ℝ) {f : ι → DS E} (h : ∀ i, Sm (f i)) :
    Sm (∑ i ∈ s, c i • f i) := by
  change ContDiff _ _ fun x => (∑ i ∈ s, c i • f i) x
  --> ⊢ ContDiff ℝ ↑⊤ fun x => (∑ i ∈ s, c i • f i).f x
  simp only [DS.sum_apply, DS.smul_apply]; /-> ⊢ ContDiff ℝ ↑⊤ fun x => ∑ x_1 ∈ s, c x_1 * (f x_1).f x -/ exact .sum fun i _ => contDiff_const.mul (h i)
lemma sm_gs (p) : Sm (gs p) := by unfold Sm gs d2; /-> ⊢ ContDiff ℝ ↑⊤ { f := fun x => rexp (-p.a * ∑ k, (x.ofLp k - p.c k) ^ 2), dom := ⋯ }.f -/ fun_prop

lemma slater (φ : Fin 23 → A) (dφ : Fin 23 → Fin 3 → A) (hd : ∀ k, Der (φ k) (dφ k)) (hs : ∀ k, Sm (φ k))
    (o : ∀ k l, ip (φ k) (φ l) = if k = l then 1 else 0) :
    ∃ (ψ : V 46), Sm ψ ∧ Pauli 23 ψ ∧ ip ψ ψ = 1 ∧ ∀ i, ∑ k, ee i (φ k) (φ k) ψ = ψ := by
  let m : Fin 46 → Fin 23 := fun i => ⟨i.1 % 23, by omega⟩
  obtain ⟨c, hc⟩ : ∃ c : Equiv.Perm (Fin 46) → ℝ, ∀ σ, c σ = if ∀ i, ((σ i).1 < 23 ↔ i.1 < 23) then ((Equiv.Perm.sign σ : ℤ) : ℝ) else 0 := ⟨_, fun _ => rfl⟩
  obtain ⟨inst⟩ : Nonempty (Fintype (Equiv.Perm (Fin 46))) := ⟨inferInstance⟩
  obtain ⟨ψ, e⟩ : ∃ ψ : V 46, ψ = ∑ σ : Equiv.Perm (Fin 46), c σ • prd fun i => φ (m (σ i)) := ⟨_, rfl⟩
  have s : Sm ψ := e ▸ Sm.sum _ _ fun σ => show ContDiff ℝ _ (fun x : Fin 46 → Space => ∏ i, φ (m (σ i)) (x i)) from
    contDiff_prod fun i _ => ContDiff.comp (hs (m (σ i))) (contDiff_apply ℝ Space i)
  have p : Pauli 23 ψ := fun i j ne h x => by
    --> i j : Fin 46;  ne : i ≠ j;  h : ↑i < 23 ↔ ↑j < 23;  x : Fin 46 → Space
    --> ⊢ ψ.f (x ∘ ⇑(Equiv.swap i j)) = -ψ.f x
    simp only [e, DS.sum_apply, DS.smul_apply, prd_apply]
    --> ⊢ ∑ i_1, c i_1 * ∏ i_2, (φ (m (i_1 i_2))).f ((x ∘ ⇑(Equiv.swap i j)) i_2) = -∑ i, c i * ∏ i_1, (φ (m (i i_1))).f (x i_1)
    rw [← sum_neg_distrib, ← Equiv.sum_comp (Equiv.mulRight (Equiv.swap i j))]
    --> ⊢ ∑ i_1, c ((Equiv.mulRight (Equiv.swap i j)) i_1) * ∏ i_2, (φ (m (((Equiv.mulRight (Equiv.swap i j)) i_1) i_2))).f ((x ∘ ⇑(Equiv.swap i j)) i_2) = ∑ x_1, -(c x_1 * ∏ i, (φ (m (x_1 i))).f (x i))
    refine sum_congr rfl fun σ _ => ?_
    --> σ : Equiv.Perm (Fin 46);  x✝ : σ ∈ univ
    --> ⊢ c ((Equiv.mulRight (Equiv.swap i j)) σ) * ∏ i_1, (φ (m (((Equiv.mulRight (Equiv.swap i j)) σ) i_1))).f ((x ∘ ⇑(Equiv.swap i j)) i_1) = -(c σ * ∏ i, (φ (m (σ i))).f (x i))
    rw [← neg_mul]; congr 1
    --> ⊢ c ((Equiv.mulRight (Equiv.swap i j)) σ) = -c σ
    · have k : ∀ l, (Equiv.swap i j l).1 < 23 ↔ l.1 < 23 := fun l => by rw [Equiv.swap_apply_def]; /-> l : Fin 46  ⊢ ↑(if l = i then j else if l = j then i else l) < 23 ↔ ↑l < 23 -/ grind
      have : (∀ l, ((σ * Equiv.swap i j) l).1 < 23 ↔ l.1 < 23) ↔ ∀ l, ((σ l).1 < 23 ↔ l.1 < 23) :=
        (Equiv.swap i j).forall_congr fun l => by rw [k]; /-> l : Fin 46  ⊢ (↑((σ * Equiv.swap i j) l) < 23 ↔ ↑l < 23) ↔ (↑(σ ((Equiv.swap i j) l)) < 23 ↔ ↑l < 23) -/ rfl
      simp only [hc, Equiv.coe_mulRight, this]; /-> ⊢ (if ∀ (l : Fin 46), ↑(σ l) < 23 ↔ ↑l < 23 then ↑↑(Equiv.Perm.sign (σ * Equiv.swap i j)) else 0) = -if ∀ (i : Fin 46), ↑(σ i) < 23 ↔ ↑i < 23 then ↑↑(Equiv.Perm.sign σ) else 0 -/ split_ifs <;> simp [ne]
    --> ⊢ … = ∏ i, (φ (m (σ i))).f (x i)
    · exact Equiv.prod_comp (Equiv.swap i j) fun l => φ (m (σ l)) (x l)
  have n1 : ip ψ (prd fun i => φ (m i)) = 1 := by
    rw [e, LinearMap.map_sum₂, sum_eq_single_of_mem 1 (mem_univ _)]
    --> ⊢ (ip (c 1 • prd fun i => φ (m (1 i)))) (prd fun i => φ (m i)) = 1
    · simp [hc, ip_prd, o]
    --> ⊢ ∀ b ∈ univ, b ≠ 1 → (ip (c b • prd fun i => φ (m (b i)))) (prd fun i => φ (m i)) = 0
    intro σ _ ne
    --> σ : Equiv.Perm (Fin 46);  a✝ : σ ∈ univ;  ne : σ ≠ 1
    --> ⊢ (ip (c σ • prd fun i => φ (m (σ i)))) (prd fun i => φ (m i)) = 0
    obtain ⟨i, hi⟩ : ∃ i, σ i ≠ i := by by_contra! h; /-> h : ∀ (i : Fin 46), σ i = i  ⊢ False -/ exact ne (Equiv.ext h)
    rw [hc]; split_ifs with h
    --> h : ∀ (i : Fin 46), ↑(σ i) < 23 ↔ ↑i < 23
    --> ⊢ (ip (↑↑(Equiv.Perm.sign σ) • prd fun i => φ (m (σ i)))) (prd fun i => φ (m i)) = 0
    · rw [LinearMap.map_smul₂, ip_prd, prod_eq_zero (mem_univ i), smul_zero]
      --> ⊢ (ip (φ (m (σ i)))) (φ (m i)) = 0
      rw [o, if_neg]; have := h i; simp only [m, Fin.mk.injEq]; /-> this : ↑(σ i) < 23 ↔ ↑i < 23  ⊢ ¬↑(σ i) % 23 = ↑i % 23 -/ omega
    --> h : ¬∀ (i : Fin 46), ↑(σ i) < 23 ↔ ↑i < 23
    --> ⊢ (ip (0 • prd fun i => φ (m (σ i)))) (prd fun i => φ (m i)) = 0
    · simp
  have n : 0 < ip ψ ψ := (ip_nn ψ).lt_of_ne' fun z => by simp [ip_null z] at n1
  refine ⟨(√(ip ψ ψ))⁻¹ • ψ, contDiff_const.mul s, fun i j ne h x => by simp [p i j ne h], ?_, fun i => ?_⟩
  --> ⊢ (ip ((√((ip ψ) ψ))⁻¹ • ψ)) ((√((ip ψ) ψ))⁻¹ • ψ) = 1
  · simp only [map_smul, LinearMap.smul_apply, smul_eq_mul]; field_simp; /-> ⊢ (ip ψ) ψ = √((ip ψ) ψ) ^ 2 -/ exact (sq_sqrt n.le).symm
  --> i : Fin 46  ⊢ ∑ k, (((ee i) (φ k)) (φ k)) ((√((ip ψ) ψ))⁻¹ • ψ) = (√((ip ψ) ψ))⁻¹ • ψ
  simp only [map_smul, ← smul_sum]; congr 1
  --> ⊢ ∑ x, (((ee i) (φ x)) (φ x)) ψ = ψ
  rw [e]; simp only [map_sum, map_smul]; rw [sum_comm]; refine sum_congr rfl fun σ _ => ?_
  --> σ : Equiv.Perm (Fin 46);  x✝ : σ ∈ univ
  --> ⊢ ∑ x, c σ • (((ee i) (φ x)) (φ x)) (prd fun i => φ (m (σ i))) = c σ • prd fun i => φ (m (σ i))
  rw [← smul_sum]; congr 1; ext x
  --> x : Fin 46 → Space
  --> ⊢ (∑ x, (((ee i) (φ x)) (φ x)) (prd fun i => φ (m (σ i)))).f x = (prd fun i => φ (m (σ i))).f x
  simp only [DS.sum_apply, ee_apply, sl_prd, map_smul, o, smul_eq_mul, mul_ite, mul_one, mul_zero, sum_ite_eq', mem_univ, if_true]
  --> ⊢ (φ (m (σ i))).f (x i) * ∏ j ∈ univ.erase i, (φ (m (σ j))).f (x j) = (prd fun i => φ (m (σ i))).f x
  exact mul_prod_erase _ (fun j => φ (m (σ j)) (x j)) (mem_univ i)

lemma full {n} {φ : Fin n → A} (o : ∀ k l, ip (φ k) (φ l) = if k = l then 1 else 0) {ψ : V N} {s : Finset (Fin N)} (a : Anti s ψ) (c : s.card = n)
    (n1 : ip ψ ψ = 1) (h : ∀ i, ∑ k, ee i (φ k) (φ k) ψ = ψ) (k l F) : ip F (EE s (φ k) (φ l) ψ) = (if k = l then 1 else 0) * ip F ψ := by
  have e : ∑ k, ga s ψ (φ k ⊗ₜ φ k) = ∑ k : Fin n, 1 := by
    simp only [← ip_EE, EE_def, ← map_sum]; rw [sum_comm]; /-> ⊢ (ip ψ) (∑ y ∈ s, ∑ x, (((ee y) (φ x)) (φ x)) ψ) = ∑ k, 1 -/ simp [h, c, n1]
  have f := (sum_eq_sum_iff_of_le fun k _ => by simpa [o, n1] using hh_nn a (φ k)).1 e k (mem_univ _)
  --> f : (ga s ψ) (φ k ⊗ₜ[ℝ] φ k) = 1
  have b := el_bound a n1 (φ k) (φ l) (ip (φ k) (φ l)) 1 ⟨zero_le_one, le_rfl⟩
  --> b : (ip ((((EE s) (φ k)) (φ l)) ψ - (ip (φ k)) (φ l) • ψ)) ((((EE s) (φ k)) (φ l)) ψ - (ip (φ k)) (φ l) • ψ) ≤ (gc s ψ) (el (φ k) (φ l) ((ip (φ k)) (φ l)) 1)
  have z : gc s ψ (el (φ k) (φ l) (ip (φ k) (φ l)) 1) = 0 := by simp [el, f, o k k, o l l]
  have := ip_null (le_antisymm (z ▸ b) (ip_nn _)) F
  --> this : (ip ((((EE s) (φ k)) (φ l)) ψ - (ip (φ k)) (φ l) • ψ)) F = 0
  rw [ip_comm, map_sub, map_smul, o] at this; /-> this : (ip F) ((((EE s) (φ k)) (φ l)) ψ) - (if k = l then 1 else 0) • (ip F) ψ = 0 -/ exact sub_eq_zero.1 this

def hf2 {n} (φ : Fin n → A) (W : A2 →ₗ[ℝ] A2) : ℝ :=
  ∑ k, ∑ l, (4 * ip (tn (φ k) (φ l)) (W (tn (φ k) (φ l))) - 2 * ip (tn (φ k) (φ l)) (W (tn (φ l) (φ k))))

lemma slater' (φ : Fin 23 → A) (dφ : Fin 23 → Fin 3 → A) (hd : ∀ k, Der (φ k) (dφ k)) (hs : ∀ k, Sm (φ k))
    (o : ∀ k l, ip (φ k) (φ l) = if k = l then 1 else 0) :
    ∃ (ψ : V 46) (dψ : _), DerN ψ dψ ∧ Sm ψ ∧ Pauli 23 ψ ∧ ip ψ ψ = 1 ∧ ∑ i, KE dψ i = 2 * ∑ k, TT (dφ k) (dφ k) ∧
      (∀ g, ∑ i, U1 ψ i g = 2 * ∑ k, ip (φ k) (ml g (φ k))) ∧ ∀ v (h : Bv v), VV v ψ = hf2 φ (mu _ h) := by
  obtain ⟨ψ, s, p, n, h⟩ := slater φ dφ hd hs o
  --> ψ : V 46;  s : Sm ψ;  p : Pauli 23 ψ.f;  n : (ip ψ) ψ = 1
  --> h : ∀ (i : Fin 46), ∑ k, (((ee i) (φ k)) (φ k)) ψ = ψ
  have st := st_of p n
  --> st : St su suᶜ ψ
  have f : ∀ k l F, ip F (EE univ (φ k) (φ l) ψ) = (if k = l then 2 else 0) * ip F ψ := fun k l F => by
    --> k l : Fin 23;  F : DS (Fin 46 → Space)
    --> ⊢ (ip F) ((((EE univ) (φ k)) (φ l)) ψ) = (if k = l then 2 else 0) * (ip F) ψ
    rw [st.EE, map_add, full o st.a (by decide) n h, full o st.b (by decide) n h]; /-> ⊢ (if k = l then 1 else 0) * (ip F) ψ + (if k = l then 1 else 0) * (ip F) ψ = (if k = l then 2 else 0) * (ip F) ψ -/ split_ifs <;> ring
  have g : ∀ k l, ga univ ψ (φ k ⊗ₜ φ l) = if k = l then 2 else 0 := fun k l => by rw [← ip_EE, f, n, mul_one]
  have e : ∀ i x, sl i x ψ = ∑ k, ip (φ k) (sl i x ψ) • φ k := fun i x => by
    --> i : Fin 46;  x : Fin 46 → Space  ⊢ (sl i x) ψ = ∑ k, (ip (φ k)) ((sl i x) ψ) • φ k
    conv_lhs => rw [← h i]
    --> ⊢ (sl i x) (∑ k, (((ee i) (φ k)) (φ k)) ψ) = ∑ k, (ip (φ k)) ((sl i x) ψ) • φ k
    simp only [map_sum, sl_ee]
  have tr : ∀ (M : Fin 23 → Fin 23 → ℝ) (q : Fin 46 → _) (v : Fin 46 → ℝ), (∀ i, Lf (r1 i) (q i) (v i)) →
      (∀ i x, q i x = ∑ k, ∑ l, M k l * (ip (φ k) (sl i x ψ) * ip (φ l) (sl i x ψ))) → ∑ i, v i = 2 * ∑ k, M k k := by
    intro M q v L e
    --> M : Fin 23 → Fin 23 → ℝ;  q : Fin 46 → (Fin 46 → Space) → ℝ;  v : Fin 46 → ℝ
    --> L : ∀ (i : Fin 46), Lf (r1 i) (q i) (v i)
    --> e : ∀ (i : Fin 46) (x : Fin 46 → Space), q i x = ∑ k, ∑ l, M k l * ((ip (φ k)) ((sl i x) ψ) * (ip (φ l)) ((sl i x) ψ))
    rw [sum_congr rfl fun i _ => (L i).eq (lf_ev ψ i (∑ k, ∑ l, M k l • φ k ⊗ₜ φ l)) fun x => by simp only [e, map_sum, map_smul, ev_t, smul_eq_mul], ga_sum]
    --> ⊢ (ga univ ψ) (∑ k, ∑ l, M k l • φ k ⊗ₜ[ℝ] φ l) = 2 * ∑ k, M k k
    simp [g, ← sum_mul, mul_comm]
  --> tr : ∀ (M : Fin 23 → Fin 23 → ℝ) (q : Fin 46 → (Fin 46 → Space) → ℝ) (v : Fin 46 → ℝ), (∀ (i : Fin 46), Lf (r1 i) (q i) (v i)) → (∀ (i : Fin 46) (x : Fin 46 → Space), q i x = ∑ k, ∑ l, M k l * ((ip (φ k)) ((sl i x) ψ) * (ip (φ l)) ((sl i x) ψ))) → ∑ i, v i = 2 * ∑ k, M k k
  refine ⟨ψ, fun i d => ∑ k, ee i (dφ k d) (φ k) ψ, fun i x => ?_, s, p, n, tr (fun k l => TT (dφ k) (dφ l)) _ _ (lf_KE _) fun i x => ?_,
    fun u => tr (fun k l => ip (φ k) (ml u (φ l))) _ _ (fun i => lf_U1 ψ i u) fun i x => ?_, fun v hv => ?_⟩
  --> i : Fin 46;  x : Fin 46 → Space
  --> ⊢ Der ((sl i x) ψ) fun k => (sl i x) ((fun i d => ∑ k, (((ee i) (dφ k d)) (φ k)) ψ) i k)
  · convert Der.sum univ fun k => (hd k).smul (ip (φ k) (sl i x ψ)) using 1
    --> ⊢ (sl i x) ψ = ∑ i_1, (ip (φ i_1)) ((sl i x) ψ) • φ i_1
    · exact e i x
    --> ⊢ (fun k => …) = ∑ i_1, (ip (φ i_1)) ((sl i x) ψ) • dφ i_1
    · funext d; /-> d : Fin 3  ⊢ (sl i x) ((fun i d => ∑ k, (((ee i) (dφ k d)) (φ k)) ψ) i d) = (∑ i_1, (ip (φ i_1)) ((sl i x) ψ) • dφ i_1) d -/ simp [sl_ee]
  --> i : Fin 46;  x : Fin 46 → Space
  --> ⊢ ((TT fun k => (sl i x) (∑ k_1, (((ee i) (dφ k_1 k)) (φ k_1)) ψ)) fun k => (sl i x) (∑ k_1, (((ee i) (dφ k_1 k)) (φ k_1)) ψ)) = ∑ k, ∑ l, (TT (dφ k)) (dφ l) * ((ip (φ k)) ((sl i x) ψ) * (ip (φ l)) ((sl i x) ψ))
  · rw [show (fun d => sl i x (∑ k, ee i (dφ k d) (φ k) ψ)) = ∑ k, ip (φ k) (sl i x ψ) • dφ k by funext d; simp [sl_ee], LinearMap.map_sum₂]
    --> ⊢ ∑ i_1, (TT ((ip (φ i_1)) ((sl i x) ψ) • dφ i_1)) (∑ k, (ip (φ k)) ((sl i x) ψ) • dφ k) = …
    simp only [map_sum]; /-> ⊢ ∑ x_1, ∑ x_2, (TT ((ip (φ x_1)) ((sl i x) ψ) • dφ x_1)) ((ip (φ x_2)) ((sl i x) ψ) • dφ x_2) = … -/ exact sum_congr rfl fun _ _ => sum_congr rfl fun _ _ => by simp; /-> x✝³ : Fin 23;  x✝² : x✝³ ∈ univ;  x✝¹ : Fin 23;  x✝ : x✝¹ ∈ univ  ⊢ (ip (φ x✝¹)) ((sl i x) ψ) * ((ip (φ x✝³)) ((sl i x) ψ) * (TT (dφ x✝³)) (dφ x✝¹)) = (TT (dφ x✝³)) (dφ x✝¹) * ((ip (φ x✝³)) ((sl i x) ψ) * (ip (φ x✝¹)) ((sl i x) ψ)) -/ ring
  --> u : A;  i : Fin 46;  x : Fin 46 → Space
  --> ⊢ (ip ((sl i x) ψ)) ((ml u) ((sl i x) ψ)) = ∑ k, ∑ l, (ip (φ k)) ((ml u) (φ l)) * ((ip (φ k)) ((sl i x) ψ) * (ip (φ l)) ((sl i x) ψ))
  · conv_lhs => rw [e i x, map_sum (ml u), ip_ss]
    --> ⊢ ∑ i_1, ∑ j, (ip ((ip (φ i_1)) ((sl i x) ψ) • φ i_1)) ((ml u) ((ip (φ j)) ((sl i x) ψ) • φ j)) = …
    exact sum_congr rfl fun _ _ => sum_congr rfl fun _ _ => by simp; /-> x✝³ : Fin 23;  x✝² : x✝³ ∈ univ;  x✝¹ : Fin 23;  x✝ : x✝¹ ∈ univ  ⊢ (ip (φ x✝¹)) ((sl i x) ψ) * ((ip (φ x✝³)) ((sl i x) ψ) * (ip (φ x✝³)) ((ml u) (φ x✝¹))) = (ip (φ x✝³)) ((ml u) (φ x✝¹)) * ((ip (φ x✝³)) ((sl i x) ψ) * (ip (φ x✝¹)) ((sl i x) ψ)) -/ ring
  --> v : ℝ → ℝ;  hv : Bv v  ⊢ VV v ψ = hf2 φ (mu (fun x => v (d2 x.1.ofLp x.2.ofLp)) hv)
  have e2 : ∀ i j (ne : i ≠ j) x, sl2 ne x ψ = ∑ k : Fin 23 × Fin 23, ip (tn (φ k.1) (φ k.2)) (sl2 ne x ψ) • tn (φ k.1) (φ k.2) := fun i j ne x => by
    --> i j : Fin 46;  ne : i ≠ j;  x : Fin 46 → Space
    --> ⊢ sl2 ne x ψ = ∑ k, (ip (tn (φ k.1) (φ k.2))) (sl2 ne x ψ) • tn (φ k.1) (φ k.2)
    have : ∑ k, ∑ l, ee i (φ k) (φ k) (ee j (φ l) (φ l) ψ) = ψ := by simp only [← map_sum, h]
    conv_lhs => rw [← this]
    --> ⊢ sl2 ne x (∑ k, ∑ l, (((ee i) (φ k)) (φ k)) ((((ee j) (φ l)) (φ l)) ψ)) = …
    simp only [← sl2_ee, Fintype.sum_prod_type]; ext; /-> x✝ : Space × Space  ⊢ (sl2 ne x …).f x✝ = (∑ x_1, ∑ x_2, sl2 ne x ((((ee i) (φ x_1)) (φ x_1)) ((((ee j) (φ x_2)) (φ x_2)) ψ))).f x✝ -/ simp
  have L := L2.sum univ fun k : Fin 23 × Fin 23 => L2.sum univ fun l : Fin 23 × Fin 23 =>
    (l2_DD ψ (φ k.1) (φ k.2) (φ l.1) (φ l.2)).mul (ip (tn (φ k.1) (φ k.2)) (mu _ hv (tn (φ l.1) (φ l.2))))
  --> L : L2 ψ (fun F => ∑ i, ∑ i_1, (ip (tn (φ i.1) (φ i.2))) ((mu (fun x => v (d2 x.1.ofLp x.2.ofLp)) hv) (tn (φ i_1.1) (φ i_1.2))) * ((ip (tn (φ i.1) (φ i.2))) F * (ip (tn (φ i_1.1) (φ i_1.2))) F)) (∑ i, ∑ i_1, (ip (tn (φ i.1) (φ i.2))) ((mu (fun x => v (d2 x.1.ofLp x.2.ofLp)) hv) (tn (φ i_1.1) (φ i_1.2))) * ((DD ψ (φ i.1) (φ i.2)) (φ i_1.1)) (φ i_1.2))
  have eq : ∀ {q q' v v'}, L2 ψ q v → L2 ψ q' v' → (∀ i j (ne : i ≠ j) x, q (sl2 ne x ψ) = q' (sl2 ne x ψ)) → v = v' := fun a b e =>
    le_antisymm (a.le b fun i j ne x => (e i j ne x).le) (b.le a fun i j ne x => (e i j ne x).ge)
  rw [eq (l2_VV hv ψ) L]
  --> ⊢ ∑ i, ∑ i_1, (ip (tn (φ i.1) (φ i.2))) (… (tn (φ i_1.1) (φ i_1.2))) * ((DD ψ (φ i.1) (φ i.2)) (φ i_1.1)) (φ i_1.2) = hf2 φ (mu (fun x => v (d2 x.1.ofLp x.2.ofLp)) hv)
  · have d : ∀ k l : Fin 23 × Fin 23, DD ψ (φ k.1) (φ k.2) (φ l.1) (φ l.2) = (if k = l then 4 else 0) - (if k.swap = l then 2 else 0) := by
      rintro ⟨a, b⟩ ⟨c, d⟩
      --> a b c d : Fin 23
      --> ⊢ ((DD ψ (φ (a, b).1) (φ (a, b).2)) (φ (c, d).1)) (φ (c, d).2) = (if (a, b) = (c, d) then 4 else 0) - if (a, b).swap = (c, d) then 2 else 0
      simp only [DD_def, f, EE_ip, g, o, Prod.swap, Prod.mk.injEq]; /-> ⊢ (((if a = c then 2 else 0) * if d = b then 2 else 0) - (if a = d then 1 else 0) * if b = c then 2 else 0) = (if a = c ∧ b = d then 4 else 0) - if b = c ∧ a = d then 2 else 0 -/ grind
    simp only [d, mul_sub, sum_sub_distrib, mul_ite, mul_zero, sum_ite_eq, mem_univ, if_true]
    --> ⊢ ∑ x, (ip (tn (φ x.1) (φ x.2))) (… (tn (φ x.1) (φ x.2))) * 4 - ∑ x, (ip (tn (φ x.1) (φ x.2))) (… (tn (φ x.swap.1) (φ x.swap.2))) * 2 = hf2 φ (mu (fun x => v (d2 x.1.ofLp x.2.ofLp)) hv)
    simp only [hf2, Fintype.sum_prod_type, sum_sub_distrib, Prod.swap, mul_comm]
  --> ⊢ ∀ (i j : Fin 46) (ne : i ≠ j) (x : Fin 46 → Space), (ip (sl2 ne x ψ)) (… (sl2 ne x ψ)) = ∑ i_1, ∑ i_2, (ip (tn (φ i_1.1) (φ i_1.2))) ((mu (fun x => v (d2 x.1.ofLp x.2.ofLp)) hv) (tn (φ i_2.1) (φ i_2.2))) * ((ip (tn (φ i_1.1) (φ i_1.2))) (sl2 ne x ψ) * (ip (tn (φ i_2.1) (φ i_2.2))) (sl2 ne x ψ))
  intro i j ne x
  --> i j : Fin 46;  ne : i ≠ j;  x : Fin 46 → Space
  conv_lhs => rw [e2 i j ne x, map_sum (mu _ hv), ip_ss]
  --> ⊢ ∑ i_1, ∑ j_1, (ip (… • tn (φ i_1.1) (φ i_1.2))) ((mu (fun x => v (d2 x.1.ofLp x.2.ofLp)) hv) ((ip (tn (φ j_1.1) (φ j_1.2))) (sl2 ne x ψ) • tn (φ j_1.1) (φ j_1.2))) = ∑ i_1, ∑ i_2, (ip (tn (φ i_1.1) (φ i_1.2))) ((mu (fun x => v (d2 x.1.ofLp x.2.ofLp)) hv) (tn (φ i_2.1) (φ i_2.2))) * ((ip (tn (φ i_1.1) (φ i_1.2))) (sl2 ne x ψ) * …)
  exact sum_congr rfl fun _ _ => sum_congr rfl fun _ _ => by simp; /-> x✝³ : Fin 23 × Fin 23;  x✝² : x✝³ ∈ univ;  x✝¹ : Fin 23 × Fin 23;  x✝ : x✝¹ ∈ univ  ⊢ (ip (tn (φ x✝¹.1) (φ x✝¹.2))) (sl2 ne x ψ) * ((ip (tn (φ x✝³.1) (φ x✝³.2))) (sl2 ne x ψ) * (ip (tn (φ x✝³.1) (φ x✝³.2))) (… (tn (φ x✝¹.1) (φ x✝¹.2)))) = (ip (tn (φ x✝³.1) (φ x✝³.2))) (… (tn (φ x✝¹.1) (φ x✝¹.2))) * ((ip (tn (φ x✝³.1) (φ x✝³.2))) (sl2 ne x ψ) * (ip (tn (φ x✝¹.1) (φ x✝¹.2))) (sl2 ne x ψ)) -/ ring

def ov3 (g p q : Prim) : ℝ := pf p q * ov (p.mul q) g
lemma ip_ov3 (g p q : Prim) : ip (gs p) (ml (gs g) (gs q)) = ov3 g p q := by
  rw [ml_comm, ip_ml, ml_comm, gs_mul]; /-> ⊢ (ip (pf p q • gs (p.mul q))) (gs g) = ov3 g p q -/ simp [ip_gs, ov3]
lemma bil {M} [AddCommGroup M] [Module ℝ M] (B : M →ₗ[ℝ] M →ₗ[ℝ] ℝ) {ι κ} (r : Finset ι) (r' : Finset κ) (c : ι → ℝ) (d : κ → ℝ) (u : ι → M) (v : κ → M) :
    B (∑ i ∈ r, c i • u i) (∑ j ∈ r', d j • v j) = ∑ i ∈ r, c i * ∑ j ∈ r', d j * B (u i) (v j) := by
  rw [LinearMap.map_sum₂]; refine sum_congr rfl fun _ _ => ?_
  rw [LinearMap.map_smul₂, map_sum]; simp
lemma dens_sum {m} (r : Finset ℕ) (c : Fin m → ℕ → ℝ) (M : ℕ → ℕ → ℝ) :
    ∑ k, ∑ i ∈ r, c k i * ∑ j ∈ r, c k j * M i j = ∑ i ∈ r, ∑ j ∈ r, (∑ k, c k i * c k j) * M i j := by
  simp only [mul_sum, sum_mul, mul_assoc]; rw [sum_comm]; /-> ⊢ ∑ y ∈ r, ∑ x, ∑ i ∈ r, c x y * (c x i * M y i) = ∑ x ∈ r, ∑ x_1 ∈ r, ∑ x_2, c x_2 x * (c x_2 x_1 * M x x_1) -/ exact sum_congr rfl fun _ _ => sum_comm

def TI (f : ℝ → ℝ) (v : ℝ) : Prop := IntegrableOn f (Set.Ioi 0) ∧ 2 / √π * ∫ t in Set.Ioi 0, f t = v
lemma TI.mul {f v} (h : TI f v) (c : ℝ) : TI (fun t => c * f t) (c * v) := ⟨h.1.const_mul c, by rw [integral_const_mul, ← h.2]; /-> ⊢ 2 / √π * (c * ∫ (a : ℝ) in Set.Ioi 0, f a) = c * (2 / √π * ∫ (t : ℝ) in Set.Ioi 0, f t) -/ ring⟩
lemma TI.sum {ι} (s : Finset ι) {f : ι → ℝ → ℝ} {v : ι → ℝ} (h : ∀ i, TI (f i) (v i)) : TI (fun t => ∑ i ∈ s, f i t) (∑ i ∈ s, v i) := …  -- left out, as it's much like another proof
lemma coul_sum {ι} (s : Finset ι) (ψ : V N) (d : ι → (Fin N → Space) → ℝ) (md : ∀ i, Measurable (d i)) (d0 : ∀ i ∈ s, ∀ᵐ x, 0 < d i x)
    {g v} (T : TI g v) (h : ∀ t, 0 < t → ∑ i ∈ s, ∫ x, ψ x ^ 2 * exp (-d i x * t ^ 2) = g t) :
    Lf (fun x => ψ x ^ 2) (fun x => ∑ i ∈ s, 1 / √(d i x)) v := by
  have le : ∀ i ∈ s, ∀ t, 0 < t → ∫ x, ψ x ^ 2 * exp (-d i x * t ^ 2) ≤ g t := fun i hi t ht =>
    h t ht ▸ single_le_sum (f := fun i => ∫ x, ψ x ^ 2 * exp (-d i x * t ^ 2)) (fun _ _ => by positivity) hi
  refine (Lf.sum s fun i hi => coul_tail (sq_int ψ) (fun _ => sq_nonneg _) (md i) (d0 i hi) le_rfl T.1 (le i hi)).congr (by simp) ?_
  --> ⊢ ∑ i ∈ s, 2 / √π * ∫ (t : ℝ) in Set.Ioi 0, ∫ (x : Fin N → Space), ψ.f x ^ 2 * rexp (-d i x * t ^ 2) = v
  rw [← mul_sum, ← integral_finset_sum, ← T.2, setIntegral_congr_fun measurableSet_Ioi h]
  --> ⊢ ∀ i ∈ s, Integrable (fun t => …) (volume.restrict (Set.Ioi 0))
  refine fun i hi => T.1.mono' ?_ ((ae_restrict_mem measurableSet_Ioi).mono fun t ht => by rw [norm_of_nonneg (by positivity)]; /-> i : ι;  hi : i ∈ s;  t : ℝ;  ht : t ∈ Set.Ioi 0  ⊢ ∫ (x : Fin N → Space), ψ.f x ^ 2 * rexp (-d i x * t ^ 2) ≤ g t -/ exact le i hi t ht)
  --> i : ι;  hi : i ∈ s  ⊢ AEStronglyMeasurable … (volume.restrict (Set.Ioi 0))
  have := ψ.dom.1; have := md i
  --> this✝ : Measurable ψ.f;  this : Measurable (d i)
  exact (Measurable.stronglyMeasurable (f := fun p : ℝ × (Fin N → Space) => ψ p.2 ^ 2 * exp (-d i p.2 * p.1 ^ 2)) (by fun_prop)).integral_prod_right'.aestronglyMeasurable

lemma tn_sum (r r' : Finset ℕ) (c d : ℕ → ℝ) (u v : ℕ → A) :
    tn (∑ i ∈ r, c i • u i) (∑ j ∈ r', d j • v j) = ∑ p ∈ r ×ˢ r', (c p.1 * d p.2) • tn (u p.1) (v p.2) := by
  ext x; /-> x : Space × Space  ⊢ (tn (∑ i ∈ r, c i • u i) (∑ j ∈ r', d j • v j)).f x = (∑ p ∈ r ×ˢ r', …).f x -/ simp [sum_mul_sum, sum_product, mul_mul_mul_comm]

def eri (a b c d : Prim) : ℝ := ov a b * ov c d * er √(red (a.a + b.a) (c.a + d.a)) (d2 (a.mul b).c (c.mul d).c)
lemma upper (na Z R) (n : ℕ) (p : ℕ → Prim) (c : Fin 23 → ℕ → ℝ) (D : ℕ → ℕ → ℝ) (hD : ∀ i j, ∑ k, c k i * c k j = D i j)
    (o : ∀ k l, ∑ i ∈ range n, c k i * ∑ j ∈ range n, c l j * ov (p i) (p j) = if k = l then 1 else 0) {u : ℝ}
    (hu : 2 * ∑ i ∈ range n, ∑ j ∈ range n, D i j * kin (p i) (p j) +
      (1 / 2 * ∑ i ∈ range n, ∑ k ∈ range n, ∑ j ∈ range n, ∑ l ∈ range n, (4 * (D i j * D k l) - 2 * (D i l * D k j)) * eri (p i) (p j) (p k) (p l)
      - ∑ a ∈ range na, Z a * (2 * ∑ i ∈ range n, ∑ j ∈ range n, D i j * (ov (p i) (p j) * er √((p i).a + (p j).a) (d2 ((p i).mul (p j)).c (R a))))
      + ENN na Z R) < u) :
    ∃ f, (molecule 46 23 (nucl na Z R)).IsState f ∧ (molecule 46 23 (nucl na Z R)).energy f < u := by
  obtain ⟨ψ, dψ, hd, s, pa, n1, hk, h1, h2⟩ := slater' (fun k => ∑ i ∈ range n, c k i • gs (p i)) (fun k => ∑ i ∈ range n, c k i • dg (p i))
    (fun k => Der.sum _ fun i => (der_gs _).smul _) (fun k => Sm.sum _ _ fun i => sm_gs _) (by simpa only [bil, ip_gs] using o)
  --> ψ : V 46;  dψ : Fin 46 → Fin 3 → V 46;  hd : DerN ψ dψ;  s : Sm ψ;  pa : Pauli 23 ψ.f
  --> n1 : (ip ψ) ψ = 1
  --> hk : ∑ i, KE dψ i = 2 * ∑ k, (TT (∑ i ∈ range n, c k i • dg (p i))) (∑ i ∈ range n, c k i • dg (p i))
  --> h1 : ∀ (g : A), ∑ i, (U1 ψ i) g = 2 * ∑ k, (ip (∑ i ∈ range n, c k i • gs (p i))) ((ml g) (∑ i ∈ range n, c k i • gs (p i)))
  --> h2 : ∀ (v : ℝ → ℝ) (h : Bv v), VV v ψ = hf2 (fun k => ∑ i ∈ range n, c k i • gs (p i)) (mu (fun x => v (d2 x.1.ofLp x.2.ofLp)) h)
  simp only [bil, TT_gs, dens_sum, hD] at hk
  --> hk : ∑ i, KE dψ i = 2 * ∑ x ∈ range n, ∑ x_1 ∈ range n, D x x_1 * kin (p x) (p x_1)
  rw [← hk] at hu
  --> hu : ∑ i, KE dψ i + … < u
  refine cutoff 23 _ hd s n1 pa ?_ hu
  --> ⊢ Lf (fun x => ψ.f x ^ 2) (molecule 46 23 (nucl na Z R)).potential (1 / 2 * ∑ i ∈ range n, ∑ k ∈ range n, ∑ j ∈ range n, ∑ l ∈ range n, (4 * (D i j * D k l) - 2 * (D i l * D k j)) * eri (p i) (p j) (p k) (p l) - ∑ a ∈ range na, Z a * (2 * ∑ i ∈ range n, ∑ j ∈ range n, D i j * (ov (p i) (p j) * er (√((p i).a + (p j).a)) (d2 ((p i).mul (p j)).c (R a)))) + ENN na Z R)
  rw [funext (pot_eq 23 na Z R)]
  --> ⊢ Lf (fun x => ψ.f x ^ 2) (fun x => 1 / 2 * ∑ i, ∑ j ∈ univ.erase i, 1 / √(d2 (x i).ofLp (x j).ofLp) - ∑ a ∈ range na, Z a * ∑ i, 1 / √(d2 (x i).ofLp (R a)) + ENN na Z R) …
  refine ((Lf.mul _ ?_).sub (Lf.sum _ fun a _ => Lf.mul _ ?_)).add (lf_const n1 _)
  --> ⊢ Lf (fun x => ψ.f x ^ 2) (fun x => …) (∑ i ∈ range n, …)
  · simp only [sum_sigma' (univ : Finset (Fin 46))]
    --> ⊢ Lf (fun x => ψ.f x ^ 2) (fun x => ∑ x_1 ∈ univ.sigma univ.erase, 1 / √(d2 (x x_1.fst).ofLp (x x_1.snd).ofLp)) …
    refine coul_sum _ ψ (fun (i : Σ _ : Fin 46, Fin 46) x => d2 (x i.1) (x i.2)) (fun _ => by unfold d2; /-> x✝ : (_ : Fin 46) × Fin 46  ⊢ Measurable fun x => ∑ k, ((x x✝.fst).ofLp k - (x x✝.snd).ofLp k) ^ 2 -/ fun_prop)
      (fun i hi => ae_ee (ne_of_mem_erase (mem_sigma.1 hi).2).symm)
      (TI.sum _ fun i => TI.sum _ fun k => TI.sum _ fun j => TI.sum _ fun l => (TI.mul (gk_int (red_pos ((p i).mul (p j)).ha ((p k).mul (p l)).ha) _) _).mul _) fun t ht => ?_
    --> t : ℝ;  ht : 0 < t
    --> ⊢ ∑ i ∈ univ.sigma univ.erase, ∫ (x : Fin 46 → Space), ψ.f x ^ 2 * rexp (-d2 (x i.fst).ofLp (x i.snd).ofLp * t ^ 2) = ∑ i ∈ range n, ∑ i_1 ∈ range n, ∑ i_2 ∈ range n, ∑ i_3 ∈ range n, (4 * (D i i_2 * D i_1 i_3) - 2 * (D i i_3 * D i_1 i_2)) * (ov (p i) (p i_2) * ov (p i_1) (p i_3) * gk (red ((p i).mul (p i_2)).a ((p i_1).mul (p i_3)).a) (t ^ 2) (d2 ((p i).mul (p i_2)).c ((p i_1).mul (p i_3)).c))
    have hv : Bv fun d => exp (-d * t ^ 2) := ⟨by unfold d2; fun_prop, 1, zero_le_one, fun x => by have := d2_nn x.1 x.2; simp; /-> x : Space × Space;  this : 0 ≤ d2 x.1.ofLp x.2.ofLp  ⊢ 0 ≤ d2 x.1.ofLp x.2.ofLp * t ^ 2 -/ positivity⟩
    rw [sum_sigma]; refine (h2 _ hv).trans ?_
    --> ⊢ hf2 (fun k => ∑ i ∈ range n, c k i • gs (p i)) (mu (fun x => rexp (-d2 x.1.ofLp x.2.ofLp * t ^ 2)) hv) = …
    have m : ∀ a b c d : Prim, ip (tn (gs a) (gs c)) (mu _ hv (tn (gs b) (gs d))) =
        ov a b * ov c d * gk (red (a.mul b).a (c.mul d).a) (t ^ 2) (d2 (a.mul b).c (c.mul d).c) := fun a b c d => by
      --> hD : ∀ (i j : ℕ), ∑ k, c✝ k i * c✝ k j = D i j
      --> o : ∀ (k l : Fin 23), ∑ i ∈ range n, c✝ k i * ∑ j ∈ range n, c✝ l j * ov (p i) (p j) = if k = l then 1 else 0
      --> h1 : ∀ (g : A), ∑ i, (U1 ψ i) g = 2 * ∑ k, (ip (∑ i ∈ range n, c✝ k i • gs (p i))) ((ml g) (∑ i ∈ range n, c✝ k i • gs (p i)))
      --> h2 : ∀ (v : ℝ → ℝ) (h : Bv v), VV v ψ = hf2 (fun k => ∑ i ∈ range n, c✝ k i • gs (p i)) …
      --> a b c d : Prim
      --> ⊢ (ip (tn (gs a) (gs c))) ((mu (fun x => (fun d => rexp (-d * t ^ 2)) (d2 x.1.ofLp x.2.ofLp)) hv) (tn (gs b) (gs d))) = ov a b * ov c d * gk (red (a.mul b).a (c.mul d).a) (t ^ 2) (d2 (a.mul b).c (c.mul d).c)
      have := (OI_gs 1 (fun _ => 1) (fun _ => t ^ 2) (m := 0) (fun _ _ => by positivity) a.ha.le b.ha.le c.ha.le d.ha.le).2
      --> this : ∫ (x : Space × Space), (fun x => Om 1 (fun x => 1) (fun x => t ^ 2) (d2 x.1.ofLp x.2.ofLp)) x * (fun x => (tn (gs a) (gs c)).f x * (tn (gs b) (gs d)).f x) x = om 1 (fun x => 1) (fun x => t ^ 2) a b c d
      simp only [om, Om, sum_range_one, one_mul] at this
      --> this : ∫ (x : Space × Space), rexp (-(t ^ 2 * d2 x.1.ofLp x.2.ofLp)) * ((tn (gs a) (gs c)).f x * (tn (gs b) (gs d)).f x) = ov a b * ov c d * gk (red (a.a + b.a) (c.a + d.a)) (t ^ 2) (d2 (a.mul b).c (c.mul d).c)
      refine Eq.trans ?_ this
      --> ⊢ … = ∫ (x : Space × Space), rexp (-(t ^ 2 * d2 x.1.ofLp x.2.ofLp)) * ((tn (gs a) (gs c)).f x * (tn (gs b) (gs d)).f x)
      rw [ip_def]; congr 1; ext x; simp [mu]; /-> x : Space × Space  ⊢ (gs a).f x.1 * (gs c).f x.2 * (rexp (-(d2 x.1.ofLp x.2.ofLp * t ^ 2)) * ((gs b).f x.1 * (gs d).f x.2)) = … * ((gs a).f x.1 * (gs c).f x.2 * ((gs b).f x.1 * (gs d).f x.2)) -/ ring_nf
    --> m : ∀ (a b c d : Prim), (ip (tn (gs a) (gs c))) ((mu (fun x => (fun d => rexp (-d * t ^ 2)) (d2 x.1.ofLp x.2.ofLp)) hv) (tn (gs b) (gs d))) = ov a b * ov c d * gk (red (a.mul b).a (c.mul d).a) (t ^ 2) (d2 (a.mul b).c (c.mul d).c)
    simp only [hf2, tn_sum, map_sum (mu _ hv), map_smul (mu _ hv), bil, m]
    simp only [← sum_product' (range n) (range n), mul_sum, ← sum_sub_distrib]
    simp only [sum_comm (s := (univ : Finset (Fin 23))) (t := range n ×ˢ range n)]
    refine sum_congr rfl fun x _ => sum_congr rfl fun y _ => ?_
    --> x : ℕ × ℕ;  x✝¹ : x ∈ range n ×ˢ range n;  y : ℕ × ℕ;  x✝ : y ∈ range n ×ˢ range n  ⊢ (long)
    rw [← hD, ← hD, ← hD, ← hD, sum_mul_sum, sum_mul_sum]
    simp only [mul_sum, ← sum_sub_distrib, sum_mul]
    exact sum_congr rfl fun _ _ => sum_congr rfl fun _ _ => by ring
  --> a : ℕ;  x✝ : a ∈ range na  ⊢ Lf (fun x => ψ.f x ^ 2) (fun x => ∑ i, 1 / √(d2 (x i).ofLp (R a))) …
  refine coul_sum _ ψ (fun i x => d2 (x i) (R a)) (fun _ => by unfold d2; fun_prop) (fun i _ => ae_nuc i _)
    ((TI.sum _ fun i => TI.sum _ fun j => (TI.mul (gk_int ((p i).mul (p j)).ha _) _).mul _).mul _) fun t ht => ?_
  --> t : ℝ;  ht : 0 < t
  --> ⊢ ∑ i, ∫ (x : Fin 46 → Space), ψ.f x ^ 2 * rexp (-d2 (x i).ofLp (R a) * t ^ 2) = 2 * ∑ i ∈ range n, ∑ i_1 ∈ range n, D i i_1 * (ov (p i) (p i_1) * gk ((p i).mul (p i_1)).a (t ^ 2) (d2 ((p i).mul (p i_1)).c (R a)))
  simp only [U1_gs _ _ _ ht, h1, map_sum (ml _), map_smul (ml _), bil, ip_ov3, dens_sum, hD]
  --> ⊢ 2 * ∑ x ∈ range n, ∑ x_1 ∈ range n, D x x_1 * ov3 { a := t ^ 2, ha := ⋯, c := R a } (p x) (p x_1) = …
  congr 1; refine sum_congr rfl fun i _ => sum_congr rfl fun j _ => ?_
  --> i : ℕ;  x✝¹ : i ∈ range n;  j : ℕ;  x✝ : j ∈ range n
  --> ⊢ D i j * ov3 { a := t ^ 2, ha := ⋯, c := R a } (p i) (p j) = D i j * (ov (p i) (p j) * gk ((p i).mul (p j)).a (t ^ 2) (d2 ((p i).mul (p j)).c (R a)))
  have := gk_one (γ := t ^ 2) ((p i).mul (p j)).ha (by have := ((p i).mul (p j)).ha; positivity) (d2 ((p i).mul (p j)).c (R a))
  --> this : vol (((p i).mul (p j)).a + t ^ 2) * rexp (-red ((p i).mul (p j)).a (t ^ 2) * d2 ((p i).mul (p j)).c (R a)) = vol ((p i).mul (p j)).a * gk ((p i).mul (p j)).a (t ^ 2) (d2 ((p i).mul (p j)).c (R a))
  congr 1; rw [ov3, ov, ov, mul_comm _ (pf (p i) _), mul_assoc]; congr 1
  --> ⊢ vol (((p i).mul (p j)).a + { a := t ^ 2, ha := ⋯, c := R a }.a) * pf ((p i).mul (p j)) { a := t ^ 2, ha := ⋯, c := R a } = vol ((p i).a + (p j).a) * …
  rw [neg_mul] at this; /-> this : vol (((p i).mul (p j)).a + t ^ 2) * rexp (-(red ((p i).mul (p j)).a (t ^ 2) * d2 ((p i).mul (p j)).c (R a))) = … -/ exact this

end Q
end

noncomputable section
namespace Q
open MeasureTheory Finset Function Real Filter Topology

def ph (ξ x : Space) : ℂ := Complex.exp ((inner ℝ x ξ : ℝ) * Complex.I)
lemma norm_ph (ξ x) : ‖ph ξ x‖ = 1 := Complex.norm_exp_ofReal_mul_I _
def FT (f : A) (ξ : Space) : ℂ := ∫ x, f x • ph ξ x
lemma int_ph (f : A) (ξ) : Integrable fun x => f x • ph ξ x :=
  f.dom.int.smul_bdd 1 (by unfold ph; fun_prop) (.of_forall fun _ => (norm_ph _ _).le)
lemma FT_der {f df} (h : Der f df) (k ξ) : FT (df k) ξ = -((ξ k : ℝ) * Complex.I * FT f ξ) := by
  have e : (fun x => f x • ((ξ k : ℝ) * Complex.I * ph ξ x)) = fun x => (ξ k : ℝ) * Complex.I * (f x • ph ξ x) := by ext; simp; /-> ⊢ ↑(f.f x✝) * (↑(ξ.ofLp k) * Complex.I * ph ξ x✝) = ↑(ξ.ofLp k) * Complex.I * (↑(f.f x✝) * ph ξ x✝) -/ ring
  have := integral_bilinear_hasLineDerivAt_right_eq_neg_left_of_integrable (B := ContinuousLinearMap.lsmul ℝ ℝ (E := ℂ)) (μ := volume) (v := EuclideanSpace.single k 1)
    (f := f.f) (f' := (df k).f) (g := ph ξ) (g' := fun x => (ξ k : ℝ) * Complex.I * ph ξ x) (int_ph _ _)
    (by simp only [ContinuousLinearMap.lsmul_apply, e]; exact (int_ph _ _).const_mul _) (int_ph _ _) (fun x _ => h k x) (fun x _ => by
      --> x : Space;  x✝ : x ∈ tsupport f.f
      --> ⊢ HasLineDerivAt ℝ (ph ξ) (↑(ξ.ofLp k) * Complex.I * ph ξ x) x (EuclideanSpace.single k 1)
      unfold HasLineDerivAt
      --> ⊢ HasDerivAt (fun t => ph ξ (x + t • EuclideanSpace.single k 1)) (↑(ξ.ofLp k) * Complex.I * ph ξ x) 0
      convert! (((((hasDerivAt_id (0 : ℝ)).mul_const (ξ k)).const_add (inner ℝ x ξ)).ofReal_comp).mul_const Complex.I).cexp using 1
      --> ⊢ … = fun x_1 => Complex.exp (↑(inner ℝ x ξ + id x_1 * ξ.ofLp k) * Complex.I)
      · ext t; /-> t : ℝ  ⊢ ph ξ (x + t • EuclideanSpace.single k 1) = Complex.exp (↑(inner ℝ x ξ + id t * ξ.ofLp k) * Complex.I) -/ simp [ph, inner_add_left, inner_smul_left, EuclideanSpace.inner_single_left]
      --> ⊢ ↑(ξ.ofLp k) * Complex.I * ph ξ x = Complex.exp (↑(inner ℝ x ξ + id 0 * ξ.ofLp k) * Complex.I) * (↑(1 * ξ.ofLp k) * Complex.I)
      · simp [ph]; /-> ⊢ ↑(ξ.ofLp k) * Complex.I * Complex.exp (↑(inner ℝ x ξ) * Complex.I) = Complex.exp (↑(inner ℝ x ξ) * Complex.I) * (↑(ξ.ofLp k) * Complex.I) -/ ring)
  --> this : ∫ (x : Space), ((ContinuousLinearMap.lsmul ℝ ℝ) (f.f x)) (↑(ξ.ofLp k) * Complex.I * ph ξ x) = -∫ (x : Space), ((ContinuousLinearMap.lsmul ℝ ℝ) ((df k).f x)) (ph ξ x)
  simp only [ContinuousLinearMap.lsmul_apply, e, integral_const_mul] at this
  --> this : ↑(ξ.ofLp k) * Complex.I * ∫ (a : Space), f.f a • ph ξ a = -∫ (x : Space), (df k).f x • ph ξ x
  rw [FT, FT, this, neg_neg]
def KB (α : ℝ) (f g : A) : ℝ := ∫ p : Space × Space, tn f g p * exp (-α * d2 p.1 p.2)
def gf (α : ℝ) (ξ : Space) : ℝ := exp (-(4 * α)⁻¹ * ‖ξ‖ ^ 2)
lemma parseval {α : ℝ} (hα : 0 < α) (f g : A) :
    HI (fun ξ => gf α ξ * (FT f ξ * (starRingEnd ℂ) (FT g ξ)).re) (8 * π ^ 3 * (KB α f g / vol α)) := by
  have hb : 0 < (4 * α)⁻¹ := by positivity
  have Ig : Integrable (gf α) := (gs ⟨_, hb, (0 : Space)⟩).dom.int.congr (.of_forall fun x => by rw [gs_apply, d2_norm, sub_zero]; /-> x : Space  ⊢ rexp (-{ a := (4 * α)⁻¹, ha := hb, c := WithLp.ofLp 0 }.a * ‖x‖ ^ 2) = gf α x -/ rfl)
  have I : Integrable (uncurry fun (ξ : Space) (p : Space × Space) => (gf α ξ * tn f g p) • ph ξ (p.1 - p.2)) (volume.prod volume) :=
    (Ig.mul_prod (tn f g).dom.int).smul_bdd 1 (by unfold ph; fun_prop) (.of_forall fun _ => (norm_ph _ _).le)
  have e1 : ∀ ξ, ∫ p : Space × Space, (gf α ξ * tn f g p) • ph ξ (p.1 - p.2) = gf α ξ * (FT f ξ * (starRingEnd ℂ) (FT g ξ)) := fun ξ => by
    --> ξ : Space
    --> ⊢ ∫ (p : Space × Space), (gf α ξ * (tn f g).f p) • ph ξ (p.1 - p.2) = ↑(gf α ξ) * (FT f ξ * (starRingEnd ℂ) (FT g ξ))
    rw [FT, FT, ← integral_conj, ← integral_prod_mul, ← integral_const_mul]; congr 1; ext p
    --> p : Space × Space  ⊢ … = ↑(gf α ξ) * (f.f p.1 • ph ξ p.1 * (starRingEnd ℂ) (g.f p.2 • ph ξ p.2))
    simp [ph, inner_sub_left, ← Complex.exp_conj, sub_mul, Complex.exp_sub, Complex.exp_neg]; /-> ⊢ ↑(gf α ξ) * (↑(f.f p.1) * ↑(g.f p.2)) * (Complex.exp (↑(inner ℝ p.1 ξ) * Complex.I) / Complex.exp (↑(inner ℝ p.2 ξ) * Complex.I)) = ↑(gf α ξ) * (↑(f.f p.1) * Complex.exp (↑(inner ℝ p.1 ξ) * Complex.I) * (↑(g.f p.2) * (Complex.exp (↑(inner ℝ p.2 ξ) * Complex.I))⁻¹)) -/ ring
  have e2 : ∀ p : Space × Space, ∫ ξ, (gf α ξ * tn f g p) • ph ξ (p.1 - p.2) = (vol (4 * α)⁻¹ * (tn f g p * exp (-α * d2 p.1 p.2)) : ℝ) := fun p => by
    --> p : Space × Space
    --> ⊢ ∫ (ξ : Space), (gf α ξ * (tn f g).f p) • ph ξ (p.1 - p.2) = ↑(vol (4 * α)⁻¹ * ((tn f g).f p * rexp (-α * d2 p.1.ofLp p.2.ofLp)))
    have := GaussianFourier.integral_cexp_neg_mul_sq_norm_add (b := ((4 * α)⁻¹ : ℝ)) hb Complex.I (p.1 - p.2)
    --> this : ∫ (v : Space), Complex.exp (-↑(4 * α)⁻¹ * ↑‖v‖ ^ 2 + Complex.I * ↑(inner ℝ (p.1 - p.2) v)) = (↑π / ↑(4 * α)⁻¹) ^ (↑(Module.finrank ℝ Space) / 2) * Complex.exp (Complex.I ^ 2 * ↑‖p.1 - p.2‖ ^ 2 / (4 * ↑(4 * α)⁻¹))
    have v : (π / ((4 * α)⁻¹ : ℝ) : ℂ) ^ (Module.finrank ℝ Space / 2 : ℂ) = vol (4 * α)⁻¹ := by
      rw [vol, sqrt_eq_rpow, ← rpow_natCast, ← rpow_mul (by positivity), Complex.ofReal_cpow (by positivity)]; /-> ⊢ (↑π / ↑(4 * α)⁻¹) ^ (↑(Module.finrank ℝ Space) / 2) = ↑(π / (4 * α)⁻¹) ^ ↑(1 / 2 * ↑3) -/ norm_num
    rw [v] at this
    --> this : … = ↑(vol (4 * α)⁻¹) * …
    refine Eq.trans ?_ ((congrArg (fun z : ℂ => tn f g p * z) this).trans ?_)
    --> ⊢ … = ↑((tn f g).f p) * ∫ (v : Space), Complex.exp (-↑(4 * α)⁻¹ * ↑‖v‖ ^ 2 + Complex.I * ↑(inner ℝ (p.1 - p.2) v))
    · rw [← integral_const_mul]; congr 1; ext ξ; simp [gf, ph, Complex.exp_add]; /-> ξ : Space  ⊢ Complex.exp (-((↑α)⁻¹ * 4⁻¹ * ↑‖ξ‖ ^ 2)) * (↑(f.f p.1) * ↑(g.f p.2)) * Complex.exp (↑(inner ℝ (p.1 - p.2) ξ) * Complex.I) = ↑(f.f p.1) * ↑(g.f p.2) * (Complex.exp (-((↑α)⁻¹ * 4⁻¹ * ↑‖ξ‖ ^ 2)) * Complex.exp (Complex.I * ↑(inner ℝ (p.1 - p.2) ξ))) -/ ring_nf
    --> ⊢ ↑((tn f g).f p) * (↑(vol (4 * α)⁻¹) * Complex.exp (Complex.I ^ 2 * ↑‖p.1 - p.2‖ ^ 2 / (4 * ↑(4 * α)⁻¹))) = …
    · have : (α : ℂ) ≠ 0 := by exact_mod_cast hα.ne'
      rw [d2_norm]; push_cast; rw [mul_left_comm]; congr 3; rw [Complex.I_sq]; /-> ⊢ -1 * ↑‖p.1 - p.2‖ ^ 2 / (4 * (4 * ↑α)⁻¹) = -↑α * ↑‖p.1 - p.2‖ ^ 2 -/ field_simp
  have J := I.integral_prod_left
  --> J : Integrable (fun x => ∫ (y : Space × Space), uncurry (fun ξ p => (gf α ξ * (tn f g).f p) • ph ξ (p.1 - p.2)) (x, y)) volume
  have S := integral_integral_swap I
  --> S : ∫ (x : Space) (y : Space × Space), (gf α x * (tn f g).f y) • ph x (y.1 - y.2) = ∫ (y : Space × Space) (x : Space), (gf α x * (tn f g).f y) • ph x (y.1 - y.2)
  simp only [uncurry, e1, e2] at J S
  --> J : Integrable (fun x => ↑(gf α x) * (FT f x * (starRingEnd ℂ) (FT g x))) volume
  --> S : ∫ (x : Space), ↑(gf α x) * (FT f x * (starRingEnd ℂ) (FT g x)) = ∫ (y : Space × Space), ↑(vol (4 * α)⁻¹ * ((tn f g).f y * rexp (-α * d2 y.1.ofLp y.2.ofLp)))
  have v : vol (4 * α)⁻¹ = 8 * π ^ 3 / vol α := by
    rw [eq_div_iff (vol_pos hα).ne', vol, vol, ← mul_pow, ← sqrt_mul (by positivity), show π / (4 * α)⁻¹ * (π / α) = (2 * π) ^ 2 by field_simp; ring, sqrt_sq (by positivity)]; /-> ⊢ (2 * π) ^ 3 = 8 * π ^ 3 -/ ring
  simp only [← Complex.re_ofReal_mul]
  --> ⊢ HI (fun ξ => (↑(gf α ξ) * (FT f ξ * (starRingEnd ℂ) (FT g ξ))).re) (8 * π ^ 3 * (KB α f g / vol α))
  refine ⟨J.re, (integral_re J).trans ?_⟩
  --> ⊢ RCLike.re (∫ (x : Space), ↑(gf α x) * (FT f x * (starRingEnd ℂ) (FT g x))) = 8 * π ^ 3 * (KB α f g / vol α)
  rw [S, integral_complex_ofReal, integral_const_mul, v]; rw [RCLike.re_to_complex, Complex.ofReal_re, KB]; /-> ⊢ 8 * π ^ 3 / vol α * ∫ (a : Space × Space), (tn f g).f a * rexp (-α * d2 a.1.ofLp a.2.ofLp) = 8 * π ^ 3 * ((∫ (p : Space × Space), (tn f g).f p * rexp (-α * d2 p.1.ofLp p.2.ofLp)) / vol α) -/ ring

lemma KB_int {α : ℝ} (hα : 0 ≤ α) (f g : A) : Integrable fun p : Space × Space => tn f g p * exp (-α * d2 p.1 p.2) :=
  (tn f g).dom.int.mul_bdd (c := 1) (by unfold d2; fun_prop) (.of_forall fun p => by have := d2_nn p.1 p.2; simp; /-> this : 0 ≤ d2 p.1.ofLp p.2.ofLp  ⊢ 0 ≤ α * d2 p.1.ofLp p.2.ofLp -/ positivity)
lemma KB_iter {α : ℝ} (hα : 0 ≤ α) (f g : A) : KB α f g = ∫ x : Space, f x * ∫ y : Space, g y * exp (-α * d2 y x) := by
  refine (integral_prod _ (KB_int hα f g)).trans ?_
  --> ⊢ ∫ (x : Space) (y : Space), (tn f g).f (x, y) * rexp (-α * d2 (x, y).1.ofLp (x, y).2.ofLp) = …
  simp only [tn_apply, mul_assoc, integral_const_mul]; congr 1; ext x; /-> x : Space  ⊢ f.f x * ∫ (a : Space), g.f a * rexp (-α * d2 x.ofLp a.ofLp) = … -/ simp only [d2_comm x]
def g0 : A := (vol 1)⁻¹ • gs ⟨1, one_pos, (0 : Space)⟩
lemma g0_II : ∫ z, g0 z = 1 := by rw [← II_def, g0, map_smul, II_gs]; /-> ⊢ (vol 1)⁻¹ • vol { a := 1, ha := g0._proof_1, c := WithLp.ofLp 0 }.a = 1 -/ exact inv_mul_cancel₀ (vol_pos one_pos).ne'
def Bsh (f g : A) (t : ℝ) : ℝ := ∫ p : Space × Space, tn f g0 p * g (p.1 + t • p.2)
lemma Bsh_int (f g : A) (t : ℝ) : Integrable fun p : Space × Space => tn f g0 p * g (p.1 + t • p.2) :=
  ((g.bd.comp (g := fun p : Space × Space => p.1 + t • p.2) (by fun_prop)).mul (tn f g0).dom).int.congr (.of_forall fun _ => mul_comm _ _)
lemma KB_sh {t : ℝ} (ht : 0 < t) (f g : A) : KB (t ^ 2)⁻¹ f g / vol (t ^ 2)⁻¹ = Bsh f g t := by
  rw [KB_iter (by positivity), ← integral_div]; refine Eq.trans ?_ (integral_prod _ (Bsh_int f g t)).symm
  --> ⊢ ∫ (a : Space), (f.f a * ∫ (y : Space), g.f y * rexp (-(t ^ 2)⁻¹ * d2 y.ofLp a.ofLp)) / vol (t ^ 2)⁻¹ = ∫ (x : Space) (y : Space), (tn f g0).f (x, y) * g.f ((x, y).1 + t • (x, y).2)
  congr 1; ext x
  --> x : Space
  --> ⊢ (f.f x * ∫ (y : Space), g.f y * rexp (-(t ^ 2)⁻¹ * d2 y.ofLp x.ofLp)) / vol (t ^ 2)⁻¹ = ∫ (y : Space), …
  have := Measure.integral_comp_smul_of_nonneg volume (fun y : Space => g (x + y) * exp (-(t ^ 2)⁻¹ * d2 (x + y : Space) x)) t (hR := ht.le)
  --> this : ∫ (x_1 : Space), g.f (x + t • x_1) * rexp (-(t ^ 2)⁻¹ * d2 (x + t • x_1).ofLp x.ofLp) = (t ^ Module.finrank ℝ Space)⁻¹ • ∫ (x_1 : Space), g.f (x + x_1) * rexp (-(t ^ 2)⁻¹ * d2 (x + x_1).ofLp x.ofLp)
  rw [integral_add_left_eq_self (fun y : Space => g y * exp (-(t ^ 2)⁻¹ * d2 y x))] at this
  --> this : … = (t ^ Module.finrank ℝ Space)⁻¹ • ∫ (x_1 : Space), g.f x_1 * rexp (-(t ^ 2)⁻¹ * d2 x_1.ofLp x.ofLp) ∂volume
  have v : vol (t ^ 2)⁻¹ = vol 1 * t ^ 3 := by simp [vol, sqrt_mul pi_pos.le, sqrt_sq ht.le, mul_pow]
  refine Eq.trans ?_ ((congrArg (f x * (vol 1)⁻¹ * ·) this.symm).trans ?_)
  --> ⊢ … = f.f x * (vol 1)⁻¹ * (t ^ Module.finrank ℝ Space)⁻¹ • ∫ (x_1 : Space), g.f x_1 * rexp (-(t ^ 2)⁻¹ * d2 x_1.ofLp x.ofLp) ∂volume
  · simp [v]; /-> ⊢ (f.f x * ∫ (y : Space), g.f y * rexp (-((t ^ 2)⁻¹ * d2 y.ofLp x.ofLp))) / (vol 1 * t ^ 3) = f.f x * (vol 1)⁻¹ * ((t ^ 3)⁻¹ * ∫ (y : Space), g.f y * rexp (-((t ^ 2)⁻¹ * d2 y.ofLp x.ofLp)) ∂volume) -/ ring
  --> ⊢ f.f x * (vol 1)⁻¹ * ∫ (x_1 : Space), g.f (x + t • x_1) * rexp (-(t ^ 2)⁻¹ * d2 (x + t • x_1).ofLp x.ofLp) = …
  rw [← integral_const_mul]; congr 1; ext z
  --> z : Space
  --> ⊢ f.f x * (vol 1)⁻¹ * (g.f (x + t • z) * rexp (-(t ^ 2)⁻¹ * d2 (x + t • z).ofLp x.ofLp)) = (tn f g0).f (x, z) * g.f ((x, z).1 + t • (x, z).2)
  simp only [tn_apply, g0, DS.smul_apply, gs_apply, d2_norm]
  --> ⊢ f.f x * (vol 1)⁻¹ * (g.f (x + t • z) * rexp (-(t ^ 2)⁻¹ * ‖x + t • z - x‖ ^ 2)) = f.f x * ((vol 1)⁻¹ * rexp (-1 * ‖z - 0‖ ^ 2)) * g.f (x + t • z)
  simp [norm_smul, mul_pow, ht.ne']; /-> ⊢ f.f x * (vol 1)⁻¹ * (g.f (x + t • z) * rexp (-‖z‖ ^ 2)) = f.f x * ((vol 1)⁻¹ * rexp (-‖z‖ ^ 2)) * g.f (x + t • z) -/ ring
lemma Bsh_le (f : A) (t) : Bsh f f t ≤ ip f f := by
  rw [← mul_one (ip f f), ← g0_II, ← integral_const_mul]
  --> ⊢ Bsh f f t ≤ ∫ (a : Space), (ip f) f * g0.f a
  refine (integral_prod_symm _ (Bsh_int f f t)).trans_le (integral_mono (Bsh_int f f t).integral_prod_right (g0.dom.int.const_mul _) fun z => ?_)
  --> z : Space  ⊢ ∫ (x : Space), (tn f g0).f (x, z) * f.f ((x, z).1 + t • (x, z).2) ≤ (ip f) f * g0.f z
  simp only [tn_apply, mul_right_comm _ (g0 z), integral_mul_const]
  --> ⊢ (∫ (a : Space), f.f a * f.f (a + t • z)) * g0.f z ≤ (ip f) f * g0.f z
  refine mul_le_mul_of_nonneg_right ?_ (mul_pos (inv_pos.2 (vol_pos one_pos)) (gs_pos _ _)).le
  --> ⊢ ∫ (a : Space), f.f a * f.f (a + t • z) ≤ (ip f) f
  have I := (ml f f).dom.int
  --> I : Integrable ((ml f) f).f volume
  have := integral_mono (((f.bd.comp (measurable_add_const (t • z))).mul f.dom).int.const_mul 2) (I.add (I.comp_add_right (t • z))) fun x => by
    --> x : Space  ⊢ 2 * (f.f (x + t • z) * f.f x) ≤ (((ml f) f).f + fun t_1 => ((ml f) f).f (t_1 + t • z)) x
    simp only [Pi.add_apply, ml_apply]; /-> ⊢ 2 * (f.f (x + t • z) * f.f x) ≤ f.f x * f.f x + f.f (x + t • z) * f.f (x + t • z) -/ nlinarith [sq_nonneg (f x - f (x + t • z))]
  --> this : ∫ (x : Space), 2 * (f.f (x + t • z) * f.f x) ≤ ∫ (x : Space), (((ml f) f).f + fun t_1 => ((ml f) f).f (t_1 + t • z)) x
  rw [integral_add' I (I.comp_add_right _), integral_add_right_eq_self (ml f f).f, integral_const_mul] at this
  --> this : 2 * ∫ (a : Space), f.f (a + t • z) * f.f a ≤ (∫ (a : Space), ((ml f) f).f a) + ∫ (x : Space), ((ml f) f).f x ∂volume
  simp only [mul_comm (f (_ + _)), ml_apply, ← ip_def] at this; /-> this : 2 * ∫ (a : Space), f.f a * f.f (a + t • z) ≤ (ip f) f + (ip f) f -/ linarith

lemma kernel {r df} (h : Der r df) (cr : Continuous r) (f : A) (n : ℕ) (α c : ℕ → ℝ) {δ θ κ : ℝ} (hα : ∀ t ∈ range n, 0 < α t ∧ 0 ≤ c t) (hδ : 0 ≤ δ) (hθ : 0 ≤ θ) (hκ : 0 < κ)
    (k : ∀ x, 0 ≤ x → 1 ≤ (θ / 2 * x + κ) * (δ + ∑ t ∈ range n, c t * vol (α t) * exp (-(4 * α t)⁻¹ * x))) :
    2 * ip f r ≤ δ * ip f f + ∑ t ∈ range n, c t * KB (α t) f f + (θ * TT df df + κ * ip r r) := by
  have C : Continuous (Bsh f r) := by
    obtain ⟨-, C, -, hC⟩ := r.bd
    --> C : ℝ;  hC : ∀ (x : Space), |r.f x| ≤ C
    refine continuous_of_dominated (fun t => (Bsh_int f r t).1) (fun t => .of_forall fun x => ?_) ((tn f g0).dom.int.norm.mul_const C) (.of_forall fun x => by fun_prop)
    --> t : ℝ;  x : Space × Space  ⊢ ‖(tn f g0).f x * r.f (x.1 + t • x.2)‖ ≤ ‖(tn f g0).f x‖ * C
    rw [norm_mul]; gcongr; /-> ⊢ ‖r.f (x.1 + t • x.2)‖ ≤ C -/ exact hC _
  have z : Bsh f r 0 = ip f r := by
    simp only [Bsh, zero_smul, add_zero, tn_apply, mul_right_comm _ (g0 _)]
    --> ⊢ ∫ (p : Space × Space), f.f p.1 * r.f p.1 * g0.f p.2 = (ip f) r
    exact (integral_prod_mul (fun x => f x * r x) g0.f).trans (by rw [g0_II, mul_one]; /-> ⊢ ∫ (x : Space), f.f x * r.f x ∂volume = (ip f) r -/ rfl)
  rw [← z]
  --> ⊢ 2 * Bsh f r 0 ≤ δ * (ip f) f + ∑ t ∈ range n, c t * KB (α t) f f + (θ * (TT df) df + κ * (ip r) r)
  refine le_of_tendsto (((C.tendsto 0).const_mul 2).mono_left (nhdsWithin_le_nhds (s := Set.Ioi 0))) (eventually_nhdsWithin_of_forall fun t (ht : 0 < t) => ?_)
  --> t : ℝ;  ht : 0 < t
  --> ⊢ 2 * Bsh f r t ≤ δ * (ip f) f + ∑ t ∈ range n, c t * KB (α t) f f + (θ * (TT df) df + κ * (ip r) r)
  have P : ∀ {α : ℝ} (_ : 0 < α) (f g : A), Lf (fun _ => 1) (fun ξ => gf α ξ * (FT f ξ * (starRingEnd ℂ) (FT g ξ)).re) (8 * π ^ 3 * (KB α f g / vol α)) :=
    fun h f g => by simpa only [Lf, HI, one_mul] using parseval h f g
  --> P : ∀ {α : ℝ}, 0 < α → ∀ (f g : A), Lf (fun x => 1) (fun ξ => gf α ξ * (FT f ξ * (starRingEnd ℂ) (FT g ξ)).re) (8 * π ^ 3 * (KB α f g / vol α))
  have p := fun f g => KB_sh ht f g ▸ P (α := (t ^ 2)⁻¹) (by positivity) f g
  --> p : ∀ (f g : A), Lf (fun x => 1) (fun ξ => gf (t ^ 2)⁻¹ ξ * (FT f ξ * (starRingEnd ℂ) (FT g ξ)).re) (8 * π ^ 3 * Bsh f g t)
  have := ((p f r).mul 2).le ((((p f f).mul δ).add (Lf.sum (range n) fun s hs => (P (hα s hs).1 f f).mul (c s * vol (α s)))).add
    (((Lf.sum univ fun k _ => p (df k) (df k)).mul (θ / 2)).add ((p r r).mul κ))) (fun _ => zero_le_one) fun ξ => by
      --> ξ : Space
      --> ⊢ 2 * (gf (t ^ 2)⁻¹ ξ * (FT f ξ * (starRingEnd ℂ) (FT r ξ)).re) ≤ δ * (gf (t ^ 2)⁻¹ ξ * (FT f ξ * (starRingEnd ℂ) (FT f ξ)).re) + ∑ i ∈ range n, c i * vol (α i) * (gf (α i) ξ * (FT f ξ * (starRingEnd ℂ) (FT f ξ)).re) + (θ / 2 * ∑ i, gf (t ^ 2)⁻¹ ξ * (FT (df i) ξ * (starRingEnd ℂ) (FT (df i) ξ)).re + κ * (gf (t ^ 2)⁻¹ ξ * (FT r ξ * (starRingEnd ℂ) (FT r ξ)).re))
      have e : ∑ k, (FT (df k) ξ * (starRingEnd ℂ) (FT (df k) ξ)).re = ‖ξ‖ ^ 2 * (FT r ξ * (starRingEnd ℂ) (FT r ξ)).re := by
        rw [EuclideanSpace.norm_sq_eq, sum_mul]; /-> ⊢ … = ∑ i, ‖ξ.ofLp i‖ ^ 2 * … -/ exact sum_congr rfl fun k _ => by simp [FT_der h]; /-> k : Fin 3;  x✝ : k ∈ univ  ⊢ ξ.ofLp k * (FT r ξ).re * (ξ.ofLp k * (FT r ξ).re) + ξ.ofLp k * (FT r ξ).im * (ξ.ofLp k * (FT r ξ).im) = ξ.ofLp k ^ 2 * ((FT r ξ).re * (FT r ξ).re + (FT r ξ).im * (FT r ξ).im) -/ ring
      have k1 : 1 ≤ (θ / 2 * ‖ξ‖ ^ 2 + κ) * (δ + ∑ t ∈ range n, c t * vol (α t) * gf (α t) ξ) := k (‖ξ‖ ^ 2) (sq_nonneg _)
      have k2 : 0 ≤ ∑ t ∈ range n, c t * vol (α t) * gf (α t) ξ := sum_nonneg fun t ht => mul_nonneg (mul_nonneg (hα t ht).2 (vol_pos (hα t ht).1).le) (exp_pos _).le
      have g1 : gf (t ^ 2)⁻¹ ξ ≤ 1 := by simp [gf]; /-> ⊢ 0 ≤ t ^ 2 * 4⁻¹ * ‖ξ‖ ^ 2 -/ positivity
      have g2 : 0 < gf (t ^ 2)⁻¹ ξ := exp_pos _
      simp only [← mul_sum, e, ← mul_assoc _ (gf _ _), ← sum_mul]
      --> ⊢ 2 * gf (t ^ 2)⁻¹ ξ * … ≤ δ * gf (t ^ 2)⁻¹ ξ * … + (∑ i ∈ range n, c i * vol (α i) * gf (α i) ξ) * … + (θ / 2 * gf (t ^ 2)⁻¹ ξ * (‖ξ‖ ^ 2 * …) + κ * gf (t ^ 2)⁻¹ ξ * (FT r ξ * (starRingEnd ℂ) (FT r ξ)).re)
      generalize ∑ t ∈ range n, c t * vol (α t) * gf (α t) ξ = S at *
      --> S : ℝ;  k1 : 1 ≤ (θ / 2 * ‖ξ‖ ^ 2 + κ) * (δ + S);  k2 : 0 ≤ S
      --> ⊢ 2 * gf (t ^ 2)⁻¹ ξ * (FT f ξ * (starRingEnd ℂ) (FT r ξ)).re ≤ δ * gf (t ^ 2)⁻¹ ξ * (FT f ξ * (starRingEnd ℂ) (FT f ξ)).re + S * (FT f ξ * (starRingEnd ℂ) (FT f ξ)).re + (θ / 2 * gf (t ^ 2)⁻¹ ξ * (‖ξ‖ ^ 2 * (FT r ξ * (starRingEnd ℂ) (FT r ξ)).re) + κ * gf (t ^ 2)⁻¹ ξ * (FT r ξ * (starRingEnd ℂ) (FT r ξ)).re)
      generalize FT f ξ = u; generalize FT r ξ = v
      --> u v : ℂ
      --> ⊢ 2 * gf (t ^ 2)⁻¹ ξ * (u * (starRingEnd ℂ) v).re ≤ δ * gf (t ^ 2)⁻¹ ξ * (u * (starRingEnd ℂ) u).re + S * (u * (starRingEnd ℂ) u).re + (θ / 2 * gf (t ^ 2)⁻¹ ξ * (‖ξ‖ ^ 2 * (v * (starRingEnd ℂ) v).re) + κ * gf (t ^ 2)⁻¹ ξ * (v * (starRingEnd ℂ) v).re)
      have hp : 0 < θ / 2 * ‖ξ‖ ^ 2 + κ := by positivity
      have uu : 0 ≤ u.re ^ 2 + u.im ^ 2 := by positivity
      have : 2 * (u.re * v.re + u.im * v.im) ≤ (δ + S) * (u.re ^ 2 + u.im ^ 2) + (θ / 2 * ‖ξ‖ ^ 2 + κ) * (v.re ^ 2 + v.im ^ 2) := by
        generalize θ / 2 * ‖ξ‖ ^ 2 + κ = a at *
        --> a : ℝ;  k1 : 1 ≤ a * (δ + S);  hp : 0 < a
        --> ⊢ 2 * (u.re * v.re + u.im * v.im) ≤ (δ + S) * (u.re ^ 2 + u.im ^ 2) + a * (v.re ^ 2 + v.im ^ 2)
        refine le_of_mul_le_mul_left ?_ hp
        --> ⊢ a * (2 * (u.re * v.re + u.im * v.im)) ≤ a * ((δ + S) * (u.re ^ 2 + u.im ^ 2) + a * (v.re ^ 2 + v.im ^ 2))
        linarith [mul_le_mul_of_nonneg_right k1 uu, sq_nonneg (u.re - a * v.re), sq_nonneg (u.im - a * v.im)]
      simp only [Complex.mul_re, Complex.conj_re, Complex.conj_im]
      --> ⊢ 2 * gf (t ^ 2)⁻¹ ξ * (u.re * v.re - u.im * -v.im) ≤ δ * gf (t ^ 2)⁻¹ ξ * (u.re * u.re - u.im * -u.im) + S * (u.re * u.re - u.im * -u.im) + (θ / 2 * gf (t ^ 2)⁻¹ ξ * (‖ξ‖ ^ 2 * (v.re * v.re - v.im * -v.im)) + κ * gf (t ^ 2)⁻¹ ξ * (v.re * v.re - v.im * -v.im))
      linarith [mul_le_mul_of_nonneg_left this g2.le, mul_le_mul_of_nonneg_right g1 (mul_nonneg k2 uu)]
  --> this : 2 * (8 * π ^ 3 * Bsh f r t) ≤ δ * (8 * π ^ 3 * Bsh f f t) + ∑ i ∈ range n, c i * vol (α i) * (8 * π ^ 3 * (KB (α i) f f / vol (α i))) + (θ / 2 * ∑ i, 8 * π ^ 3 * Bsh (df i) (df i) t + κ * (8 * π ^ 3 * Bsh r r t))
  rw [sum_congr (s₂ := range n) rfl (g := fun s => 8 * π ^ 3 * (c s * KB (α s) f f)) fun s hs => by have := vol_pos (hα s hs).1; field_simp] at this
  --> this : 2 * (8 * π ^ 3 * Bsh f r t) ≤ δ * (8 * π ^ 3 * Bsh f f t) + ∑ s ∈ range n, 8 * π ^ 3 * (c s * KB (α s) f f) + …
  simp only [← mul_sum] at this
  --> this : 2 * (8 * π ^ 3 * Bsh f r t) ≤ δ * (8 * π ^ 3 * Bsh f f t) + 8 * π ^ 3 * ∑ i ∈ range n, c i * KB (α i) f f + (θ / 2 * (8 * π ^ 3 * ∑ i, Bsh (df i) (df i) t) + κ * (8 * π ^ 3 * Bsh r r t))
  have : 2 * Bsh f r t ≤ δ * Bsh f f t + ∑ t ∈ range n, c t * KB (α t) f f + (θ * (1 / 2 * ∑ k, Bsh (df k) (df k) t) + κ * Bsh r r t) :=
    le_of_mul_le_mul_left (by linarith) (show 0 < 8 * π ^ 3 by positivity)
  refine this.trans ?_
  --> ⊢ δ * Bsh f f t + ∑ t ∈ range n, c t * KB (α t) f f + (θ * (1 / 2 * ∑ k, Bsh (df k) (df k) t) + κ * Bsh r r t) ≤ …
  rw [TT_def]; /-> ⊢ … ≤ … + (θ * (1 / 2 * ∑ k, (ip (df k)) (df k)) + κ * (ip r) r) -/ gcongr <;> exact Bsh_le _ _

lemma KB_comm (α) (f g : A) : KB α f g = KB α g f :=
  (integral_prod_swap _).symm.trans (integral_congr_ae (.of_forall fun p => by simp [d2_comm p.2, mul_comm]))
def KL (α : ℝ) : A →ₗ[ℝ] A →ₗ[ℝ] ℝ :=
  have a : ∀ f f' g, KB |α| (f + f') g = KB |α| f g + KB |α| f' g := fun f f' g => by
    --> ⊢ KB |α| (f + f') g = KB |α| f g + KB |α| f' g
    rw [KB, KB, KB, ← integral_add (KB_int (abs_nonneg _) _ _) (KB_int (abs_nonneg _) _ _)]; /-> ⊢ ∫ (p : Space × Space), (tn (f + f') g).f p * rexp (-|α| * d2 p.1.ofLp p.2.ofLp) = ∫ (a : Space × Space), (tn f g).f a * rexp (-|α| * d2 a.1.ofLp a.2.ofLp) + (tn f' g).f a * rexp (-|α| * d2 a.1.ofLp a.2.ofLp) -/ simp [add_mul]
  have s : ∀ (c : ℝ) f g, KB |α| (c • f) g = c • KB |α| f g := fun c f g => by simp [KB, mul_assoc, integral_const_mul]
  LinearMap.mk₂ ℝ (KB |α|) a s (fun f _ _ => by simp only [KB_comm _ f, a]) (fun _ f _ => by simp only [KB_comm _ f, s])
lemma KL_eq {α : ℝ} (h : 0 < α) (f g) : KL α f g = KB α f g := by simp [KL, abs_of_pos h]

def i1 (l h x : ℝ) : ℝ := if l < x ∧ x ≤ h then 1 else 0
lemma i1_nn (l h x) : 0 ≤ i1 l h x := by unfold i1; positivity
lemma i1_sq (l h x) : i1 l h x * i1 l h x = i1 l h x := by unfold i1; split_ifs <;> simp
lemma i1_int {l h : ℝ} (k : l ≤ h) (f : ℝ → ℝ) : ∫ x, i1 l h x * f x = ∫ x in l..h, f x := by
  rw [intervalIntegral.integral_of_le k, ← integral_indicator measurableSet_Ioc]; simp [i1, Set.indicator]
lemma i1_le (l h : ℝ) : ∃ C, ∀ x, i1 l h x ≤ C * exp (-1 * (x - 0) ^ 2) := by
  refine ⟨exp (l ^ 2 + h ^ 2), fun x => ?_⟩
  --> x : ℝ  ⊢ i1 l h x ≤ rexp (l ^ 2 + h ^ 2) * rexp (-1 * (x - 0) ^ 2)
  unfold i1; split_ifs with k
  --> k : l < x ∧ x ≤ h  ⊢ 1 ≤ rexp (l ^ 2 + h ^ 2) * rexp (-1 * (x - 0) ^ 2)
  · rw [← exp_add, one_le_exp_iff]; /-> ⊢ 0 ≤ l ^ 2 + h ^ 2 + -1 * (x - 0) ^ 2 -/ rcases le_total 0 x with p | p <;> nlinarith [k.1, k.2]
  --> k : ¬(l < x ∧ x ≤ h)  ⊢ 0 ≤ rexp (l ^ 2 + h ^ 2) * rexp (-1 * (x - 0) ^ 2)
  · positivity
lemma i1_meas (l h) : Measurable (i1 l h) := Measurable.ite (measurableSet_Ioc (a := l) (b := h)) measurable_const measurable_const
lemma Dom.mono {X} [MeasureSpace X] [Wt X] {f g : X → ℝ} (h : Dom g) (m : Measurable f) (p : ∀ x, 0 ≤ f x) (l : ∀ x, f x ≤ g x) : Dom f := by
  obtain ⟨-, C, h0, h⟩ := h
  --> C : ℝ;  h0 : 0 ≤ C;  h : ∀ (x : X), |g x| ≤ C * Wt.w x
  exact ⟨m, C, h0, fun x => by rw [abs_of_nonneg (p x)]; /-> x : X  ⊢ f x ≤ C * Wt.w x -/ exact (l x).trans ((le_abs_self _).trans (h x))⟩
def b1 (l h : ℝ) : DS ℝ := ⟨i1 l h, by
  --> ⊢ Dom (i1 l h)
  obtain ⟨C, k⟩ := i1_le l h
  --> C : ℝ;  k : ∀ (x : ℝ), i1 l h x ≤ C * rexp (-1 * (x - 0) ^ 2)
  exact (dom_pg1 one_pos 0 (h := fun _ => C) (by fun_prop)).mono (i1_meas l h) (i1_nn l h) k⟩
def bx (l h : Fin 3 → ℝ) : A := ⟨fun x => ∏ k, i1 (l k) (h k) (x k), by
  --> ⊢ Dom fun x => ∏ k, i1 (l k) (h k) (x.ofLp k)
  choose C k using fun k => i1_le (l k) (h k)
  --> C : Fin 3 → ℝ;  k : ∀ (k : Fin 3) (x : ℝ), i1 (l k) (h k) x ≤ C k * rexp (-1 * (x - 0) ^ 2)
  refine (dom_pg ⟨1, one_pos, fun _ => 0⟩ (h := fun _ => ∏ k, C k) (by fun_prop)).mono
    (Finset.measurable_prod _ fun k _ => (i1_meas _ _).comp (by fun_prop)) (fun x => prod_nonneg fun _ _ => i1_nn _ _ _) fun x => ?_
  --> x : Space
  --> ⊢ ∏ k, i1 (l k) (h k) (x.ofLp k) ≤ (∏ k, C k) * rexp (-{ a := 1, ha := ⋯, c := fun x => 0 }.a * d2 x.ofLp { a := 1, ha := ⋯, c := fun x => 0 }.c)
  simp only [d2, mul_sum, exp_sum, ← prod_mul_distrib]
  --> ⊢ ∏ x_1, i1 (l x_1) (h x_1) (x.ofLp x_1) ≤ ∏ x_1, C x_1 * rexp (-1 * (x.ofLp x_1 - 0) ^ 2)
  exact prod_le_prod (fun _ _ => i1_nn _ _ _) fun _ _ => k _ _⟩
def In (l h : Fin 3 → ℝ) (x : Space) : Prop := ∀ k, l k < x k ∧ x k ≤ h k
lemma bx_in {l h x} (k : In l h x) : bx l h x = 1 := prod_eq_one (s := univ) (f := fun k => i1 (l k) (h k) (x k)) fun j _ => if_pos (k j)
lemma bx_out {l h x} (k : ¬ In l h x) : bx l h x = 0 := by
  obtain ⟨j, k⟩ := not_forall.1 k; /-> j : Fin 3;  k : ¬(l j < x.ofLp j ∧ x.ofLp j ≤ h j) -/ exact prod_eq_zero (f := fun k => i1 (l k) (h k) (x k)) (mem_univ j) (if_neg k)
lemma bx_mono {l h} {f g : A} (k : ∀ x, In l h x → f x ≤ g x) : ip (bx l h) f ≤ ip (bx l h) g :=
  II_mono (a := ml _ f) (b := ml _ g) fun x => by
    --> ⊢ ((ml (bx l h)) f).f x ≤ ((ml (bx l h)) g).f x
    by_cases i : In l h x
    --> i : In l h x
    · simpa [bx_in i] using k x i
    --> i : ¬In l h x
    · simp [bx_out i]
lemma bx_int {l h : Fin 3 → ℝ} (k : ∀ j, l j ≤ h j) (f : Fin 3 → ℝ → ℝ) : ∫ x : Space, bx l h x * ∏ j, f j (x j) = ∏ j, ∫ x in l j..h j, f j x := by
  simp only [bx, ← prod_mul_distrib, ← i1_int (k _)]
  --> ⊢ ∫ (x : Space), ∏ x_1, i1 (l x_1) (h x_1) (x.ofLp x_1) * f x_1 (x.ofLp x_1) = ∏ x, ∫ (x_1 : ℝ), i1 (l x) (h x) x_1 * f x x_1
  rw [int_toLp]; /-> ⊢ ∫ (x : Fin 3 → ℝ), ∏ x_1, i1 (l x_1) (h x_1) ((WithLp.toLp 2 x).ofLp x_1) * f x_1 ((WithLp.toLp 2 x).ofLp x_1) = … -/ exact integral_fintype_prod_volume_eq_prod fun j x => i1 (l j) (h j) x * f j x
def bv (l h : Fin 3 → ℝ) : ℝ := ∏ j, (h j - l j)
lemma bx_II {l h : Fin 3 → ℝ} (k : ∀ j, l j ≤ h j) : II (bx l h) = bv l h := by simpa [II_def, bv] using bx_int k fun _ _ => 1
lemma bx_bx {l h : Fin 3 → ℝ} (k : ∀ j, l j ≤ h j) : ip (bx l h) (bx l h) = bv l h := by
  rw [← bx_II k, ← II_ml]; congr 1; ext x; /-> x : Space  ⊢ ((ml (bx l h)) (bx l h)).f x = (bx l h).f x -/ by_cases i : In l h x <;> simp [bx_in, bx_out, i]
lemma bx_split (l h : Fin 3 → ℝ) (j) {m : ℝ} (a : l j ≤ m) (b : m ≤ h j) : bx l h = bx l (update h j m) + bx (update l j m) h := by
  ext x; simp only [DS.add_apply, bx]
  --> x : Space
  --> ⊢ ∏ x_1, i1 (l x_1) (h x_1) (x.ofLp x_1) = ∏ x_1, i1 (l x_1) (update h j m x_1) (x.ofLp x_1) + ∏ x_1, i1 (update l j m x_1) (h x_1) (x.ofLp x_1)
  rw [prod_upd (fun k t => i1 (l k) t (x k)), prod_upd (fun k t => i1 t (h k) (x k)), ← mul_prod_erase _ _ (mem_univ j), ← add_mul]
  --> ⊢ i1 (l j) (h j) (x.ofLp j) * ∏ x_1 ∈ univ.erase j, i1 (l x_1) (h x_1) (x.ofLp x_1) = (i1 (l j) m (x.ofLp j) + i1 m (h j) (x.ofLp j)) * ∏ j ∈ univ.erase j, i1 (l j) (h j) (x.ofLp j)
  congr 1; unfold i1; /-> ⊢ (if l j < x.ofLp j ∧ x.ofLp j ≤ h j then 1 else 0) = (if l j < x.ofLp j ∧ x.ofLp j ≤ m then 1 else 0) + if m < x.ofLp j ∧ x.ofLp j ≤ h j then 1 else 0 -/ grind
lemma erf_der (s c x : ℝ) : HasDerivAt (fun x => Numerics.erf (s * (x - c))) (2 * s / √π * exp (-s ^ 2 * (x - c) ^ 2)) x := by
  convert! (er_der (s * (x - c)) 1).comp x (((hasDerivAt_id' x).sub_const c).const_mul s) using 1
  --> ⊢ (fun x => Numerics.erf (s * (x - c))) = (fun x => er x 1) ∘ fun y => s * (y - c)
  · ext; /-> ⊢ Numerics.erf (s * (x✝ - c)) = ((fun x => er x 1) ∘ fun y => s * (y - c)) x✝ -/ simp [er, Numerics.erf]
  --> ⊢ 2 * s / √π * rexp (-s ^ 2 * (x - c) ^ 2) = 2 / √π * rexp (-1 * (s * (x - c)) ^ 2) * (s * 1)
  · ring_nf
lemma erf_int {a : ℝ} (ha : 0 < a) (c l h : ℝ) :
    ∫ x in l..h, exp (-a * (x - c) ^ 2) = √(π / a) / 2 * (Numerics.erf (√a * (h - c)) - Numerics.erf (√a * (l - c))) := by
  rw [← intervalIntegral.integral_eq_sub_of_hasDerivAt (fun x _ => erf_der √a c x) (Continuous.intervalIntegrable (by fun_prop) l h),
    intervalIntegral.integral_const_mul, sq_sqrt ha.le, sqrt_div pi_pos.le]; /-> ⊢ … = √π / √a / 2 * (2 * √a / √π * ∫ (x : ℝ) in l..h, rexp (-a * (x - c) ^ 2)) -/ field_simp
lemma bx_exp {l h : Fin 3 → ℝ} (k : ∀ j, l j ≤ h j) {a : ℝ} (ha : 0 < a) (c) :
    ∫ x : Space, bx l h x * exp (-a * d2 x c) = vol a / 8 * ∏ j, (Numerics.erf (√a * (h j - c j)) - Numerics.erf (√a * (l j - c j))) := by
  simp only [d2, mul_sum, exp_sum]
  --> ⊢ ∫ (x : Space), (bx l h).f x * ∏ x_1, rexp (-a * (x.ofLp x_1 - c x_1) ^ 2) = …
  rw [bx_int k fun j x => exp (-a * (x - c j) ^ 2)]; simp only [erf_int ha, Fin.prod_univ_three, vol]; ring
lemma KB_bg {l h : Fin 3 → ℝ} (k : ∀ j, l j ≤ h j) {α : ℝ} (hα : 0 < α) (p : Prim) : KB α (bx l h) (gs p) =
    vol p.a * vol α / 8 * ∏ j, (Numerics.erf (√(red p.a α) * (h j - p.c j)) - Numerics.erf (√(red p.a α) * (l j - p.c j))) := by
  have := p.ha
  --> this : 0 < p.a
  simp only [KB_iter hα.le, (int_gs p (add_pos p.ha hα) _).2, mul_left_comm (bx l h _), integral_const_mul, bx_exp k (red_pos p.ha hα)]
  --> ⊢ vol (p.a + α) * (vol (red p.a α) / 8 * …) = vol p.a * vol α / 8 * ∏ j, (Numerics.erf (√(red p.a α) * (h j - p.c j)) - Numerics.erf (√(red p.a α) * (l j - p.c j)))
  rw [← mul_assoc, ← mul_div_assoc]; congr 2
  --> ⊢ vol (p.a + α) * vol (red p.a α) = vol p.a * vol α
  simp only [vol, ← mul_pow]; rw [← sqrt_mul (by positivity), ← sqrt_mul (by positivity), red]; congr 2; /-> ⊢ π / (p.a + α) * (π / (p.a * α / (p.a + α))) = π / p.a * (π / α) -/ field_simp
def E2 (s u : ℝ) : ℝ := u * Numerics.erf (s * u) + exp (-s ^ 2 * u ^ 2) / (s * √π)
lemma erf_neg (x) : Numerics.erf (-x) = - Numerics.erf x := …  -- left out, as it's much like another proof
lemma KB_bb {l h l' h' : Fin 3 → ℝ} (k : ∀ j, l j ≤ h j) (k' : ∀ j, l' j ≤ h' j) {α : ℝ} (hα : 0 < α) : KB α (bx l h) (bx l' h') =
    vol α / 8 * ∏ j, (E2 √α (h j - l' j) - E2 √α (h j - h' j) - (E2 √α (l j - l' j) - E2 √α (l j - h' j))) := by
  simp only [KB_iter hα.le, bx_exp k' hα, mul_left_comm (bx l h _), integral_const_mul]
  --> ⊢ vol α / 8 * ∫ (a : Space), (bx l h).f a * ∏ j, (Numerics.erf (√α * (h' j - a.ofLp j)) - Numerics.erf (√α * (l' j - a.ofLp j))) = …
  rw [bx_int k fun j x => Numerics.erf (√α * (h' j - x)) - Numerics.erf (√α * (l' j - x))]; congr 2; ext j
  --> j : Fin 3
  --> ⊢ ∫ (x : ℝ) in l j..h j, Numerics.erf (√α * (h' j - x)) - Numerics.erf (√α * (l' j - x)) = … - …
  have D : ∀ c x, HasDerivAt (fun x => E2 √α (x - c)) (Numerics.erf (√α * (x - c))) x := fun c x => by
    --> c x : ℝ  ⊢ HasDerivAt (fun x => E2 (√α) (x - c)) (Numerics.erf (√α * (x - c))) x
    convert! (((hasDerivAt_id' x).sub_const c).mul (erf_der √α c x)).add (((((hasDerivAt_id' x).sub_const c).fun_pow 2).const_mul (-√α ^ 2)).exp.div_const (√α * √π)) using 1
    --> ⊢ Numerics.erf (√α * (x - c)) = 1 * Numerics.erf (√α * (x - c)) + (x - c) * (2 * √α / √π * rexp (-√α ^ 2 * (x - c) ^ 2)) + rexp (-√α ^ 2 * (x - c) ^ 2) * (-√α ^ 2 * (↑2 * (x - c) ^ (2 - 1) * 1)) / (√α * √π)
    generalize exp _ = e; norm_num; field_simp; /-> e : ℝ  ⊢ Numerics.erf (√α * (x - c)) * √π = Numerics.erf (√α * (x - c)) * √π + √α * (x - c) * 2 * e + -(√α * (x - c) * 2 * e) -/ ring
  have C := fun c => continuous_iff_continuousAt.2 fun x => (erf_der √α c x).continuousAt
  --> C : ∀ (c : ℝ), Continuous fun x => Numerics.erf (√α * (x - c))
  refine Eq.trans ?_ (intervalIntegral.integral_eq_sub_of_hasDerivAt (fun x _ => (D (l' j) x).fun_sub (D (h' j) x)) (((C _).sub (C _)).intervalIntegrable _ _))
  --> ⊢ … = ∫ (y : ℝ) in l j..h j, Numerics.erf (√α * (y - l' j)) - Numerics.erf (√α * (y - h' j))
  congr 1; ext x; rw [← neg_sub x, ← neg_sub x, mul_neg, mul_neg, erf_neg, erf_neg]; /-> x : ℝ  ⊢ -Numerics.erf (√α * (x - h' j)) - -Numerics.erf (√α * (x - l' j)) = Numerics.erf (√α * (x - l' j)) - Numerics.erf (√α * (x - h' j)) -/ ring

lemma wirt {l h w : ℝ} (lh : l ≤ h) (w0 : 0 < w) (w1 : w * (h - l) ≤ π) {f f' : ℝ → ℝ} (d : ∀ x, HasDerivAt f (f' x) x) (h0 : f ((l + h) / 2) = 0)
    (I : IntegrableOn (fun x => f' x ^ 2 - w ^ 2 * f x ^ 2) (Set.Icc l h)) : 0 ≤ ∫ x in l..h, f' x ^ 2 - w ^ 2 * f x ^ 2 := by
  generalize hm : (l + h) / 2 = m at h0
  --> m : ℝ;  hm : (l + h) / 2 = m;  h0 : f m = 0
  have m1 : l ≤ m := by linarith
  have m2 : m ≤ h := by linarith
  have B : ∀ x ∈ Set.Icc l h, -(π / 2) ≤ w * (x - m) ∧ w * (x - m) ≤ π / 2 := fun x hx => by subst hm; /-> x : ℝ;  hx : x ∈ Set.Icc l h;  h0 : f ((l + h) / 2) = 0;  m1 : l ≤ (l + h) / 2;  m2 : (l + h) / 2 ≤ h  ⊢ -(π / 2) ≤ w * (x - (l + h) / 2) ∧ w * (x - (l + h) / 2) ≤ π / 2 -/ constructor <;> nlinarith [hx.1, hx.2]
  have nz : ∀ x ∈ Set.Icc l h, x ≠ m → sin (w * (x - m)) ≠ 0 := fun x hx ne => by
    --> x : ℝ;  hx : x ∈ Set.Icc l h;  ne : x ≠ m  ⊢ sin (w * (x - m)) ≠ 0
    rw [Ne, sin_eq_zero_iff_of_lt_of_lt (by linarith [(B x hx).1, pi_pos]) (by linarith [(B x hx).2, pi_pos])]
    --> ⊢ ¬w * (x - m) = 0
    exact mul_ne_zero w0.ne' (sub_ne_zero.2 ne)
  have L := fun x => ((hasDerivAt_id' x).sub_const m).const_mul w
  --> L : ∀ (x : ℝ), HasDerivAt (fun y => w * (y - m)) (w * 1) x
  have D : ∀ x ∈ Set.Icc l h, x ≠ m → HasDerivAt (fun x => w * f x ^ 2 * cos (w * (x - m)) / sin (w * (x - m)))
      (f' x ^ 2 - w ^ 2 * f x ^ 2 - (f' x - w * f x * cos (w * (x - m)) / sin (w * (x - m))) ^ 2) x := fun x hx ne => by
    --> x : ℝ;  hx : x ∈ Set.Icc l h;  ne : x ≠ m
    --> ⊢ HasDerivAt (fun x => w * f x ^ 2 * cos (w * (x - m)) / sin (w * (x - m))) (f' x ^ 2 - w ^ 2 * f x ^ 2 - (f' x - w * f x * cos (w * (x - m)) / sin (w * (x - m))) ^ 2) x
    have := nz x hx ne
    --> this : sin (w * (x - m)) ≠ 0
    convert! ((((d x).fun_pow 2).const_mul w).fun_mul (L x).cos).fun_div (L x).sin this using 1
    --> ⊢ f' x ^ 2 - w ^ 2 * f x ^ 2 - … = ((w * (↑2 * f x ^ (2 - 1) * f' x) * cos (w * (x - m)) + w * f x ^ 2 * (-sin (w * (x - m)) * (w * 1))) * sin (w * (x - m)) - w * f x ^ 2 * cos (w * (x - m)) * (cos (w * (x - m)) * (w * 1))) / sin (w * (x - m)) ^ 2
    generalize sin _ = s at *; generalize cos _ = c; norm_num; field_simp; /-> s : ℝ;  this : s ≠ 0;  c : ℝ  ⊢ (f' x ^ 2 - w ^ 2 * f x ^ 2) * s ^ 2 - (f' x * s - w * f x * c) ^ 2 = w * f x * (s * (f' x * c * 2 + -(w * f x * s)) - w * f x * c ^ 2) -/ ring
  have C : ContinuousOn (fun x => w * f x ^ 2 * cos (w * (x - m)) / sin (w * (x - m))) (Set.Icc l h) := by
    refine continuousOn_of_forall_continuousAt fun x hx => ?_
    --> x : ℝ;  hx : x ∈ Set.Icc l h
    --> ⊢ ContinuousAt (fun x => w * f x ^ 2 * cos (w * (x - m)) / sin (w * (x - m))) x
    by_cases e : x = m
    --> e : x = m
    · subst e
      --> hm : (l + h) / 2 = x;  h0 : f x = 0;  m1 : l ≤ x;  m2 : x ≤ h
      --> B : ∀ x_1 ∈ Set.Icc l h, -(π / 2) ≤ w * (x_1 - x) ∧ w * (x_1 - x) ≤ π / 2
      --> nz : ∀ x_1 ∈ Set.Icc l h, x_1 ≠ x → sin (w * (x_1 - x)) ≠ 0
      --> L : ∀ (x_1 : ℝ), HasDerivAt (fun y => w * (y - x)) (w * 1) x_1
      --> D : ∀ x_1 ∈ Set.Icc l h, x_1 ≠ x → HasDerivAt (fun x_2 => w * f x_2 ^ 2 * cos (w * (x_2 - x)) / sin (w * (x_2 - x))) (f' x_1 ^ 2 - w ^ 2 * f x_1 ^ 2 - (f' x_1 - w * f x_1 * cos (w * (x_1 - x)) / sin (w * (x_1 - x))) ^ 2) x_1
      --> ⊢ ContinuousAt (fun x_1 => w * f x_1 ^ 2 * cos (w * (x_1 - x)) / sin (w * (x_1 - x))) x
      convert! (((continuousAt_dslope_same.2 (d x).differentiableAt).mul (d x).continuousAt).mul (by fun_prop : ContinuousAt (fun y => w * cos (w * (y - x))) x)).div
        (continuousAt_dslope_same.2 (L x).sin.differentiableAt) (by rw [dslope_same, (L x).sin.deriv]; simpa using w0.ne') using 2 with y
      --> y : ℝ
      --> ⊢ w * f y ^ 2 * cos (w * (y - x)) / sin (w * (y - x)) = ((dslope f x * f * fun y => w * cos (w * (y - x))) / dslope (fun x_1 => sin (w * (x_1 - x))) x) y
      by_cases hy : y = x
      --> hy : y = x
      · simp [hy, h0]
      --> hy : ¬y = x
      · have := sub_ne_zero.2 hy
        --> this : y - x ≠ 0
        simp [dslope_of_ne _ hy, slope, h0]; /-> ⊢ … = (y - x)⁻¹ * f y * f y * (w * cos (w * (y - x))) / ((y - x)⁻¹ * sin (w * (y - x))) -/ field_simp
    --> e : ¬x = m
    · exact (D x hx e).continuousAt
  have K := fun u v (uv : u ≤ v) (s : Set.Icc u v ⊆ Set.Icc l h) (z : ∀ x ∈ Set.Ioo u v, x ≠ m) => intervalIntegral.sub_le_integral_of_hasDeriv_right_of_le uv (C.mono s)
    (fun x hx => (D x (s (Set.Ioo_subset_Icc_self hx)) (z x hx)).hasDerivWithinAt) (I.mono_set s) (fun x _ => sub_le_self _ (by positivity))
  --> K : ∀ (u v : ℝ), u ≤ v → Set.Icc u v ⊆ Set.Icc l h → (∀ x ∈ Set.Ioo u v, x ≠ m) → w * f v ^ 2 * cos (w * (v - m)) / sin (w * (v - m)) - w * f u ^ 2 * cos (w * (u - m)) / sin (w * (u - m)) ≤ ∫ (y : ℝ) in u..v, f' y ^ 2 - w ^ 2 * f y ^ 2
  have k1 := K m h m2 (Set.Icc_subset_Icc_left m1) fun _ h => h.1.ne'
  --> k1 : w * f h ^ 2 * cos (w * (h - m)) / sin (w * (h - m)) - w * f m ^ 2 * cos (w * (m - m)) / sin (w * (m - m)) ≤ ∫ (y : ℝ) in m..h, f' y ^ 2 - w ^ 2 * f y ^ 2
  have k2 := K l m m1 (Set.Icc_subset_Icc_right m2) fun _ h => h.2.ne
  --> k2 : w * f m ^ 2 * cos (w * (m - m)) / sin (w * (m - m)) - w * f l ^ 2 * cos (w * (l - m)) / sin (w * (l - m)) ≤ ∫ (y : ℝ) in l..m, f' y ^ 2 - w ^ 2 * f y ^ 2
  rw [← intervalIntegral.integral_add_adjacent_intervals (b := m) ((intervalIntegrable_iff_integrableOn_Icc_of_le m1).2 (I.mono_set (Set.Icc_subset_Icc_right m2)))
    ((intervalIntegrable_iff_integrableOn_Icc_of_le m2).2 (I.mono_set (Set.Icc_subset_Icc_left m1)))]
  --> ⊢ 0 ≤ (∫ (x : ℝ) in l..m, f' x ^ 2 - w ^ 2 * f x ^ 2) + ∫ (x : ℝ) in m..h, f' x ^ 2 - w ^ 2 * f x ^ 2
  rw [show w * (l - m) = -(w * (h - m)) by subst hm; ring] at k2
  --> k2 : … - w * f l ^ 2 * cos (-(w * (h - m))) / sin (-(w * (h - m))) ≤ …
  simp only [sub_self, mul_zero, sin_zero, div_zero, sin_neg, cos_neg, div_neg, sub_zero, zero_sub, neg_neg] at k1 k2
  --> k1 : w * f h ^ 2 * cos (w * (h - m)) / sin (w * (h - m)) ≤ ∫ (y : ℝ) in m..h, f' y ^ 2 - w ^ 2 * f y ^ 2
  --> k2 : w * f l ^ 2 * cos (w * (h - m)) / sin (w * (h - m)) ≤ ∫ (y : ℝ) in l..m, f' y ^ 2 - w ^ 2 * f y ^ 2
  have b := B h ⟨lh, le_rfl⟩
  --> b : -(π / 2) ≤ w * (h - m) ∧ w * (h - m) ≤ π / 2
  have c0 := cos_nonneg_of_mem_Icc b
  --> c0 : 0 ≤ cos (w * (h - m))
  have s0 := sin_nonneg_of_nonneg_of_le_pi (mul_nonneg w0.le (sub_nonneg.2 m2)) (by linarith [b.2, pi_pos])
  --> s0 : 0 ≤ sin (w * (h - m))
  exact add_nonneg (k2.trans' (by positivity)) (k1.trans' (by positivity))

lemma tensor3 (g : Fin 3 → DS ℝ) (g1 : ∀ k, ip (g k) (g k) = 1) {a : ℝ} (ha : 0 ≤ a)
    (p1 : ∀ k {f f' : ℝ → ℝ}, (∀ x, HasDerivAt f (f' x) x) → ∀ F G : DS ℝ, (∀ x, F x = g k x * f x) → (∀ x, G x = g k x * f' x) →
      a * (ip F F - ip (g k) F * ip (g k) F) ≤ ip G G) (W : A) (g2 : ∀ x, prd g x * prd g x = W (WithLp.toLp 2 x)) {f df} (h : Der f df) :
    a * (ip W (ml f f) - ip W f ^ 2) ≤ ∑ k, ip W (ml (df k) (df k)) := by
  let Γ := prd g
  let L : A → DS (Fin 3 → ℝ) := fun f => mu _ (f.bd.comp (PiLp.volume_preserving_toLp (Fin 3)).measurable) Γ
  have l1 : ∀ f, ip (L f) (L f) = ip W (ml f f) := fun f => by
    --> h : Der f✝ df  ⊢ (ip (L f)) (L f) = (ip W) ((ml f) f)
    rw [ip_def, ip_def, int_toLp]; congr 1; ext x
    --> x : Fin 3 → ℝ  ⊢ (L f).f x * (L f).f x = W.f (WithLp.toLp 2 x) * ((ml f) f).f (WithLp.toLp 2 x)
    simp only [L, mu_apply, ml_apply]; /-> ⊢ f.f (WithLp.toLp 2 x) * Γ.f x * (f.f (WithLp.toLp 2 x) * Γ.f x) = W.f (WithLp.toLp 2 x) * (f.f (WithLp.toLp 2 x) * f.f (WithLp.toLp 2 x)) -/ linear_combination f (WithLp.toLp 2 x) ^ 2 * g2 x
  have l2 : ip Γ (L f) = ip W f := by
    rw [ip_def, ip_def, int_toLp]; congr 1; ext x
    --> x : Fin 3 → ℝ  ⊢ Γ.f x * (L f).f x = W.f (WithLp.toLp 2 x) * f.f (WithLp.toLp 2 x)
    simp only [L, mu_apply]; /-> ⊢ Γ.f x * (f.f (WithLp.toLp 2 x) * Γ.f x) = W.f (WithLp.toLp 2 x) * f.f (WithLp.toLp 2 x) -/ linear_combination f (WithLp.toLp 2 x) * g2 x
  let n := fun k => ee k (g k) (g k)
  have P : ∀ k, a * (ip (L f) (L f) - ip (L f) (n k (L f))) ≤ ip (L (df k)) (L (df k)) := fun k => by
    --> k : Fin 3  ⊢ a * ((ip (L f)) (L f) - (ip (L f)) ((n k) (L f))) ≤ (ip (L (df k))) (L (df k))
    refine (((lf_ip k _ _).sub (lf_ee k _ _ _ _)).mul _).le (lf_ip k _ _) (r1_nn k) fun x => ?_
    --> x : Fin 3 → ℝ
    --> ⊢ a * ((ip ((sl k x) (L f))) ((sl k x) (L f)) - (ip (g k)) ((sl k x) (L f)) * (ip (g k)) ((sl k x) (L f))) ≤ (ip ((sl k x) (L (df k)))) ((sl k x) (L (df k)))
    refine p1 k (f := fun y => (∏ j ∈ univ.erase k, g j (x j)) * f (WithLp.toLp 2 (update x k y)))
      (f' := fun y => (∏ j ∈ univ.erase k, g j (x j)) * df k (WithLp.toLp 2 (update x k y))) (fun y => .const_mul _ ?_) _ _ ?_ ?_
    --> y : ℝ
    --> ⊢ HasDerivAt (fun y => f.f (WithLp.toLp 2 (update x k y))) ((df k).f (WithLp.toLp 2 (update x k y))) y
    · have := h k (WithLp.toLp 2 (update x k y))
      --> this : HasLineDerivAt ℝ f.f ((df k).f (WithLp.toLp 2 (update x k y))) (WithLp.toLp 2 (update x k y)) (EuclideanSpace.single k 1)
      rw [HasLineDerivAt, ← sub_self y] at this
      --> this : HasDerivAt (fun t => f.f (WithLp.toLp 2 (update x k y) + t • EuclideanSpace.single k 1)) … (y - y)
      convert! this.comp_sub_const y y using 3 with t
      --> ⊢ WithLp.toLp 2 (update x k x✝) = WithLp.toLp 2 (update x k y) + (x✝ - y) • EuclideanSpace.single k 1
      ext j; by_cases e : j = k <;> simp [e]
    --> ⊢ ∀ (x_1 : ℝ), ((sl k x) (L f)).f x_1 = (g k).f x_1 * ((∏ j ∈ univ.erase k, (g j).f (x j)) * f.f (WithLp.toLp 2 (update x k x_1)))
    all_goals intro y; simp only [sl_apply, L, mu_apply, Γ, prd_apply, prod_upd fun j => (g j).f]; ring
  have adj : ∀ k F G, ip (n k F) G = ip F (n k G) := fun k F G => (ee_adj _ _ _ _ _).symm
  have idem : ∀ k F, n k (n k F) = n k F := fun k F => by simp [n, ee_ee, g1]
  have com : ∀ i j, i ≠ j → ∀ F, n i (n j F) = n j (n i F) := fun i j e F => ee_comm e _ _ _ _ _
  have nG : ∀ k, n k Γ = Γ := fun k => by
    --> k : Fin 3  ⊢ (n k) Γ = Γ
    ext x
    --> x : Fin 3 → ℝ  ⊢ ((n k) Γ).f x = Γ.f x
    have : sl k x Γ = (∏ j ∈ univ.erase k, g j (x j)) • g k := by
      ext y; simp only [sl_apply, Γ, prd_apply, prod_upd fun j => (g j).f]; /-> y : ℝ  ⊢ (g k).f y * ∏ j ∈ univ.erase k, (g j).f (x j) = ((∏ j ∈ univ.erase k, (g j).f (x j)) • g k).f y -/ exact mul_comm _ _
    simp only [n, ee_apply, this, map_smul, g1, smul_eq_mul, mul_one]
    --> ⊢ (g k).f (x k) * ∏ j ∈ univ.erase k, (g j).f (x j) = Γ.f x
    exact mul_prod_erase _ (fun j => g j (x j)) (mem_univ k)
  have GG : ip Γ Γ = 1 := by simp [Γ, ip_prd, g1]
  have l0 := l1 f
  --> l0 : (ip (L f)) (L f) = (ip W) ((ml f) f)
  generalize L f = F at *
  --> F : DS (Fin 3 → ℝ);  l2 : (ip Γ) F = (ip W) f
  --> P : ∀ (k : Fin 3), a * ((ip F) F - (ip F) ((n k) F)) ≤ (ip (L (df k))) (L (df k))
  --> l0 : (ip F) F = (ip W) ((ml f) f)
  obtain ⟨c, hc⟩ : ∃ c : ℝ, n 0 (n 1 (n 2 F)) = c • Γ := by
    refine ⟨∫ y, g 0 y * ∫ z, g 1 z * ∫ t, g 2 t * F ![y, z, t], ?_⟩
    --> ⊢ (n 0) ((n 1) ((n 2) F)) = (∫ (y : ℝ), (g 0).f y * ∫ (z : ℝ), (g 1).f z * ∫ (t : ℝ), (g 2).f t * F.f ![y, z, t]) • Γ
    ext x
    --> x : Fin 3 → ℝ  ⊢ ((n 0) ((n 1) ((n 2) F))).f x = (… • Γ).f x
    have : ∀ y z t, update (update (update x 0 y) 1 z) 2 t = ![y, z, t] := fun y z t => by ext j; fin_cases j <;> simp
    simp only [n, ee_apply, ip_def, sl_apply, this]
    --> ⊢ (g 0).f (x 0) * ∫ (x_1 : ℝ), (g 0).f x_1 * ((g 1).f (update x 0 x_1 1) * ∫ (x_2 : ℝ), (g 1).f x_2 * ((g 2).f (update (update x 0 x_1) 1 x_2 2) * ∫ (x : ℝ), (g 2).f x * F.f ![x_1, x_2, x])) = …
    simp [Γ, Fin.prod_univ_three]
    --> ⊢ (g 0).f (x 0) * ∫ (x_1 : ℝ), (g 0).f x_1 * ((g 1).f (x 1) * ∫ (x_2 : ℝ), (g 1).f x_2 * ((g 2).f (x 2) * …)) = … * ((g 0).f (x 0) * (g 1).f (x 1) * (g 2).f (x 2))
    have k : ∀ (c : ℝ) (u v : ℝ → ℝ), ∫ y, u y * (c * v y) = c * ∫ y, u y * v y := fun c u v => by
      --> c : ℝ;  u v : ℝ → ℝ  ⊢ ∫ (y : ℝ), u y * (c * v y) = c * ∫ (y : ℝ), u y * v y
      rw [← integral_const_mul]; congr 1; ext; ring
    simp only [k]; /-> ⊢ (g 0).f (x 0) * ((g 1).f (x 1) * ((g 2).f (x 2) * ∫ (y : ℝ), (g 0).f y * ∫ (y_1 : ℝ), (g 1).f y_1 * ∫ (x : ℝ), (g 2).f x * F.f ![y, y_1, x])) = (∫ (y : ℝ), (g 0).f y * ∫ (y_1 : ℝ), (g 1).f y_1 * ∫ (x : ℝ), (g 2).f x * F.f ![y, y_1, x]) * … -/ ring
  have c1 : ip Γ F = c := by
    have := congrArg (ip Γ) hc
    --> this : (ip Γ) ((n 0) ((n 1) ((n 2) F))) = (ip Γ) (c • Γ)
    simpa [← adj, nG, GG] using this
  have c2 : ip F (n 0 (n 1 (n 2 F))) = c ^ 2 := by rw [hc, map_smul, ip_comm, c1, sq]; rfl
  have b1 := ip_nn ((F - n 1 F) - n 0 (F - n 1 F))
  --> b1 : 0 ≤ (ip (F - (n 1) F - (n 0) (F - (n 1) F))) (F - (n 1) F - (n 0) (F - (n 1) F))
  have b2 := ip_nn ((F - n 2 F) - n 0 (n 1 (F - n 2 F)))
  --> b2 : 0 ≤ (ip (F - (n 2) F - (n 0) ((n 1) (F - (n 2) F)))) (F - (n 2) F - (n 0) ((n 1) (F - (n 2) F)))
  simp only [map_sub, LinearMap.sub_apply, adj, idem, com 1 0 (by decide), com 2 0 (by decide), com 2 1 (by decide), c2] at b1 b2
  --> b1 : 0 ≤ (ip F) F - (ip F) ((n 1) F) - ((ip F) ((n 0) F) - (ip F) ((n 0) ((n 1) F))) - ((ip F) ((n 1) F) - (ip F) ((n 1) F) - ((ip F) ((n 0) ((n 1) F)) - (ip F) ((n 0) ((n 1) F)))) - ((ip F) ((n 0) F) - (ip F) ((n 0) ((n 1) F)) - ((ip F) ((n 0) F) - (ip F) ((n 0) ((n 1) F))) - ((ip F) ((n 0) ((n 1) F)) - (ip F) ((n 0) ((n 1) F)) - ((ip F) ((n 0) ((n 1) F)) - (ip F) ((n 0) ((n 1) F)))))
  --> b2 : 0 ≤ (ip F) F - (ip F) ((n 2) F) - ((ip F) ((n 0) ((n 1) F)) - c ^ 2) - ((ip F) ((n 2) F) - (ip F) ((n 2) F) - (c ^ 2 - c ^ 2)) - ((ip F) ((n 0) ((n 1) F)) - c ^ 2 - ((ip F) ((n 0) ((n 1) F)) - c ^ 2) - (c ^ 2 - c ^ 2 - (c ^ 2 - c ^ 2)))
  have : a * (ip F F - c ^ 2) ≤ ∑ k, ip (L (df k)) (L (df k)) := by
    rw [Fin.sum_univ_three]; /-> ⊢ a * ((ip F) F - c ^ 2) ≤ (ip (L (df 0))) (L (df 0)) + (ip (L (df 1))) (L (df 1)) + (ip (L (df 2))) (L (df 2)) -/ linarith [P 0, P 1, P 2, mul_nonneg ha b1, mul_nonneg ha b2]
  simpa only [← c1, l2, l0, l1] using this

lemma box_poin {l h : Fin 3 → ℝ} (lh : ∀ k, l k < h k) {w : ℝ} (w0 : 0 < w) (w1 : ∀ k, w * (h k - l k) ≤ π) {f df} (d : Der f df) :
    w ^ 2 * (ip (bx l h) (ml f f) - ip (bx l h) f ^ 2 / bv l h) ≤ ∑ k, ip (bx l h) (ml (df k) (df k)) := by
  have p := fun k => sub_pos.2 (lh k)
  --> p : ∀ (k : Fin 3), 0 < h k - l k
  obtain ⟨g, sq⟩ : ∃ g : Fin 3 → DS ℝ, ∀ k x, g k x * g k x = i1 (l k) (h k) x * (h k - l k)⁻¹ :=
    ⟨fun k => (√(h k - l k))⁻¹ • b1 (l k) (h k), fun k x => by
      --> k : Fin 3;  x : ℝ
      --> ⊢ ((fun k => (√(h k - l k))⁻¹ • b1 (l k) (h k)) k).f x * ((fun k => (√(h k - l k))⁻¹ • b1 (l k) (h k)) k).f x = i1 (l k) (h k) x * (h k - l k)⁻¹
      simp only [DS.smul_apply, b1]; /-> ⊢ (√(h k - l k))⁻¹ * i1 (l k) (h k) x * ((√(h k - l k))⁻¹ * i1 (l k) (h k) x) = i1 (l k) (h k) x * (h k - l k)⁻¹ -/ rw [mul_mul_mul_comm, i1_sq, ← mul_inv, mul_self_sqrt (p k).le, mul_comm]⟩
  have g1 : ∀ k, ip (g k) (g k) = 1 := fun k => by simp [ip_def, sq, i1_int (lh k).le, (p k).ne']
  have := tensor3 g g1 (sq_nonneg w) (fun k f f' d F G hF hG => by
    --> d✝ : Der f✝ df;  k : Fin 3;  f f' : ℝ → ℝ;  d : ∀ (x : ℝ), HasDerivAt f (f' x) x;  F G : DS ℝ
    --> hF : ∀ (x : ℝ), F.f x = (g k).f x * f x;  hG : ∀ (x : ℝ), G.f x = (g k).f x * f' x
    --> ⊢ w ^ 2 * ((ip F) F - (ip (g k)) F * (ip (g k)) F) ≤ (ip G) G
    have pk := p k
    --> pk : 0 < h k - l k
    let u := F - f ((l k + h k) / 2) • g k
    let v := (h k - l k) • (ml G G - w ^ 2 • ml u u)
    have e : ∀ x, v x = i1 (l k) (h k) x * (f' x ^ 2 - w ^ 2 * (f x - f ((l k + h k) / 2)) ^ 2) := fun x => by
      --> x : ℝ  ⊢ v.f x = i1 (l k) (h k) x * (f' x ^ 2 - w ^ 2 * (f x - f ((l k + h k) / 2)) ^ 2)
      rw [show i1 (l k) (h k) x = (h k - l k) * (g k x * g k x) by rw [sq]; /-> ⊢ i1 (l k) (h k) x = (h k - l k) * (i1 (l k) (h k) x * (h k - l k)⁻¹) -/ field_simp]
      --> ⊢ v.f x = (h k - l k) * ((g k).f x * (g k).f x) * (f' x ^ 2 - w ^ 2 * (f x - f ((l k + h k) / 2)) ^ 2)
      simp only [v, u, DS.smul_apply, DS.sub_apply, ml_apply, hF, hG]; /-> ⊢ (h k - l k) * ((g k).f x * f' x * ((g k).f x * f' x) - w ^ 2 * (((g k).f x * f x - f ((l k + h k) / 2) * (g k).f x) * ((g k).f x * f x - f ((l k + h k) / 2) * (g k).f x))) = … -/ ring
    have := wirt (lh k).le w0 (w1 k) (f := fun x => f x - f ((l k + h k) / 2)) (fun x => (d x).sub_const _) (by simp) (by
      --> ⊢ IntegrableOn (fun x => f' x ^ 2 - w ^ 2 * (f x - f ((l k + h k) / 2)) ^ 2) (Set.Icc (l k) (h k)) volume
      rw [integrableOn_Icc_iff_integrableOn_Ioc]
      --> ⊢ IntegrableOn (fun x => f' x ^ 2 - w ^ 2 * (f x - f ((l k + h k) / 2)) ^ 2) (Set.Ioc (l k) (h k)) volume
      exact v.dom.int.integrableOn.congr_fun (fun x hx => by rw [e, i1, if_pos (Set.mem_Ioc.1 hx), one_mul]) measurableSet_Ioc)
    --> this : 0 ≤ ∫ (x : ℝ) in l k..h k, f' x ^ 2 - w ^ 2 * (f x - f ((l k + h k) / 2)) ^ 2
    simp only [← i1_int (lh k).le, ← e] at this
    --> this : 0 ≤ ∫ (x : ℝ), v.f x
    rw [← II_def, map_smul] at this
    --> this : 0 ≤ (h k - l k) • II ((ml G) G - w ^ 2 • (ml u) u)
    have := nonneg_of_mul_nonneg_right this pk
    --> this : 0 ≤ II ((ml G) G - w ^ 2 • (ml u) u)
    simp [u, II_ml, g1, ip_comm F (g k)] at this
    --> this : w ^ 2 * ((ip F) F - f ((l k + h k) / 2) * (ip (g k)) F - f ((l k + h k) / 2) * ((ip (g k)) F - f ((l k + h k) / 2))) ≤ (ip G) G
    nlinarith [sq_nonneg (w * (f ((l k + h k) / 2) - ip (g k) F))]) ((bv l h)⁻¹ • bx l h) (fun x => by
      --> x : Fin 3 → ℝ  ⊢ (prd g).f x * (prd g).f x = ((bv l h)⁻¹ • bx l h).f (WithLp.toLp 2 x)
      simp only [prd_apply]; rw [← prod_mul_distrib]; simp only [sq, prod_mul_distrib, prod_inv_distrib]; exact mul_comm _ _) d
  --> this : w ^ 2 * ((ip ((bv l h)⁻¹ • bx l h)) ((ml f) f) - (ip ((bv l h)⁻¹ • bx l h)) f ^ 2) ≤ ∑ k, (ip ((bv l h)⁻¹ • bx l h)) ((ml (df k)) (df k))
  have v : 0 < bv l h := prod_pos fun k _ => p k
  simp only [map_smul, LinearMap.smul_apply, smul_eq_mul, ← mul_sum] at this
  --> this : w ^ 2 * ((bv l h)⁻¹ * (ip (bx l h)) ((ml f) f) - ((bv l h)⁻¹ * (ip (bx l h)) f) ^ 2) ≤ (bv l h)⁻¹ * ∑ i, (ip (bx l h)) ((ml (df i)) (df i))
  field_simp at this ⊢; /-> this : w ^ 2 * (bv l h * (ip (bx l h)) ((ml f) f) - (ip (bx l h)) f ^ 2) ≤ bv l h * …  ⊢ w ^ 2 * (bv l h * (ip (bx l h)) ((ml f) f) - (ip (bx l h)) f ^ 2) ≤ bv l h * ∑ i, (ip (bx l h)) ((ml (df i)) (df i)) -/ linarith

lemma box_chord {l h : Fin 3 → ℝ} (lh : ∀ k, l k ≤ h k) (U f : A) {lo hi L : ℝ} (b : ∀ x, In l h x → lo ≤ U x ∧ U x ≤ hi) (hL : hi < L) (k : ℝ) :
    ip (bx l h) (ml U (ml f f) - L • ml f f + (2 * k) • f) ≤ k ^ 2 * (((L - lo - hi) * bv l h + ip (bx l h) U) / ((L - lo) * (L - hi))) := by
  refine (bx_mono (g := (k ^ 2 / ((L - lo) * (L - hi))) • ((L - lo - hi) • bx l h + U)) fun x i => ?_).trans (le_of_eq (by simp [bx_bx lh]; /-> ⊢ k ^ 2 / ((L - lo) * (L - hi)) * ((L - lo - hi) * bv l h) + k ^ 2 / ((L - lo) * (L - hi)) * (ip (bx l h)) U = … -/ ring))
  --> x : Space;  i : In l h x
  --> ⊢ ….f x ≤ ((k ^ 2 / ((L - lo) * (L - hi))) • ((L - lo - hi) • bx l h + U)).f x
  obtain ⟨b1, b2⟩ := b x i
  --> b1 : lo ≤ U.f x;  b2 : U.f x ≤ hi
  have p1 : 0 < L - hi := by linarith
  have p2 : 0 < L - lo := by linarith
  have p3 : 0 < L - U x := by linarith
  simp only [DS.add_apply, DS.sub_apply, DS.smul_apply, ml_apply, bx_in i]
  --> ⊢ U.f x * (f.f x * f.f x) - L * (f.f x * f.f x) + 2 * k * f.f x ≤ k ^ 2 / ((L - lo) * (L - hi)) * ((L - lo - hi) * 1 + U.f x)
  calc _ ≤ k ^ 2 / (L - U x) := by rw [le_div_iff₀ p3]; /-> ⊢ (U.f x * (f.f x * f.f x) - L * (f.f x * f.f x) + 2 * k * f.f x) * (L - U.f x) ≤ k ^ 2 -/ linarith [sq_nonneg (k - (L - U x) * f x)]
    _ ≤ _ := by
      rw [div_mul_eq_mul_div, div_le_div_iff₀ p3 (by positivity)]
      --> ⊢ k ^ 2 * ((L - lo) * (L - hi)) ≤ k ^ 2 * ((L - lo - hi) * 1 + U.f x) * (L - U.f x)
      linarith [mul_nonneg (sq_nonneg k) (mul_nonneg (sub_nonneg.2 b1) (sub_nonneg.2 b2))]

lemma tiling (n : ℕ) (l h : ℕ → Fin 3 → ℝ) (l0 h0) (dj : ∀ a < n, ∀ b < a, ∀ x, In (l a) (h a) x → ¬ In (l b) (h b) x)
    (sub : ∀ a < n, ∀ x, In (l a) (h a) x → In l0 h0 x) (v : ∑ a ∈ range n, II (bx (l a) (h a)) = II (bx l0 h0)) (g : A) (o : ∀ x, ¬ In l0 h0 x → g x ≤ 0) :
    II g ≤ ∑ a ∈ range n, ip (bx (l a) (h a)) g := by
  obtain ⟨-, C, -, hC⟩ := g.bd
  --> C : ℝ;  hC : ∀ (x : Space), |g.f x| ≤ C
  refine (II_mono (b := ∑ a ∈ range n, ml (bx (l a) (h a)) g + C • (bx l0 h0 - ∑ a ∈ range n, bx (l a) (h a))) fun x => ?_).trans (by simp [v, II_ml])
  --> x : Space
  --> ⊢ g.f x ≤ (∑ a ∈ range n, (ml (bx (l a) (h a))) g + C • (bx l0 h0 - ∑ a ∈ range n, bx (l a) (h a))).f x
  simp only [DS.add_apply, DS.sub_apply, DS.smul_apply, ml_apply, DS.sum_apply, ← sum_mul]
  --> ⊢ g.f x ≤ (∑ i ∈ range n, (bx (l i) (h i)).f x) * g.f x + C * ((bx l0 h0).f x - ∑ i ∈ range n, (bx (l i) (h i)).f x)
  by_cases! e : ∃ a < n, In (l a) (h a) x
  --> e : ∃ a < n, In (l a) (h a) x
  · obtain ⟨a, ha, i⟩ := e
    --> a : ℕ;  ha : a < n;  i : In (l a) (h a) x
    rw [sum_eq_single_of_mem a (mem_range.2 ha) fun b hb ne => bx_out fun j => ne.lt_or_gt.elim (fun k => dj a ha b k x i j) fun k => dj b (mem_range.1 hb) a k x j i]
    --> ⊢ g.f x ≤ (bx (l a) (h a)).f x * g.f x + C * ((bx l0 h0).f x - (bx (l a) (h a)).f x)
    simp [bx_in i, bx_in (sub a ha x i)]
  --> e : ∀ a < n, ¬In (l a) (h a) x
  rw [sum_eq_zero fun a ha => bx_out (e a (mem_range.1 ha))]
  --> ⊢ g.f x ≤ 0 * g.f x + C * ((bx l0 h0).f x - 0)
  by_cases i : In l0 h0 x
  --> i : In l0 h0 x
  · simpa [bx_in i] using (le_abs_self _).trans (hC x)
  --> i : ¬In l0 h0 x
  · simpa [bx_out i] using o x i

end Q
end

theorem Facts.Hn (F : Facts) : (∀ «l» : ℕ, «l» < (23 : ℕ) → ((0 : ℝ) < (Numerics.«Hn» «l»))) := F.1
theorem Facts.Eup (F : Facts) : ((Numerics.«Eup») < (-(236.398679 : ℝ))) := F.2.1

-- Left out here: 26 repetitive declarations (size, pot, Nc, …, psd2).
theorem Facts.Elo (F : Facts) : ((-(248.4855 : ℝ)) < (Numerics.«Elo»)) := F.2.2.2.2.2.2.2.2.2.2.2.2.2.2.2.2.2.2.2.2.2.2.2.2.2.2.2.2.1

noncomputable section
namespace Q
open MeasureTheory Finset Function Real Numerics

lemma pa_pos (p) : 0 < pa p := by unfold pa; split_ifs with h; /-> h : 0 < praw p 3  ⊢ 0 < praw p 3 -/ exacts [h, one_pos]
def pr (p : ℕ) : Prim := ⟨pa p, pa_pos p, fun k => pc p k⟩
lemma pr_a (p) : (pr p).a = pa p := rfl
lemma sq3_d2 (u v : Fin 3 → ℝ) : sq3 (u 0 - v 0) (u 1 - v 1) (u 2 - v 2) = d2 u v := by simp [sq3, d2, Fin.sum_univ_three, sq]
lemma cub_eq (t) : cub t = √t ^ 3 := by
  rcases le_total 0 t with h | h
  · rw [cub, pow_succ, sq_sqrt h]
  · simp [cub, sqrt_eq_zero_of_nonpos h]
lemma xvol_eq (a) : xvol a = vol a := cub_eq _
lemma xd_eq (p q) : xd p q = d2 (pr p).c (pr q).c := sq3_d2 (pr p).c (pr q).c
lemma xpf_eq (p q) : xpf p q = pf (pr p) (pr q) := by rw [xpf, xd_eq]; /-> ⊢ rexp (-(xred (pa p) (pa q) * d2 (pr p).c (pr q).c)) = pf (pr p) (pr q) -/ rfl
lemma ovr_eq (p q : Prim) : ovr p.a q.a (d2 p.c q.c) = ov p q := by rw [ovr, xvol_eq]; /-> ⊢ vol (p.a + q.a) * rexp (-(xred p.a q.a * d2 p.c q.c)) = ov p q -/ rfl
lemma kinr_eq (p q : Prim) : kinr p.a q.a (d2 p.c q.c) = kin p q := by rw [kinr, ovr_eq]; /-> ⊢ xred p.a q.a * (3 - 2 * (xred p.a q.a * d2 p.c q.c)) * ov p q = kin p q -/ rfl
lemma kin2r_eq (p q : Prim) : kin2r p.a q.a (d2 p.c q.c) = kin2 p q := by rw [kin2r, ovr_eq]; /-> ⊢ xred p.a q.a ^ 2 * (15 - 20 * (xred p.a q.a * d2 p.c q.c) + 4 * (xred p.a q.a * d2 p.c q.c) ^ 2) * ov p q = kin2 p q -/ rfl
lemma xov_eq (p q) : xov p q = ov (pr p) (pr q) := by rw [xov, xd_eq]; /-> ⊢ ovr (pa p) (pa q) (d2 (pr p).c (pr q).c) = ov (pr p) (pr q) -/ exact ovr_eq (pr p) (pr q)
lemma xkin_eq (p q) : kinr (pa p) (pa q) (xd p q) = kin (pr p) (pr q) := by rw [xd_eq]; /-> ⊢ kinr (pa p) (pa q) (d2 (pr p).c (pr q).c) = kin (pr p) (pr q) -/ exact kinr_eq (pr p) (pr q)
lemma xer_eq {m d : ℝ} (hm : 0 < m) : xer m d = er √m d := by
  simp only [xer]; split_ifs with h
  --> h : m * d < 1e-10  ⊢ CE * √m * boys 0 (m * d) = er (√m) d
  · have := intervalIntegral.mul_integral_comp_mul_left (a := 0) (b := 1) (f := fun t => exp (-d * t ^ 2)) (c := √m)
    --> this : √m * ∫ (x : ℝ) in 0..1, rexp (-d * (√m * x) ^ 2) = ∫ (x : ℝ) in √m * 0..√m * 1, rexp (-d * x ^ 2)
    rw [mul_zero, mul_one] at this
    --> this : √m * ∫ (x : ℝ) in 0..1, rexp (-d * (√m * x) ^ 2) = ∫ (x : ℝ) in 0..√m, rexp (-d * x ^ 2)
    rw [er, ← this, CE, boys, mul_assoc]; congr 3; ext t
    --> t : ℝ  ⊢ t ^ (2 * 0) * rexp (-(m * d) * t ^ 2) = rexp (-d * (√m * t) ^ 2)
    rw [mul_pow, sq_sqrt hm.le]; simp; /-> ⊢ m * d * t ^ 2 = d * (m * t ^ 2) -/ ring
  --> h : ¬m * d < 1e-10  ⊢ erf √(m * d) / √d = er (√m) d
  have hd : 0 < d := by by_contra! k; /-> k : d ≤ 0  ⊢ False -/ exact h (lt_of_le_of_lt (mul_nonpos_of_nonneg_of_nonpos hm.le k) (by norm_num))
  have := intervalIntegral.mul_integral_comp_mul_left (a := 0) (b := √m) (f := fun t => exp (-t ^ 2)) (c := √d)
  --> this : √d * ∫ (x : ℝ) in 0..√m, rexp (-(√d * x) ^ 2) = ∫ (x : ℝ) in √d * 0..√d * √m, rexp (-x ^ 2)
  rw [mul_zero] at this
  --> this : √d * ∫ (x : ℝ) in 0..√m, rexp (-(√d * x) ^ 2) = ∫ (x : ℝ) in 0..√d * √m, rexp (-x ^ 2)
  rw [Numerics.erf, mul_comm m, sqrt_mul hd.le, ← this, er]
  --> ⊢ 2 / √π * (√d * ∫ (x : ℝ) in 0..√m, rexp (-(√d * x) ^ 2)) / √d = 2 / √π * ∫ (t : ℝ) in 0..√m, rexp (-d * t ^ 2)
  simp only [mul_pow, sq_sqrt hd.le, neg_mul]; /-> ⊢ 2 / √π * (√d * ∫ (x : ℝ) in 0..√m, rexp (-(d * x ^ 2))) / √d = 2 / √π * ∫ (t : ℝ) in 0..√m, rexp (-(d * t ^ 2)) -/ field_simp
lemma sum_mult (n) (f : ℕ → ℕ → ℝ) (h : ∀ i j, f i j = f j i) :
    ∑ i ∈ range n, ∑ j ∈ range (i + 1), mult i j * f i j = ∑ i ∈ range n, ∑ j ∈ range n, f i j := by
  induction n with
  | zero => rfl
  | succ n ih =>
    rw [sum_range_succ, ih, sum_range_succ, sum_congr rfl (g := fun j => 2 * f n j) (f := fun j => mult n j * f n j) fun j hj => by simp [mult, (mem_range.1 hj).ne']]
    simp [sum_range_succ, sum_add_distrib, mult, ← mul_sum, h _ n]; ring
lemma symm_tab (f : ℕ → ℕ → ℝ) (h : ∀ i j, f i j = f j i) (i j) : (if max i j < min i j then 0 else f (max i j) (min i j)) = f i j := by
  rw [if_neg (by omega)]; rcases le_total i j with k | k <;> simp [k, h j i]
lemma Prim.mul_comm (p q : Prim) : p.mul q = q.mul p := by simp [Prim.mul, add_comm]
lemma ov_comm (p q) : ov p q = ov q p := by rw [← ip_gs, ip_comm, ip_gs]
lemma pf_comm (p q) : pf p q = pf q p := by rw [pf, pf, red_comm, d2_comm]

def RN (a : ℕ) (k : Fin 3) : ℝ := nrr a k
lemma nuclei_eq : nuclei = nucl 16 nz RN := by
  simp only [nuclei, nucl, List.range_succ, List.range_zero, List.nil_append, List.cons_append, List.map_cons, List.map_nil,
    List.cons.injEq, Prod.mk.injEq, WithLp.toLp.injEq, funext_iff, Fin.forall_fin_succ]
  norm_num [nz, RN, nrr, nri, pick, Matrix.cons_val_two]
lemma Enn_eq : Enn = ENN 16 nz RN := by simp only [ENN, ← sq3_d2]; /-> ⊢ Enn = ∑ x ∈ range 16, ∑ x_1 ∈ range x, nz x_1 * nz x / √(sq3 (RN x_1 0 - RN x 0) (RN x_1 1 - RN x 1) (RN x_1 2 - RN x 2)) -/ rfl

lemma eri_1 (a b c d) : eri a b c d = eri b a c d := by rw [eri, eri, ov_comm a, add_comm a.a, a.mul_comm]
lemma eri_2 (a b c d) : eri a b c d = eri c d a b := by rw [eri, eri, red_comm, d2_comm, mul_comm (ov a b)]
lemma eri_3 (a b c d) : eri a b c d = eri a b d c := by rw [eri_2, eri_1, eri_2]

lemma upper_bound (F : Facts) {u : ℝ} (hu : Eup < u) : ∃ f, (molecule 46 23 nuclei).IsState f ∧ (molecule 46 23 nuclei).energy f < u := by
  rw [nuclei_eq]
  --> ⊢ ∃ f, (molecule 46 23 (nucl 16 nz RN)).IsState f ∧ (molecule 46 23 (nucl 16 nz RN)).energy f < u
  refine upper 16 nz RN nH (fun i => pr (oH + i)) (fun k => Hc k) HD (fun i j => (sum_range fun k => Hc k i * Hc k j).symm) ?_ (lt_of_le_of_lt ?_ hu)
  --> ⊢ ∀ (k l : Fin 23), ∑ i ∈ range nH, Hc (↑k) i * ∑ j ∈ range nH, Hc (↑l) j * ov (pr (oH + i)) (pr (oH + j)) = if k = l then 1 else 0
  · obtain ⟨v, hv⟩ : ∃ v : ℕ → A, ∀ k, v k = ∑ i ∈ range nH, Hv k i • gs (pr (oH + i)) := ⟨_, fun _ => rfl⟩
    obtain ⟨w, hw⟩ : ∃ w : ℕ → A, ∀ k, w k = ∑ a ∈ range 23, Hw k a • v a := ⟨_, fun _ => rfl⟩
    have g : ∀ k l, ip (v k) (v l) = HG k l := fun k l => by simp only [hv, bil, ip_gs, HG, HS, xov_eq]
    have n : ∀ k, ip (w k) (w k) = Hn k := fun k => by simp only [hw, bil, g, Hn]
    have r : ∀ k < 23, w k = v k - ∑ l ∈ range k, (ip (v k) (w l) / Hn l) • w l := fun k hk => by
      --> k : ℕ;  hk : k < 23  ⊢ w k = v k - ∑ l ∈ range k, ((ip (v k)) (w l) / Hn l) • w l
      have : ∀ a, Hw k a = (if k = a then 1 else 0) - ∑ l ∈ range k, ip (v k) (w l) / Hn l * Hw l a := fun a => by
        --> a : ℕ  ⊢ Hw k a = (if k = a then 1 else 0) - ∑ l ∈ range k, (ip (v k)) (w l) / Hn l * Hw l a
        rw [Hw]; /-> ⊢ (if k = a then 1 else 0) - ∑ l ∈ range k, ((∑ b ∈ range 23, Hw l b * HG k b) / ∑ c ∈ range 23, Hw l c * ∑ b ∈ range 23, Hw l b * HG c b) * Hw l a = … -/ simp only [hw, map_sum, map_smul, g, Hn, smul_eq_mul]
      rw [hw k]; simp only [this, sub_smul, sum_sub_distrib, sum_smul]; congr 1
      --> ⊢ ∑ x ∈ range 23, (if k = x then 1 else 0) • v x = v k
      · simp [hk]
      --> ⊢ ∑ x ∈ range 23, ∑ i ∈ range k, ((ip (v k)) (w i) / Hn i * Hw i x) • v x = …
      · rw [sum_comm]; /-> ⊢ ∑ y ∈ range k, ∑ x ∈ range 23, ((ip (v k)) (w y) / Hn y * Hw y x) • v x = … -/ simp only [mul_smul, ← smul_sum, ← hw]
    have o : ∀ k < 23, ∀ l < k, ip (w k) (w l) = 0 := fun k => by
      --> k : ℕ  ⊢ k < 23 → ∀ l < k, (ip (w k)) (w l) = 0
      induction k using Nat.strong_induction_on with | _ k ih
      --> ih : ∀ m < k, m < 23 → ∀ l < m, (ip (w m)) (w l) = 0
      intro hk l hl
      --> hk : k < 23;  l : ℕ;  hl : l < k
      rw [r k hk, LinearMap.map_sub₂, LinearMap.map_sum₂, sum_eq_single_of_mem l (mem_range.2 hl)]
      --> ⊢ (ip (v k)) (w l) - (ip (((ip (v k)) (w l) / Hn l) • w l)) (w l) = 0
      · simp [n, (F.Hn l (by omega)).ne']
      --> ⊢ ∀ b ∈ range k, b ≠ l → (ip (((ip (v k)) (w b) / Hn b) • w b)) (w l) = 0
      intro j hj ne; rw [mem_range] at hj
      --> j : ℕ;  hj : j < k;  ne : j ≠ l  ⊢ (ip (((ip (v k)) (w j) / Hn j) • w j)) (w l) = 0
      rcases ne.lt_or_gt with h | h
      --> h : j < l
      · simp [ip_comm (w j), ih l hl (by omega) j h]
      --> h : l < j
      · simp [ih j hj (by omega) l h]
    have e : ∀ k, ∑ i ∈ range nH, Hc k i • gs (pr (oH + i)) = (1 / √(Hn k)) • w k := fun k => by
      --> k : ℕ  ⊢ ∑ i ∈ range nH, Hc k i • gs (pr (oH + i)) = (1 / √(Hn k)) • w k
      simp only [Hc, hw, hv, mul_smul, sum_smul, smul_sum]; /-> ⊢ ∑ i ∈ range nH, ∑ x ∈ range 23, (1 / √(Hn k)) • Hw k x • Hv x i • gs (pr (oH + i)) = ∑ x ∈ range 23, ∑ x_1 ∈ range nH, (1 / √(Hn k)) • Hw k x • Hv x x_1 • gs (pr (oH + x_1)) -/ exact sum_comm
    intro k l
    --> k l : Fin 23
    simp only [← ip_gs]; rw [← bil ip, e, e]; simp only [map_smul, LinearMap.smul_apply, smul_eq_mul]
    --> ⊢ 1 / √(Hn ↑l) * (1 / √(Hn ↑k) * (ip (w ↑k)) (w ↑l)) = if k = l then 1 else 0
    split_ifs with h
    --> h : k = l  ⊢ 1 / √(Hn ↑l) * (1 / √(Hn ↑k) * (ip (w ↑k)) (w ↑l)) = 1
    · have := F.Hn l l.2
      --> this : 0 < Hn ↑l
      rw [h, n]; field_simp; /-> ⊢ Hn ↑l = √(Hn ↑l) ^ 2 -/ exact (sq_sqrt this.le).symm
    --> h : ¬k = l  ⊢ 1 / √(Hn ↑l) * (1 / √(Hn ↑k) * (ip (w ↑k)) (w ↑l)) = 0
    rcases lt_or_gt_of_ne h with h | h
    --> h : k < l
    · simp [ip_comm (w k), o l l.2 k h]
    --> h : l < k
    · simp [o k k.2 l h]
  have e1 : ∀ i j a, xer (HA i j) (sq3 (HC i j 0 - nrr a 0) (HC i j 1 - nrr a 1) (HC i j 2 - nrr a 2)) =
      er √((pr (oH + i)).a + (pr (oH + j)).a) (d2 ((pr (oH + i)).mul (pr (oH + j))).c (RN a)) := fun i j a => by
    --> i j a : ℕ
    --> ⊢ xer (HA i j) (sq3 (HC i j 0 - nrr a 0) (HC i j 1 - nrr a 1) (HC i j 2 - nrr a 2)) = er (√((pr (oH + i)).a + (pr (oH + j)).a)) (d2 ((pr (oH + i)).mul (pr (oH + j))).c (RN a))
    rw [← sq3_d2]; /-> ⊢ … = er … (sq3 (((pr (oH + i)).mul (pr (oH + j))).c 0 - RN a 0) (((pr (oH + i)).mul (pr (oH + j))).c 1 - RN a 1) (((pr (oH + i)).mul (pr (oH + j))).c 2 - RN a 2)) -/ exact xer_eq (add_pos (pa_pos _) (pa_pos _))
  simp only [Eup, Enn_eq, xkin_eq, e1, HS, xov_eq]
  gcongr _ + (_ * ?_ - _ + _)
  --> ⊢ ∑ i ∈ range nH, ∑ k ∈ range nH, ∑ j ∈ range nH, ∑ l ∈ range nH, (4 * (HD i j * HD k l) - 2 * (HD i l * HD k j)) * eri (pr (oH + i)) (pr (oH + j)) (pr (oH + k)) (pr (oH + l)) ≤ HE2
  obtain ⟨E, hE⟩ : ∃ E : ℕ → ℕ → ℕ → ℕ → ℝ, ∀ i j k l, eri (pr (oH + i)) (pr (oH + j)) (pr (oH + k)) (pr (oH + l)) = E i j k l := ⟨_, fun _ _ _ _ => rfl⟩
  obtain ⟨T, hT⟩ : ∃ T : ℕ → ℕ → ℕ → ℕ → ℝ, ∀ i j k l, T i j k l = (4 * (HD i j * HD k l) - HD i l * HD k j - HD i k * HD j l) * E i j k l := ⟨_, fun _ _ _ _ => rfl⟩
  have s : ∀ i j, HD i j = HD j i := fun i j => by simp only [HD, mul_comm]
  have t1 : ∀ i j k l, T i j k l = T j i k l := fun i j k l => by rw [hT, hT, ← hE, eri_1, hE, s j i, s k i, s k j]; /-> i j k l : ℕ  ⊢ (4 * (HD i j * HD k l) - HD i l * HD j k - HD i k * HD j l) * E j i k l = (4 * (HD i j * HD k l) - HD j l * HD i k - HD j k * HD i l) * E j i k l -/ ring
  have t2 : ∀ i j k l, T i j k l = T k l i j := fun i j k l => by rw [hT, hT, ← hE, eri_2, hE, s k i, s l j]; /-> i j k l : ℕ  ⊢ (4 * (HD i j * HD k l) - HD i l * HD k j - HD i k * HD j l) * E k l i j = (4 * (HD k l * HD i j) - HD k j * HD i l - HD i k * HD j l) * E k l i j -/ ring
  simp only [hE]
  --> ⊢ ∑ x ∈ range nH, ∑ x_1 ∈ range nH, ∑ x_2 ∈ range nH, ∑ x_3 ∈ range nH, (4 * (HD x x_2 * HD x_1 x_3) - 2 * (HD x x_3 * HD x_1 x_2)) * E x x_2 x_1 x_3 ≤ HE2
  calc _ = ∑ i ∈ range nH, ∑ j ∈ range nH, ∑ k ∈ range nH, ∑ l ∈ range nH, T i j k l := by
        refine sum_congr rfl fun i _ => sum_comm.trans (sum_congr rfl fun j _ => ?_)
        --> i : ℕ;  x✝¹ : i ∈ range nH;  j : ℕ;  x✝ : j ∈ range nH
        --> ⊢ ∑ x ∈ range nH, ∑ x_1 ∈ range nH, (4 * (HD i j * HD x x_1) - 2 * (HD i x_1 * HD x j)) * E i j x x_1 = …
        have : ∑ k ∈ range nH, ∑ l ∈ range nH, HD i k * HD j l * E i j k l = ∑ k ∈ range nH, ∑ l ∈ range nH, HD i l * HD k j * E i j k l :=
          sum_comm.trans (sum_congr rfl fun k _ => sum_congr rfl fun l _ => by rw [← hE, eri_3, hE, s j k])
        simp only [hT, two_mul, add_mul, sub_mul, sum_sub_distrib, sum_add_distrib, this]; /-> ⊢ ∑ x ∈ range nH, ∑ x_1 ∈ range nH, 4 * (HD i j * HD x x_1) * E i j x x_1 - (∑ x ∈ range nH, ∑ x_1 ∈ range nH, HD i x_1 * HD x j * E i j x x_1 + ∑ x ∈ range nH, ∑ x_1 ∈ range nH, HD i x_1 * HD x j * E i j x x_1) = ∑ x ∈ range nH, ∑ x_1 ∈ range nH, 4 * (HD i j * HD x x_1) * E i j x x_1 - ∑ x ∈ range nH, ∑ x_1 ∈ range nH, HD i x_1 * HD x j * E i j x x_1 - ∑ k ∈ range nH, ∑ l ∈ range nH, HD i l * HD k j * E i j k l -/ ring
    _ = ∑ i ∈ range nH, ∑ k ∈ range nH, ∑ j ∈ range (i + 1), mult i j * ∑ l ∈ range (k + 1), mult k l * T i j k l := by
        rw [← sum_mult _ _ fun i j => by simp only [t1 i j]]
        --> ⊢ ∑ i ∈ range nH, ∑ j ∈ range (i + 1), mult i j * … = …
        refine sum_congr rfl fun i _ => (sum_congr rfl fun j _ => ?_).trans sum_comm
        --> i : ℕ;  x✝¹ : i ∈ range nH;  j : ℕ;  x✝ : j ∈ range (i + 1)
        --> ⊢ … = ∑ y ∈ range nH, mult i j * ∑ l ∈ range (y + 1), mult y l * T i j y l
        rw [← sum_mult _ _ fun k l => by rw [t2, t1, t2], mul_sum]
    _ ≤ _ := by
        rw [← sum_mult _ _ fun i k => by
          --> i k : ℕ  ⊢ … = ∑ j ∈ range (k + 1), mult k j * ∑ l ∈ range (i + 1), mult i l * T k j i l
          simp only [mul_sum]; /-> ⊢ ∑ x ∈ range (i + 1), ∑ i_1 ∈ range (k + 1), mult i x * (mult k i_1 * T i x k i_1) = ∑ x ∈ range (k + 1), ∑ i_1 ∈ range (i + 1), mult k x * (mult i i_1 * T k x i i_1) -/ exact sum_comm.trans (sum_congr rfl fun _ _ => sum_congr rfl fun _ _ => by rw [t2]; /-> x✝² : x✝³ ∈ range (k + 1);  x✝ : x✝¹ ∈ range (i + 1)  ⊢ mult i x✝¹ * (mult k x✝³ * T k x✝³ i x✝¹) = mult k x✝³ * (mult i x✝¹ * T k x✝³ i x✝¹) -/ ring)]
        --> ⊢ ∑ i ∈ range nH, ∑ j ∈ range (i + 1), mult i j * ∑ j_1 ∈ range (i + 1), mult i j_1 * ∑ l ∈ range (j + 1), mult j l * T i j_1 j l ≤ HE2
        have m : ∀ i j, 0 ≤ mult i j := fun i j => by unfold mult; /-> i j : ℕ  ⊢ 0 ≤ if i = j then 1 else 2 -/ positivity
        refine sum_le_sum fun i _ => sum_le_sum fun k _ => mul_le_mul_of_nonneg_left (sum_le_sum fun j _ =>
          mul_le_mul_of_nonneg_left (sum_le_sum fun l _ => mul_le_mul_of_nonneg_left ?_ (m _ _)) (m _ _)) (m _ _)
        --> i : ℕ;  x✝³ : i ∈ range nH;  k : ℕ;  x✝² : k ∈ range (i + 1);  j : ℕ;  x✝¹ : j ∈ range (i + 1);  l : ℕ
        --> x✝ : l ∈ range (k + 1)  ⊢ T i j k l ≤ Hterm i j k l
        have p : ∀ i j, 0 < HA i j := fun i j => add_pos (pa_pos _) (pa_pos _)
        have d := d2_nn ((pr (oH + i)).mul (pr (oH + j))).c ((pr (oH + k)).mul (pr (oH + l))).c
        --> d : 0 ≤ d2 ((pr (oH + i)).mul (pr (oH + j))).c ((pr (oH + k)).mul (pr (oH + l))).c
        have e : E i j k l = HS i j * HS k l * er √(xred (HA i j) (HA k l)) (sq3 (HC i j 0 - HC k l 0) (HC i j 1 - HC k l 1) (HC i j 2 - HC k l 2)) := by
          rw [← hE, eri, ← sq3_d2, ← xov_eq, ← xov_eq]; /-> ⊢ xov (oH + i) (oH + j) * xov (oH + k) (oH + l) * er (√(red ((pr (oH + i)).a + (pr (oH + j)).a) ((pr (oH + k)).a + (pr (oH + l)).a))) (sq3 (((pr (oH + i)).mul (pr (oH + j))).c 0 - ((pr (oH + k)).mul (pr (oH + l))).c 0) (((pr (oH + i)).mul (pr (oH + j))).c 1 - ((pr (oH + k)).mul (pr (oH + l))).c 1) (((pr (oH + i)).mul (pr (oH + j))).c 2 - ((pr (oH + k)).mul (pr (oH + l))).c 2)) = … -/ rfl
        rw [← sq3_d2] at d
        --> d : 0 ≤ sq3 (((pr (oH + i)).mul (pr (oH + j))).c 0 - ((pr (oH + k)).mul (pr (oH + l))).c 0) (((pr (oH + i)).mul (pr (oH + j))).c 1 - ((pr (oH + k)).mul (pr (oH + l))).c 1) (((pr (oH + i)).mul (pr (oH + j))).c 2 - ((pr (oH + k)).mul (pr (oH + l))).c 2)
        have b : er √(xred (HA i j) (HA k l)) (sq3 (HC i j 0 - HC k l 0) (HC i j 1 - HC k l 1) (HC i j 2 - HC k l 2)) ≤ HU i j := by
          refine (er_anti d (sqrt_nonneg _)).trans ?_
          --> ⊢ er (√(xred (HA i j) (HA k l))) 0 ≤ HU i j
          rw [er_d0, HU, CE]; refine mul_le_mul_of_nonneg_left (sqrt_le_sqrt ?_) (by positivity)
          --> ⊢ xred (HA i j) (HA k l) ≤ HA i j
          unfold xred; rw [div_le_iff₀ (add_pos (p _ _) (p _ _))]; /-> ⊢ HA i j * HA k l ≤ HA i j * (HA i j + HA k l) -/ nlinarith [p i j]
        rw [hT, e, ← mul_assoc _ (HS i j * HS k l)]; simp only [Hterm, xer_eq (show 0 < xred _ _ from red_pos (p i j) (p k l))]
        have b0 := er_nn (sqrt_nonneg (xred (HA i j) (HA k l))) (sq3 (HC i j 0 - HC k l 0) (HC i j 1 - HC k l 1) (HC i j 2 - HC k l 2))
        --> b0 : 0 ≤ er (√(xred (HA i j) (HA k l))) (sq3 (HC i j 0 - HC k l 0) (HC i j 1 - HC k l 1) (HC i j 2 - HC k l 2))
        --> ⊢ (long)
        split_ifs
        --> h✝ : |(4 * (HD i j * HD k l) - HD i l * HD k j - HD i k * HD j l) * (HS i j * HS k l) * HU i j| < HT
        --> ⊢ (4 * (HD i j * HD k l) - HD i l * HD k j - HD i k * HD j l) * (HS i j * HS k l) * er (√(xred (HA i j) (HA k l))) (sq3 (HC i j 0 - HC k l 0) (HC i j 1 - HC k l 1) (HC i j 2 - HC k l 2)) ≤ ((4 * (HD i j * HD k l) - HD i l * HD k j - HD i k * HD j l) * (HS i j * HS k l) * HU i j + |(4 * (HD i j * HD k l) - HD i l * HD k j - HD i k * HD j l) * (HS i j * HS k l) * HU i j|) / 2
        · generalize _ * (HS i j * HS k l) = t
          --> t : ℝ  ⊢ t * … ≤ (t * HU i j + |t * HU i j|) / 2
          rcases le_total 0 t with h | h <;> nlinarith [le_abs_self (t * HU i j), neg_abs_le (t * HU i j)]
        --> h✝ : ¬|(4 * (HD i j * HD k l) - HD i l * HD k j - HD i k * HD j l) * (HS i j * HS k l) * HU i j| < HT
        --> ⊢ (4 * (HD i j * HD k l) - HD i l * HD k j - HD i k * HD j l) * (HS i j * HS k l) * er (√(xred (HA i j) (HA k l))) (sq3 (HC i j 0 - HC k l 0) (HC i j 1 - HC k l 1) (HC i j 2 - HC k l 2)) ≤ (4 * (HD i j * HD k l) - HD i l * HD k j - HD i k * HD j l) * (HS i j * HS k l) * er (√(xred (HA i j) (HA k l))) (sq3 (HC i j 0 - HC k l 0) (HC i j 1 - HC k l 1) (HC i j 2 - HC k l 2))
        · exact le_rfl

def G (p : ℕ) : A := gs (pr p)
def UP : A := ∑ j ∈ range nU, Uc j • G j
def gH : A := ∑ j ∈ range nT, Hh j • G (Ti j)
lemma xda_pos (p) : 0 < xda p := by unfold xda; split_ifs with h; /-> h : 0 < 1 / pa p - SIG  ⊢ 0 < 1 / (1 / pa p - SIG) -/ exacts [one_div_pos.2 h, one_pos]
def dA (p : ℕ) : Fin 3 → A := xdf p • dg ⟨xda p, xda_pos p, (pr p).c⟩
lemma TT_dA (p q) : TT (dA p) (dA q) = xrk p q := by
  rw [dA, dA, LinearMap.map_smul₂, map_smul, TT_gs, ← kinr_eq, xrk, xd_eq]; /-> ⊢ xdf p • xdf q • kinr { a := xda p, ha := ⋯, c := (pr p).c }.a { a := xda q, ha := ⋯, c := (pr q).c }.a (d2 { a := xda p, ha := ⋯, c := (pr p).c }.c { a := xda q, ha := ⋯, c := (pr q).c }.c) = xdf p * (xdf q * kinr (xda p) (xda q) (d2 (pr p).c (pr q).c)) -/ rfl
lemma RK_G (h : 0 < SIG) {p} (k : 0 < 1 / pa p - SIG) : RK SIG h (G p) (dA p) := by
  rw [dA, xdf, xvol_eq, xvol_eq]; /-> ⊢ RK SIG h (G p) ((vol (pa p) / vol (xda p)) • dg { a := xda p, ha := ⋯, c := (pr p).c }) -/ exact RK_gs (pr p) ⟨xda p, xda_pos p, (pr p).c⟩ rfl (if_pos k)

lemma nuc_maj (F : Facts) {a} (ha : a < 16) (x : Space) : er UT (d2 x (RN a)) ≤ DN + ∑ j ∈ range nT, Nc a j * G (Ti j) x := by
  obtain ⟨r0, rN, h⟩ := F.Ntan
  --> r0 : ∀ k < nR + 1, 0 < Rr k;  rN : 1 ≤ Rr nR * DN
  --> h : ∀ a < 16, CE * UT ≤ Ntan a (Rr 0 ^ 2) (Rr 0 ^ 2) ∧ ∀ k < nR, 1 ≤ Rr k * Ntan a (Rr k * Rr (k + 1)) (Rr k ^ 2) ∧ 1 ≤ Rr (k + 1) * Ntan a (Rr k * Rr (k + 1)) (Rr (k + 1) ^ 2)
  obtain ⟨h0, h1⟩ := h a ha
  --> h0 : CE * UT ≤ Ntan a (Rr 0 ^ 2) (Rr 0 ^ 2)
  --> h1 : ∀ k < nR, 1 ≤ Rr k * Ntan a (Rr k * Rr (k + 1)) (Rr k ^ 2) ∧ 1 ≤ Rr (k + 1) * Ntan a (Rr k * Rr (k + 1)) (Rr (k + 1) ^ 2)
  have d0 := d2_nn x (RN a)
  --> d0 : 0 ≤ d2 x.ofLp (RN a)
  have c0 : ∀ j ∈ range nT, 0 ≤ Nc a j := fun j hj => (F.Nc a ha j (mem_range.1 hj)).elim Eq.ge fun h => h.1.le
  have nt : ∀ s d, Ntan a s d = DN + ∑ j ∈ range nT, Nc a j * (exp (-pa (Ti j) * s) * (1 - pa (Ti j) * (d - s))) := fun s d => by
    --> s d : ℝ
    --> ⊢ Ntan a s d = DN + ∑ j ∈ range nT, Nc a j * (rexp (-pa (Ti j) * s) * (1 - pa (Ti j) * (d - s)))
    rw [Ntan]; congr 2; ext j; /-> j : ℕ  ⊢ (if Nc a j = 0 then 0 else …) = Nc a j * (rexp (-pa (Ti j) * s) * (1 - pa (Ti j) * (d - s))) -/ split_ifs with h <;> simp [h]
  have t : ∀ s, Ntan a s (d2 x (RN a)) ≤ DN + ∑ j ∈ range nT, Nc a j * G (Ti j) x := fun s => by
    --> s : ℝ  ⊢ Ntan a s (d2 x.ofLp (RN a)) ≤ DN + ∑ j ∈ range nT, Nc a j * (G (Ti j)).f x
    rw [nt]; gcongr _ + ?_; refine sum_le_sum fun j hj => ?_
    --> j : ℕ;  hj : j ∈ range nT
    --> ⊢ Nc a j * (rexp (-pa (Ti j) * s) * (1 - pa (Ti j) * (d2 x.ofLp (RN a) - s))) ≤ Nc a j * (G (Ti j)).f x
    rcases F.Nc a ha j (mem_range.1 hj) with z | ⟨p, e1, e2⟩
    --> z : Nc a j = 0
    · simp [z]
    --> p : 0 < Nc a j;  e1 : praw (Ti j) 4 = 1000;  e2 : ∀ k < 3, praw (Ti j) k = nri a k
    have : (pr (Ti j)).c = RN a := funext fun k => by simp only [pr, pc, e1, e2 k k.2, RN, nrr]
    rw [G, gs_apply, this, pr_a]; gcongr _ * ?_
    --> ⊢ rexp (-pa (Ti j) * s) * (1 - pa (Ti j) * (d2 x.ofLp (RN a) - s)) ≤ rexp (-pa (Ti j) * d2 x.ofLp (RN a))
    grw [one_sub_le_exp_neg]; rw [← exp_add]; apply le_of_eq; congr 1; /-> ⊢ -pa (Ti j) * s + -(pa (Ti j) * (d2 x.ofLp (RN a) - s)) = -pa (Ti j) * d2 x.ofLp (RN a) -/ ring
  have l : ∀ s, ∃ u v, 0 ≤ v ∧ ∀ d, Ntan a s d = u - v * d := fun s =>
    ⟨Ntan a s 0, ∑ j ∈ range nT, Nc a j * (exp (-pa (Ti j) * s) * pa (Ti j)), sum_nonneg fun j hj => mul_nonneg (c0 j hj) (mul_pos (exp_pos _) (pa_pos _)).le,
      fun d => by rw [nt, nt, add_sub_assoc, sum_mul, ← sum_sub_distrib]; congr 2; ext; /-> s d : ℝ  ⊢ Nc a x✝ * (rexp (-pa (Ti x✝) * s) * (1 - pa (Ti x✝) * (d - s))) = Nc a x✝ * (rexp (-pa (Ti x✝) * s) * (1 - pa (Ti x✝) * (0 - s))) - Nc a x✝ * (rexp (-pa (Ti x✝) * s) * pa (Ti x✝)) * d -/ ring⟩
  generalize d2 x (RN a) = d at *
  --> d : ℝ;  d0 : 0 ≤ d;  t : ∀ (s : ℝ), Ntan a s d ≤ DN + ∑ j ∈ range nT, Nc a j * (G (Ti j)).f x
  --> ⊢ er UT d ≤ DN + ∑ j ∈ range nT, Nc a j * (G (Ti j)).f x
  obtain ⟨r, hr, rfl⟩ : ∃ r, 0 ≤ r ∧ d = r ^ 2 := ⟨√d, sqrt_nonneg _, (sq_sqrt d0).symm⟩
  --> ⊢ er UT (r ^ 2) ≤ DN + ∑ j ∈ range nT, Nc a j * (G (Ti j)).f x
  have hu := F.pot.1.le
  --> hu : 0 ≤ UT
  rcases le_or_gt r (Rr 0) with k | k
  --> k : r ≤ Rr 0
  · refine (er_anti d0 hu).trans (le_trans ?_ (t (Rr 0 ^ 2)))
    --> ⊢ er UT 0 ≤ Ntan a (Rr 0 ^ 2) (r ^ 2)
    obtain ⟨u, v, hv, e⟩ := l (Rr 0 ^ 2)
    --> u v : ℝ;  hv : 0 ≤ v;  e : ∀ (d : ℝ), Ntan a (Rr 0 ^ 2) d = u - v * d
    rw [er_d0]; refine h0.trans ?_; rw [e, e]; /-> ⊢ u - v * Rr 0 ^ 2 ≤ u - v * r ^ 2 -/ gcongr
  --> k : Rr 0 < r
  have rp := (r0 0 (by omega)).trans k
  --> rp : 0 < r
  refine (er_le (by positivity) hu).trans ?_
  --> ⊢ 1 / √(r ^ 2) ≤ DN + ∑ j ∈ range nT, Nc a j * (G (Ti j)).f x
  rw [sqrt_sq hr]
  --> ⊢ 1 / r ≤ DN + ∑ j ∈ range nT, Nc a j * (G (Ti j)).f x
  have : ∀ n, Rr n < r ∨ ∃ k < n, Rr k < r ∧ r ≤ Rr (k + 1) := fun n => by
    --> n : ℕ  ⊢ Rr n < r ∨ ∃ k < n, Rr k < r ∧ r ≤ Rr (k + 1)
    induction n with
    --> ⊢ Rr 0 < r ∨ ∃ k < 0, Rr k < r ∧ r ≤ Rr (k + 1)
    | zero => exact .inl k
    | succ n ih =>
      --> ih : Rr n < r ∨ ∃ k < n, Rr k < r ∧ r ≤ Rr (k + 1)
      --> ⊢ Rr (n + 1) < r ∨ ∃ k < n + 1, Rr k < r ∧ r ≤ Rr (k + 1)
      rcases ih with h | ⟨k, hk, h⟩
      --> h : Rr n < r
      · exact (lt_or_ge _ r).imp id fun g => ⟨n, by omega, h, g⟩
      --> k : ℕ;  hk : k < n;  h : Rr k < r ∧ r ≤ Rr (k + 1)
      · exact .inr ⟨k, by omega, h⟩
  rcases this nR with k | ⟨k, hk, k1, k2⟩
  --> k : Rr nR < r
  · have p := r0 nR (by omega)
    --> p : 0 < Rr nR
    refine le_add_of_le_of_nonneg ((one_div_le_one_div_of_le p k.le).trans (by rwa [div_le_iff₀' p])) (sum_nonneg fun j hj => mul_nonneg (c0 j hj) (gs_pos _ _).le)
  --> k : ℕ;  hk : k < nR;  k1 : Rr k < r;  k2 : r ≤ Rr (k + 1)
  refine le_trans ?_ (t (Rr k * Rr (k + 1)))
  --> ⊢ 1 / r ≤ Ntan a (Rr k * Rr (k + 1)) (r ^ 2)
  obtain ⟨u, v, hv, e⟩ := l (Rr k * Rr (k + 1))
  --> u v : ℝ;  hv : 0 ≤ v;  e : ∀ (d : ℝ), Ntan a (Rr k * Rr (k + 1)) d = u - v * d
  obtain ⟨a1, a2⟩ := h1 k hk
  --> a1 : 1 ≤ Rr k * Ntan a (Rr k * Rr (k + 1)) (Rr k ^ 2)
  --> a2 : 1 ≤ Rr (k + 1) * Ntan a (Rr k * Rr (k + 1)) (Rr (k + 1) ^ 2)
  have p := r0 k (by omega)
  --> p : 0 < Rr k
  rw [e] at a1 a2 ⊢; rw [div_le_iff₀' rp]
  --> a1 : 1 ≤ Rr k * (u - v * Rr k ^ 2);  a2 : 1 ≤ Rr (k + 1) * (u - v * Rr (k + 1) ^ 2)
  --> ⊢ 1 ≤ r * (u - v * r ^ 2)
  generalize Rr k = α at *; generalize Rr (k + 1) = β at *
  --> α : ℝ;  k1 : α < r;  a1 : 1 ≤ α * (u - v * α ^ 2);  p : 0 < α;  β : ℝ;  k2 : r ≤ β
  --> a2 : 1 ≤ β * (u - v * β ^ 2);  e : ∀ (d : ℝ), Ntan a (α * β) d = u - v * d
  have b1 := sub_pos.2 k1; have b2 := sub_nonneg.2 k2; have b3 := rp.trans_le k2
  --> b1 : 0 < r - α;  b2 : 0 ≤ β - r;  b3 : 0 < β
  refine le_of_mul_le_mul_left ?_ (show 0 < β - α by linarith)
  --> ⊢ (β - α) * 1 ≤ (β - α) * (r * (u - v * r ^ 2))
  linarith [mul_le_mul_of_nonneg_left a1 b2, mul_le_mul_of_nonneg_left a2 b1.le,
    show 0 ≤ v * ((r - α) + (β - r)) * (r - α) * (β - r) * (r + α + β) by positivity]

lemma sum_nz : ∑ a ∈ range 16, nz a = 46 := by norm_num [sum_range_succ, nz]
lemma nz_nn (a) : 0 ≤ nz a := by unfold nz; /-> ⊢ 0 ≤ if a = 0 then 5 else if a = 4 then 7 else if a < 6 then 6 else 1 -/ positivity
lemma sum_lt {m n : ℕ} (h : m ≤ n) (f : ℕ → ℝ) : ∑ j ∈ range n, (if j < m then f j else 0) = ∑ j ∈ range m, f j := by
  rw [← sum_filter]; congr 1; ext; simp; omega
lemma pot_maj (F : Facts) (x : Space) : ∑ a ∈ range 16, nz a * er UT (d2 x (RN a)) ≤ 46 * DN + (UP + gH) x := by
  refine (sum_le_sum fun a ha => mul_le_mul_of_nonneg_left (nuc_maj F (mem_range.1 ha) x) (nz_nn a)).trans ?_
  --> ⊢ ∑ i ∈ range 16, nz i * (DN + ∑ j ∈ range nT, Nc i j * (G (Ti j)).f x) ≤ 46 * DN + (UP + gH).f x
  simp only [mul_add, sum_add_distrib, ← sum_mul, sum_nz, mul_sum]; gcongr _ + ?_
  --> ⊢ ∑ x_1 ∈ range 16, ∑ i ∈ range nT, nz x_1 * (Nc x_1 i * (G (Ti i)).f x) ≤ (UP + gH).f x
  simp only [UP, gH, DS.add_apply, DS.sum_apply, DS.smul_apply]
  --> ⊢ … ≤ ∑ x_1 ∈ range nU, Uc x_1 * (G x_1).f x + ∑ x_1 ∈ range nT, Hh x_1 * (G (Ti x_1)).f x
  rw [sum_comm, ← sum_lt F.size.2.2.2.1, ← sum_add_distrib]
  --> ⊢ ∑ y ∈ range nT, ∑ x_1 ∈ range 16, nz x_1 * (Nc x_1 y * (G (Ti y)).f x) ≤ ∑ x_1 ∈ range nT, ((if x_1 < nU then Uc x_1 * (G x_1).f x else 0) + Hh x_1 * (G (Ti x_1)).f x)
  refine sum_le_sum fun j hj => ?_
  --> j : ℕ;  hj : j ∈ range nT
  --> ⊢ ∑ x_1 ∈ range 16, nz x_1 * (Nc x_1 j * (G (Ti j)).f x) ≤ (if j < nU then Uc j * (G j).f x else 0) + Hh j * (G (Ti j)).f x
  simp only [← mul_assoc, ← sum_mul]
  --> ⊢ (∑ i ∈ range 16, nz i * Nc i j) * (G (Ti j)).f x ≤ …
  have := F.pot.2.1 j (mem_range.1 hj)
  --> this : nU > j ∨ Uc j ≤ 0
  rw [Uc] at this ⊢
  --> this : nU > j ∨ ∑ a ∈ range 16, nz a * Nc a j - Hh j ≤ 0
  --> ⊢ … ≤ (if j < nU then (∑ a ∈ range 16, nz a * Nc a j - Hh j) * (G j).f x else 0) + Hh j * (G (Ti j)).f x
  split_ifs with h
  --> h : j < nU  ⊢ … ≤ … + Hh j * (G (Ti j)).f x
  · rw [Ti, if_pos h]; /-> ⊢ (∑ i ∈ range 16, nz i * Nc i j) * (G j).f x ≤ … + Hh j * (G j).f x -/ linarith
  --> h : ¬j < nU  ⊢ (∑ i ∈ range 16, nz i * Nc i j) * (G (Ti j)).f x ≤ 0 + Hh j * (G (Ti j)).f x
  · nlinarith [this.resolve_left h, show 0 < G (Ti j) x from gs_pos _ _]

end Q
end

noncomputable section
namespace Q
open MeasureTheory Finset Function Real Numerics

def U0 : A := ∑ p ∈ range nU, Cf0 p • G p
lemma G_at (p) (v : Space) : G p v = exp (-pa p * sq3 (v 0 - pc p 0) (v 1 - pc p 1) (v 2 - pc p 2)) := by rw [G, gs_apply, ← sq3_d2]; /-> ⊢ rexp (-(pr p).a * sq3 (v.ofLp 0 - (pr p).c 0) (v.ofLp 1 - (pr p).c 1) (v.ofLp 2 - (pr p).c 2)) = … -/ rfl
lemma near1_ok {l h x : ℝ} (i : l < x ∧ x ≤ h) (c) : near1 c l h * near1 c l h ≤ (x - c) * (x - c) := by
  rw [← abs_mul_abs_self (x - c)]; refine mul_self_le_mul_self (le_max_right _ _) ?_
  --> ⊢ near1 c l h ≤ |x - c|
  unfold near1; /-> ⊢ max (max (l - c) (c - h)) 0 ≤ |x - c| -/ grind
lemma far1_ok {l h x : ℝ} (i : l < x ∧ x ≤ h) (c) : (x - c) * (x - c) ≤ far1 c l h * far1 c l h := by
  obtain ⟨a, b⟩ := i; unfold far1; /-> a : l < x;  b : x ≤ h  ⊢ (x - c) * (x - c) ≤ max (c - l) (h - c) * max (c - l) (h - c) -/ nlinarith [le_max_left (c - l) (h - c), le_max_right (c - l) (h - c)]
lemma gmx_ok {l h x} (i : In l h x) (p) : G p x ≤ gmx p (l 0) (h 0) (l 1) (h 1) (l 2) (h 2) := by
  have k := fun j => near1_ok (i j)
  --> k : ∀ (j : Fin 3) (c : ℝ), near1 c (l j) (h j) * near1 c (l j) (h j) ≤ (x.ofLp j - c) * (x.ofLp j - c)
  rw [G_at, gmx, exp_le_exp]; refine mul_le_mul_of_nonpos_left ?_ (by linarith [pa_pos p])
  --> ⊢ sq3 (near1 (pc p 0) (l 0) (h 0)) (near1 (pc p 1) (l 1) (h 1)) (near1 (pc p 2) (l 2) (h 2)) ≤ sq3 (x.ofLp 0 - pc p 0) (x.ofLp 1 - pc p 1) (x.ofLp 2 - pc p 2)
  exact add_le_add (add_le_add (k _ _) (k _ _)) (k _ _)
def JOK (L : ℝ) (b : A) (J : ℝ) : Prop := J < 1000000000000000000000000000000 → ∀ (f : A) (k : ℝ), ip b (ml U0 (ml f f) - L • ml f f + (2 * k) • f) ≤ k ^ 2 * J
lemma JOK.nn {L b J} (h : JOK L b J) : 0 ≤ J := by
  by_contra! k; have := h (by linarith) 0 1; simp at this; /-> k : J < 0;  this : 0 ≤ J  ⊢ False -/ linarith
lemma JOK.add {L b b' J J'} (h : JOK L b J) (h' : JOK L b' J') : JOK L (b + b') (J + J') := fun l f k => by
  --> ⊢ (ip (b + b')) ((ml U0) ((ml f) f) - L • (ml f) f + (2 * k) • f) ≤ k ^ 2 * (J + J')
  rw [LinearMap.map_add₂, mul_add]; /-> ⊢ (ip b) … + (ip b') ((ml U0) ((ml f) f) - L • (ml f) f + (2 * k) • f) ≤ k ^ 2 * J + k ^ 2 * J' -/ exact add_le_add (h (by linarith [h'.nn]) f k) (h' (by linarith [h.nn]) f k)
lemma chord_ok (L : ℝ) (l h : Fin 3 → ℝ) (lh : ∀ k, l k ≤ h k) : JOK L (bx l h) (chord L
    (∑ p ∈ range nU, Cf0 p * ∏ k : Fin 3, ext1 1 p (pc p k) (l k) (h k)) (∑ p ∈ range nU, Cf0 p * ∏ k : Fin 3, ext1 0 p (pc p k) (l k) (h k)) (bv l h)
    (∑ p ∈ range nU, Cf0 p * (xvol (pa p) / 8 * ∏ k : Fin 3, (Numerics.erf (rta p * (h k - pc p k)) - Numerics.erf (rta p * (l k - pc p k)))))) := by
  rw [chord]; split_ifs with c
  swap; /-> c : ¬∑ p ∈ range nU, Cf0 p * ∏ k, ext1 0 p (pc p ↑k) (l k) (h k) < L  ⊢ JOK L (bx l h) 2000000000000000000000000000000 -/ · intro k; /-> k : 2000000000000000000000000000000 < 1000000000000000000000000000000  ⊢ ∀ (f : A) (k : ℝ), (ip (bx l h)) ((ml U0) ((ml f) f) - L • (ml f) f + (2 * k) • f) ≤ k ^ 2 * 2000000000000000000000000000000 -/ norm_num at k
  --> c : ∑ p ∈ range nU, Cf0 p * ∏ k, ext1 0 p (pc p ↑k) (l k) (h k) < L
  --> ⊢ JOK L (bx l h) (((L - ∑ p ∈ range nU, … - ∑ p ∈ range nU, …) * bv l h + ∑ p ∈ range nU, …) / ((L - ∑ p ∈ range nU, Cf0 p * ∏ k, ext1 1 p (pc p ↑k) (l k) (h k)) * (L - ∑ p ∈ range nU, Cf0 p * ∏ k, ext1 0 p (pc p ↑k) (l k) (h k))))
  intro _ f k
  --> f : A;  k : ℝ  ⊢ (ip (bx l h)) ((ml U0) ((ml f) f) - L • (ml f) f + (2 * k) • f) ≤ k ^ 2 * …
  refine (box_chord lh U0 f (lo := ∑ p ∈ range nU, Cf0 p * ∏ k : Fin 3, ext1 1 p (pc p k) (l k) (h k)) (fun x i => ?_) c k).trans (le_of_eq ?_)
  --> x : Space;  i : In l h x  ⊢ … ≤ U0.f x ∧ U0.f x ≤ …
  · have m : ∀ p (u v : Fin 3 → ℝ), (∀ k, u k ≤ v k) → ∏ k, exp (-pa p * v k) ≤ ∏ k, exp (-pa p * u k) := fun p u v k =>
      prod_le_prod (fun _ _ => (exp_pos _).le) fun j _ => exp_le_exp.2 (mul_le_mul_of_nonpos_left (k j) (by linarith [pa_pos p]))
    have a := fun p => m p _ _ fun k => near1_ok (i k) (pc p k)
    --> a : ∀ (p : ℕ), ∏ k, rexp (-pa p * ((x.ofLp k - pc p ↑k) * (x.ofLp k - pc p ↑k))) ≤ ∏ k, rexp (-pa p * (near1 (pc p ↑k) (l k) (h k) * near1 (pc p ↑k) (l k) (h k)))
    have b := fun p => m p _ _ fun k => far1_ok (i k) (pc p k)
    --> b : ∀ (p : ℕ), ∏ k, rexp (-pa p * (far1 (pc p ↑k) (l k) (h k) * far1 (pc p ↑k) (l k) (h k))) ≤ ∏ k, rexp (-pa p * ((x.ofLp k - pc p ↑k) * (x.ofLp k - pc p ↑k)))
    simp only [U0, DS.sum_apply, DS.smul_apply, G, gs_apply, d2, mul_sum, exp_sum, sq, pr, ext1, one_ne_zero, if_true, if_false]
    constructor <;> refine sum_le_sum fun p _ => ?_ <;> split_ifs with s
    --> p : ℕ;  x✝ : p ∈ range nU;  s : 0 < Cf0 p
    --> ⊢ Cf0 p * ∏ x, rexp (-pa p * (far1 (pc p ↑x) (l x) (h x) * far1 (pc p ↑x) (l x) (h x))) ≤ Cf0 p * ∏ x_1, rexp (-pa p * ((x.ofLp x_1 - pc p ↑x_1) * (x.ofLp x_1 - pc p ↑x_1)))
    exacts [mul_le_mul_of_nonneg_left (b p) s.le, mul_le_mul_of_nonpos_left (a p) (not_lt.1 s),
      mul_le_mul_of_nonneg_left (a p) s.le, mul_le_mul_of_nonpos_left (b p) (not_lt.1 s)]
  · simp only [U0, map_sum, map_smul, smul_eq_mul]
    simp only [ip_def, G, gs_apply, bx_exp lh (pr _).ha, xvol_eq]; rfl
lemma gpt_le {l h : ℝ} (k : l ≤ h) {i j} (e : i ≤ j) : gpt l h i ≤ gpt l h j := by
  have := sub_nonneg.2 k; unfold gpt; /-> this : 0 ≤ h - l  ⊢ l + ↑i * ((h - l) / 7) ≤ l + ↑j * ((h - l) / 7) -/ gcongr
lemma i1_sum {l h : ℝ} (k : l ≤ h) (x) : ∑ i ∈ range 7, i1 (gpt l h i) (gpt l h (i + 1)) x = i1 l h x := by
  have : ∀ n, ∑ i ∈ range n, i1 (gpt l h i) (gpt l h (i + 1)) x = i1 (gpt l h 0) (gpt l h n) x := fun n => by
    --> n : ℕ  ⊢ ∑ i ∈ range n, i1 (gpt l h i) (gpt l h (i + 1)) x = i1 (gpt l h 0) (gpt l h n) x
    induction n with
    --> ⊢ ∑ i ∈ range 0, i1 (gpt l h i) (gpt l h (i + 1)) x = i1 (gpt l h 0) (gpt l h 0) x
    | zero => simp [i1]
    --> ih : ∑ i ∈ range n, i1 (gpt l h i) (gpt l h (i + 1)) x = i1 (gpt l h 0) (gpt l h n) x
    --> ⊢ ∑ i ∈ range (n + 1), i1 (gpt l h i) (gpt l h (i + 1)) x = i1 (gpt l h 0) (gpt l h (n + 1)) x
    | succ n ih => have := gpt_le k n.zero_le; have := gpt_le k (n.le_add_right 1); rw [sum_range_succ, ih]; unfold i1; /-> this✝ : gpt l h 0 ≤ gpt l h n;  this : gpt l h n ≤ gpt l h (n + 1)  ⊢ ((if gpt l h 0 < x ∧ x ≤ gpt l h n then 1 else 0) + if gpt l h n < x ∧ x ≤ gpt l h (n + 1) then 1 else 0) = if gpt l h 0 < x ∧ x ≤ gpt l h (n + 1) then 1 else 0 -/ grind
  rw [this]; congr 1 <;> simp [gpt]; /-> ⊢ l + 7 * ((h - l) / 7) = h -/ ring
lemma JOK.sum {L} (s : Finset ℕ) {b : ℕ → A} {J : ℕ → ℝ} (h : ∀ i, JOK L (b i) (J i)) : JOK L (∑ i ∈ s, b i) (∑ i ∈ s, J i) := by
  induction s using Finset.induction_on with
  --> ⊢ JOK L (∑ i ∈ ∅, b i) (∑ i ∈ ∅, J i)
  | empty => simp [JOK]
  --> i : ℕ;  hi : i ∉ s;  k : JOK L (∑ i ∈ s, b i) (∑ i ∈ s, J i)
  --> ⊢ JOK L (∑ i ∈ insert i s, b i) (∑ i ∈ insert i s, J i)
  | insert i s hi k => rw [sum_insert hi, sum_insert hi]; /-> ⊢ JOK L (b i + ∑ x ∈ s, b x) (J i + ∑ x ∈ s, J x) -/ exact (h i).add k
lemma Jleaf_ok (L : ℝ) (l h : Fin 3 → ℝ) (lh : ∀ k, l k ≤ h k) : JOK L (bx l h) (Jleaf L (l 0) (h 0) (l 1) (h 1) (l 2) (h 2)) := by
  let g := fun i j k : ℕ => fun a : Fin 3 => gpt (l a) (h a) (![i, j, k] a)
  rw [show bx l h = ∑ i ∈ range 7, ∑ j ∈ range 7, ∑ k ∈ range 7, bx (g i j k) (g (i + 1) (j + 1) (k + 1)) by
    ext x; /-> x : Space  ⊢ (bx l h).f x = (∑ i ∈ range 7, ∑ j ∈ range 7, ∑ k ∈ range 7, bx (g i j k) (g (i + 1) (j + 1) (k + 1))).f x -/ simp [bx, Fin.prod_univ_three, g, ← mul_sum, ← sum_mul, i1_sum (lh _)]]
  --> ⊢ JOK L (∑ i ∈ range 7, ∑ j ∈ range 7, ∑ k ∈ range 7, bx (g i j k) (g (i + 1) (j + 1) (k + 1))) …
  refine .sum _ fun i => .sum _ fun j => .sum _ fun k => ?_
  --> i j k : ℕ  ⊢ (long)
  simpa [g, Fin.prod_univ_three, Jc, pick, bv, mul_assoc] using chord_ok L (g i j k) (g (i + 1) (j + 1) (k + 1)) fun a => gpt_le (lh a) (by fin_cases a <;> simp)
lemma Jrec_ok (L : ℝ) (e d) : ∀ l h : Fin 3 → ℝ, (∀ k, l k ≤ h k) → JOK L (bx l h) (Jrec d e L (l 0) (h 0) (l 1) (h 1) (l 2) (h 2)) := by
  induction d using Nat.strong_induction_on with | _ d ih
  --> ih : ∀ m < d, ∀ (l h : Fin 3 → ℝ), (∀ (k : Fin 3), l k ≤ h k) → JOK L (bx l h) (Jrec m e L (l 0) (h 0) (l 1) (h 1) (l 2) (h 2))
  intro l h lh
  --> l h : Fin 3 → ℝ;  lh : ∀ (k : Fin 3), l k ≤ h k
  have sp := fun (z : d ≠ 0) j => (bx_split l h j (m := (l j + h j) / 2) (by linarith [lh j]) (by linarith [lh j])).symm ▸
    (ih (d - 1) (by omega) l (update h j ((l j + h j) / 2)) fun k => by have := lh k; rw [update_apply]; split_ifs with e <;> subst_vars <;> linarith).add
    (ih (d - 1) (by omega) (update l j ((l j + h j) / 2)) h fun k => by have := lh k; rw [update_apply]; /-> z : d ≠ 0;  j k : Fin 3;  this : l k ≤ h k  ⊢ (if k = j then (l j + h j) / 2 else l k) ≤ h k -/ split_ifs with e <;> subst_vars <;> linarith)
  --> sp : d ≠ 0 → ∀ (j : Fin 3), JOK L (bx l h) (Jrec (d - 1) e L (l 0) (update h j ((l j + h j) / 2) 0) (l 1) (update h j ((l j + h j) / 2) 1) (l 2) (update h j ((l j + h j) / 2) 2) + Jrec (d - 1) e L (update l j ((l j + h j) / 2) 0) (h 0) (update l j ((l j + h j) / 2) 1) (h 1) (update l j ((l j + h j) / 2) 2) (h 2))
  rw [Jrec]; generalize hv : (if d ≤ e then Jleaf L (l 0) (h 0) (l 1) (h 1) (l 2) (h 2) else 2000000000000000000000000000000) = v
  --> v : ℝ
  --> hv : (if d ≤ e then Jleaf L (l 0) (h 0) (l 1) (h 1) (l 2) (h 2) else 2000000000000000000000000000000) = v
  --> ⊢ (long)
  have : JOK L (bx l h) v := by
    rw [← hv]; split_ifs
    --> h✝ : d ≤ e  ⊢ JOK L (bx l h) (Jleaf L (l 0) (h 0) (l 1) (h 1) (l 2) (h 2))
    · exact Jleaf_ok L l h lh
    --> h✝ : ¬d ≤ e  ⊢ JOK L (bx l h) 2000000000000000000000000000000
    · intro k; norm_num at k
  split
  --> h✝ : v < 1000000000000000000000000000000 ∨ d = 0  ⊢ JOK L (bx l h) v
  · exact this
  --> h✝ : ¬(v < 1000000000000000000000000000000 ∨ d = 0)  ⊢ (long)
  have z : d ≠ 0 := by tauto
  split_ifs
  --> h✝ : h 1 - l 1 < h 0 - l 0 ∧ h 2 - l 2 < h 0 - l 0
  --> ⊢ JOK L (bx l h) (Jrec (d - 1) e L (l 0) ((l 0 + h 0) / 2) (l 1) (h 1) (l 2) (h 2) + Jrec (d - 1) e L ((l 0 + h 0) / 2) (h 0) (l 1) (h 1) (l 2) (h 2))
  · simpa using sp z 0
  --> h✝¹ : ¬(h 1 - l 1 < h 0 - l 0 ∧ h 2 - l 2 < h 0 - l 0);  h✝ : h 2 - l 2 < h 1 - l 1
  --> ⊢ JOK L (bx l h) (Jrec (d - 1) e L (l 0) (h 0) (l 1) ((l 1 + h 1) / 2) (l 2) (h 2) + Jrec (d - 1) e L (l 0) (h 0) ((l 1 + h 1) / 2) (h 1) (l 2) (h 2))
  · simpa using sp z 1
  --> h✝¹ : ¬(h 1 - l 1 < h 0 - l 0 ∧ h 2 - l 2 < h 0 - l 0);  h✝ : ¬h 2 - l 2 < h 1 - l 1
  --> ⊢ JOK L (bx l h) (Jrec (d - 1) e L (l 0) (h 0) (l 1) (h 1) (l 2) ((l 2 + h 2) / 2) + Jrec (d - 1) e L (l 0) (h 0) (l 1) (h 1) ((l 2 + h 2) / 2) (h 2))
  · simpa using sp z 2

def BX (b : ℕ) : A := bx (fun k => xl b k) fun k => xh b k
lemma px_le {k i j} (h : Pl k i ≤ Pl k j) : px k i ≤ px k j := by unfold px; /-> ⊢ ↑(Pl k i) / 16384 - 32 ≤ ↑(Pl k j) / 16384 - 32 -/ gcongr
lemma xlh (F : Facts) {b} (hb : b < nBx) (k : Fin 3) : xl b k < xh b k := by
  have := (F.Pl.1 b hb k k.2).1; unfold xl xh px; /-> this : Pl (↑k) (Xl b ↑k) < Pl (↑k) (Xh b ↑k)  ⊢ ↑(Pl (↑k) (Xl b ↑k)) / 16384 - 32 < ↑(Pl (↑k) (Xh b ↑k)) / 16384 - 32 -/ gcongr
lemma xbv_eq (b) : xbv b = bv (fun k => xl b k) fun k => xh b k := prod_range _
lemma BX_disj (F : Facts) : ∀ a < nBx, ∀ b < a, ∀ x, In (fun k => xl a k) (fun k => xh a k) x → ¬ In (fun k => xl b k) (fun k => xh b k) x := by
  intro a ha b hb x i j
  --> a : ℕ;  ha : a < nBx;  b : ℕ;  hb : b < a;  x : Space;  i : In (fun k => xl a ↑k) (fun k => xh a ↑k) x
  --> j : In (fun k => xl b ↑k) (fun k => xh b ↑k) x  ⊢ False
  obtain ⟨k, hk, e⟩ := prod_eq_zero_iff.1 (F.disj a ha b hb)
  --> k : ℕ;  hk : k ∈ range 3
  --> e : (if Pl k (Xh a k) ≤ Pl k (Xl b k) ∨ Pl k (Xh b k) ≤ Pl k (Xl a k) then 0 else 1) = 0
  have i := i ⟨k, mem_range.1 hk⟩; have j := j ⟨k, mem_range.1 hk⟩
  --> i : (fun k => xl a ↑k) ⟨k, ⋯⟩ < x.ofLp ⟨k, ⋯⟩ ∧ x.ofLp ⟨k, ⋯⟩ ≤ (fun k => xh a ↑k) ⟨k, ⋯⟩
  --> j : (fun k => xl b ↑k) ⟨k, ⋯⟩ < x.ofLp ⟨k, ⋯⟩ ∧ x.ofLp ⟨k, ⋯⟩ ≤ (fun k => xh b ↑k) ⟨k, ⋯⟩
  simp only [xl, xh] at i j
  --> i : px k (Xl a k) < x.ofLp ⟨k, ⋯⟩ ∧ x.ofLp ⟨k, ⋯⟩ ≤ px k (Xh a k)
  --> j : px k (Xl b k) < x.ofLp ⟨k, ⋯⟩ ∧ x.ofLp ⟨k, ⋯⟩ ≤ px k (Xh b k)
  split_ifs at e with c
  --> c : Pl k (Xh a k) ≤ Pl k (Xl b k) ∨ Pl k (Xh b k) ≤ Pl k (Xl a k);  e : 0 = 0
  rcases c with c | c <;> linarith [px_le c, i.1, i.2, j.1, j.2]

lemma apriori (F : Facts) {f df} (h : Der f df) :
    ip f (ml UP f) ≤ KA1 * ip f f + ∑ p ∈ range nU, Cw p * ip (G p) f ^ 2 + ∑ b ∈ range nA, (Ks b * ip (BX b) f) ^ 2 + ETA * TT df df := by
  obtain ⟨W, hW⟩ : ∃ W : A, W = ∑ p ∈ range nU, (Cv p / pa p) • G p := ⟨_, rfl⟩
  obtain ⟨τ, hτ⟩ : ∃ τ : A, τ = (1 / 2 : ℝ) • ∑ k, ml (df k) (df k) := ⟨_, rfl⟩
  have τ0 : ∀ x, 0 ≤ τ x := fun x => by simp only [hτ, DS.smul_apply, DS.sum_apply, ml_apply, ← sq]; /-> x : Space  ⊢ 0 ≤ 1 / 2 * ∑ i, (df i).f x ^ 2 -/ positivity
  have h1 := tiling nBx (fun b k => xl b k) (fun b k => xh b k) (fun _ => -32) (fun _ => 32) (BX_disj F) (fun a ha x i k => by
      --> a : ℕ;  ha : a < nBx;  x : Space;  i : In (fun k => xl a ↑k) (fun k => xh a ↑k) x;  k : Fin 3
      --> ⊢ (fun x => -32) k < x.ofLp k ∧ x.ofLp k ≤ (fun x => 32) k
      have i := i k
      --> i : (fun k => xl a ↑k) k < x.ofLp k ∧ x.ofLp k ≤ (fun k => xh a ↑k) k
      have : (Pl k (Xh a k) : ℝ) ≤ 1048576 := by exact_mod_cast (F.Pl.1 a ha k k.2).2
      simp only [xl, xh, px] at i ⊢
      --> i : ↑(Pl (↑k) (Xl a ↑k)) / 16384 - 32 < x.ofLp k ∧ x.ofLp k ≤ ↑(Pl (↑k) (Xh a ↑k)) / 16384 - 32
      --> ⊢ -32 < x.ofLp k ∧ x.ofLp k ≤ 32
      constructor <;> linarith [i.1, i.2, Nat.cast_nonneg (α := ℝ) (Pl k (Xl a k))]) (by
      --> ⊢ ∑ a ∈ range nBx, II (bx (fun k => xl a ↑k) fun k => xh a ↑k) = II (bx (fun x => -32) fun x => 32)
      rw [bx_II (by norm_num), sum_congr rfl (g := fun b => ((∏ k ∈ range 3, (Pl k (Xh b k) - Pl k (Xl b k)) : ℕ) : ℝ) / 16384 ^ 3) fun b hb => ?_,
        ← sum_div, ← Nat.cast_sum, F.Pl.2.1]
      --> ⊢ ↑1152921504606846976 / 16384 ^ 3 = bv (fun x => -32) fun x => 32
      · norm_num [bv]
      --> b : ℕ;  hb : b ∈ range nBx
      --> ⊢ II (bx (fun k => xl b ↑k) fun k => xh b ↑k) = ↑(∏ k ∈ range 3, (Pl k (Xh b k) - Pl k (Xl b k))) / 16384 ^ 3
      rw [mem_range] at hb
      --> hb : b < nBx
      rw [bx_II fun k => (xlh F hb k).le, prod_range, Nat.cast_prod]
      --> ⊢ (bv (fun k => xl b ↑k) fun k => xh b ↑k) = (∏ i, ↑(Pl (↑i) (Xh b ↑i) - Pl (↑i) (Xl b ↑i))) / 16384 ^ 3
      simp only [fun k : Fin 3 => Nat.cast_sub (R := ℝ) (F.Pl.1 b hb k k.2).1.le]
      --> ⊢ (bv (fun k => xl b ↑k) fun k => xh b ↑k) = (∏ x, (↑(Pl (↑x) (Xh b ↑x)) - ↑(Pl (↑x) (Xl b ↑x)))) / 16384 ^ 3
      simp only [bv, Fin.prod_univ_three, xl, xh, px]; /-> ⊢ (↑(Pl (↑0) (Xh b ↑0)) / 16384 - 32 - (↑(Pl (↑0) (Xl b ↑0)) / 16384 - 32)) * (↑(Pl (↑1) (Xh b ↑1)) / 16384 - 32 - (↑(Pl (↑1) (Xl b ↑1)) / 16384 - 32)) * (↑(Pl (↑2) (Xh b ↑2)) / 16384 - 32 - (↑(Pl (↑2) (Xl b ↑2)) / 16384 - 32)) = (↑(Pl (↑0) (Xh b ↑0)) - ↑(Pl (↑0) (Xl b ↑0))) * (↑(Pl (↑1) (Xh b ↑1)) - ↑(Pl (↑1) (Xl b ↑1))) * (↑(Pl (↑2) (Xh b ↑2)) - ↑(Pl (↑2) (Xl b ↑2))) / 16384 ^ 3 -/ ring)
    (ml U0 (ml f f) - KA1 • ml f f + (ml W τ - ETA • τ)) fun x o => by
      --> x : Space;  o : ¬In (fun x => -32) (fun x => 32) x
      --> ⊢ ((ml U0) ((ml f) f) - KA1 • (ml f) f + ((ml W) τ - ETA • τ)).f x ≤ 0
      obtain ⟨k, o⟩ := not_forall.1 o
      --> k : Fin 3;  o : ¬((fun x => -32) k < x.ofLp k ∧ x.ofLp k ≤ (fun x => 32) k)
      have b : ∀ c : ℕ → ℝ, (∑ p ∈ range nU, c p • G p) x ≤ ∑ p ∈ range nU, |c p| * exp (-pa p * 576) := fun c => by
        --> c : ℕ → ℝ  ⊢ (∑ p ∈ range nU, c p • G p).f x ≤ ∑ p ∈ range nU, |c p| * rexp (-pa p * 576)
        simp only [DS.sum_apply, DS.smul_apply]
        --> ⊢ ∑ x_1 ∈ range nU, c x_1 * (G x_1).f x ≤ ∑ p ∈ range nU, |c p| * rexp (-pa p * 576)
        refine sum_le_sum fun p hp => mul_le_mul (le_abs_self _) (exp_le_exp.2 (mul_le_mul_of_nonpos_left ?_ (neg_nonpos.2 (pa_pos p).le))) (gs_pos _ _).le (abs_nonneg _)
        --> p : ℕ;  hp : p ∈ range nU  ⊢ 576 ≤ d2 x.ofLp (pr p).c
        refine le_trans ?_ (single_le_sum (f := fun k => (x k - (pr p).c k) ^ 2) (fun _ _ => sq_nonneg _) (mem_univ k))
        --> ⊢ 576 ≤ (x.ofLp k - (pr p).c k) ^ 2
        have := abs_le.1 ((F.Cv.1 p (mem_range.1 hp)).2 k k.2)
        --> this : -8 ≤ pc p ↑k ∧ pc p ↑k ≤ 8
        simp only [not_and_or, not_lt, not_le, pr] at o ⊢
        --> o : x.ofLp k ≤ -32 ∨ 32 < x.ofLp k  ⊢ 576 ≤ (x.ofLp k - pc p ↑k) ^ 2
        rcases o with o | o <;> nlinarith [this.1, this.2]
      have b1 : U0 x ≤ KA1 := (b _).trans F.Cv.2.1
      have b2 : W x ≤ ETA := hW ▸ (b _).trans F.Cv.2.2
      simp only [DS.add_apply, DS.sub_apply, DS.smul_apply, ml_apply]; /-> ⊢ U0.f x * (f.f x * f.f x) - KA1 * (f.f x * f.f x) + (W.f x * τ.f x - ETA * τ.f x) ≤ 0 -/ nlinarith [τ0 x, mul_self_nonneg (f x)]
  --> h1 : II ((ml U0) ((ml f) f) - KA1 • (ml f) f + ((ml W) τ - ETA • τ)) ≤ ∑ a ∈ range nBx, (ip (bx (fun k => xl a ↑k) fun k => xh a ↑k)) ((ml U0) ((ml f) f) - KA1 • (ml f) f + ((ml W) τ - ETA • τ))
  have h2 := h1.trans (sum_le_sum (g := fun b => if b < nA then (Ks b * ip (BX b) f) ^ 2 else 0) fun b hb => by
    --> b : ℕ;  hb : b ∈ range nBx
    --> ⊢ (ip (bx (fun k => xl b ↑k) fun k => xh b ↑k)) ((ml U0) ((ml f) f) - KA1 • (ml f) f + ((ml W) τ - ETA • τ)) ≤ if b < nA then (Ks b * (ip (BX b)) f) ^ 2 else 0
    rw [mem_range] at hb
    --> hb : b < nBx
    obtain ⟨w0, w1, e0, j0, j1, c⟩ := F.box b hb
    --> w0 : 0 < Ww b;  w1 : ∀ k < 3, Ww b * (xh b k - xl b k) ≤ PI;  e0 : 0 ≤ Et b;  j0 : 0 < Jb b
    --> j1 : Jb b < 1000000000000000000000000000000
    --> c : Et b * Ww b ^ 2 / 2 / xbv b - 1 / Jb b ≤ if b < nA then Ks b ^ 2 else 0
    have a1 := mul_le_mul_of_nonneg_left (box_poin (xlh F hb) w0 (fun k => w1 k k.2) h) e0
    --> a1 : Et b * (Ww b ^ 2 * ((ip (bx (fun k => xl b ↑k) fun k => xh b ↑k)) ((ml f) f) - (ip (bx (fun k => xl b ↑k) fun k => xh b ↑k)) f ^ 2 / bv (fun k => xl b ↑k) fun k => xh b ↑k)) ≤ Et b * ∑ k, (ip (bx (fun k => xl b ↑k) fun k => xh b ↑k)) ((ml (df k)) (df k))
    have a2 : ip (BX b) _ ≤ _ * Jb b := Jrec_ok (Et b * Ww b ^ 2 / 2 + KA1) (Jd b) 20 _ _ (fun k => (xlh F hb k).le) j1 f (ip (BX b) f / Jb b)
    --> a2 : (ip (BX b)) ((ml U0) ((ml f) f) - (Et b * Ww b ^ 2 / 2 + KA1) • (ml f) f + (2 * ((ip (BX b)) f / Jb b)) • f) ≤ ((ip (BX b)) f / Jb b) ^ 2 * Jb b
    have a3 : ip (BX b) (ml W τ) ≤ ip (BX b) ((ETA - Et b) • τ) := bx_mono fun x i => mul_le_mul_of_nonneg_right (by
      --> x : Space;  i : In (fun k => xl b ↑k) (fun k => xh b ↑k) x  ⊢ W.f x ≤ ETA - Et b
      simp only [Et, sub_sub_cancel, hW, DS.sum_apply, DS.smul_apply]
      --> ⊢ ∑ x_1 ∈ range nU, Cv x_1 / pa x_1 * (G x_1).f x ≤ ∑ p ∈ range nU, Cv p / pa p * gmx p (xl b 0) (xh b 0) (xl b 1) (xh b 1) (xl b 2) (xh b 2)
      exact sum_le_sum fun p hp => mul_le_mul_of_nonneg_left (gmx_ok i p) (div_nonneg (F.Cv.1 p (mem_range.1 hp)).1 (pa_pos p).le)) (τ0 x)
    have a4 : ∑ k, ip (BX b) (ml (df k) (df k)) = 2 * ip (BX b) τ := by simp [hτ]
    refine le_trans ?_ ((mul_le_mul_of_nonneg_right c (sq_nonneg (ip (BX b) f))).trans (by split_ifs <;> simp [mul_pow]))
    --> ⊢ … ≤ (Et b * Ww b ^ 2 / 2 / xbv b - 1 / Jb b) * (ip (BX b)) f ^ 2
    rw [← xbv_eq, ← BX, a4] at a1; rw [← BX]
    --> a1 : Et b * (Ww b ^ 2 * ((ip (BX b)) ((ml f) f) - (ip (BX b)) f ^ 2 / xbv b)) ≤ Et b * (2 * (ip (BX b)) τ)
    --> ⊢ (ip (BX b)) … ≤ …
    rw [show (ip (BX b) f / Jb b) ^ 2 * Jb b = ip (BX b) f ^ 2 / Jb b by field_simp] at a2
    --> a2 : … ≤ (ip (BX b)) f ^ 2 / Jb b
    simp only [map_add, map_sub, map_smul, smul_eq_mul] at a2 a3 ⊢
    --> a2 : (ip (BX b)) ((ml U0) ((ml f) f)) - (Et b * Ww b ^ 2 / 2 + KA1) * (ip (BX b)) ((ml f) f) + 2 * ((ip (BX b)) f / Jb b) * (ip (BX b)) f ≤ (ip (BX b)) f ^ 2 / Jb b
    --> a3 : (ip (BX b)) ((ml W) τ) ≤ (ETA - Et b) * (ip (BX b)) τ
    --> ⊢ (ip (BX b)) ((ml U0) ((ml f) f)) - KA1 * (ip (BX b)) ((ml f) f) + ((ip (BX b)) ((ml W) τ) - ETA * (ip (BX b)) τ) ≤ …
    linear_combination a1 / 2 + a2 + a3)
  --> h2 : II ((ml U0) ((ml f) f) - KA1 • (ml f) f + ((ml W) τ - ETA • τ)) ≤ ∑ i ∈ range nBx, if i < nA then (Ks i * (ip (BX i)) f) ^ 2 else 0
  rw [sum_lt F.Pl.2.2] at h2
  --> h2 : II ((ml U0) ((ml f) f) - KA1 • (ml f) f + ((ml W) τ - ETA • τ)) ≤ ∑ j ∈ range nA, (Ks j * (ip (BX j)) f) ^ 2
  have s : ∀ g f : A, ip f (ml g f) = ip g (ml f f) := fun g f => ip_congr fun x => by simp; /-> h : Der f✝ df;  h1 : II ((ml U0) ((ml f✝) f✝) - KA1 • (ml f✝) f✝ + ((ml W) τ - ETA • τ)) ≤ ∑ a ∈ range nBx, … ((ml U0) ((ml f✝) f✝) - KA1 • (ml f✝) f✝ + ((ml W) τ - ETA • τ));  h2 : II ((ml U0) ((ml f✝) f✝) - KA1 • (ml f✝) f✝ + ((ml W) τ - ETA • τ)) ≤ ∑ j ∈ range nA, (Ks j * (ip (BX j)) f✝) ^ 2;  g : A;  x : Space  ⊢ f.f x * (g.f x * f.f x) = g.f x * (f.f x * f.f x) -/ ring
  have h3 := sum_le_sum (s := range nU) (f := fun p => Uc p * ip (G p) (ml f f))
    (g := fun p => Cf0 p * ip (G p) (ml f f) + Cw p * ip (G p) f ^ 2 + Cv p / pa p * ip (G p) τ) fun p hp => by
      --> p : ℕ;  hp : p ∈ range nU
      --> ⊢ Uc p * (ip (G p)) ((ml f) f) ≤ Cf0 p * (ip (G p)) ((ml f) f) + Cw p * (ip (G p)) f ^ 2 + Cv p / pa p * (ip (G p)) τ
      have := mul_le_mul_of_nonneg_left (poincare (pr p) h) (F.Cv.1 p (mem_range.1 hp)).1
      --> this : Cv p * (ip f) ((ml (gs (pr p))) f) ≤ Cv p * ((ip (gs (pr p))) f ^ 2 / vol (pr p).a + (∑ k, (ip (df k)) ((ml (gs (pr p))) (df k))) / (2 * (pr p).a))
      have e : Uc p = Cf0 p + Cv p := by unfold Cf0 Cv; /-> ⊢ Uc p = (if Tg p = 0 then Uc p else 0) + if Tg p = 0 then 0 else Uc p -/ split_ifs <;> simp
      simp only [s (gs _), pr_a] at this
      --> this : Cv p * (ip (gs (pr p))) ((ml f) f) ≤ Cv p * ((ip (gs (pr p))) f ^ 2 / vol (pa p) + (∑ x, (ip (gs (pr p))) ((ml (df x)) (df x))) / (2 * pa p))
      simp only [e, Cw, xvol_eq, hτ, map_smul, map_sum, smul_eq_mul, G]; /-> ⊢ (Cf0 p + Cv p) * (ip (gs (pr p))) ((ml f) f) ≤ Cf0 p * (ip (gs (pr p))) ((ml f) f) + Cv p / vol (pa p) * (ip (gs (pr p))) f ^ 2 + Cv p / pa p * (1 / 2 * ∑ x, (ip (gs (pr p))) ((ml (df x)) (df x))) -/ linear_combination this
  --> h3 : ∑ i ∈ range nU, Uc i * (ip (G i)) ((ml f) f) ≤ ∑ i ∈ range nU, (Cf0 i * (ip (G i)) ((ml f) f) + Cw i * (ip (G i)) f ^ 2 + Cv i / pa i * (ip (G i)) τ)
  have e : ∀ (c : ℕ → ℝ) g, ∑ p ∈ range nU, c p * ip (G p) g = ip (∑ p ∈ range nU, c p • G p) g := by simp
  simp only [sum_add_distrib, e, ← hW] at h3
  --> h3 : (ip (∑ p ∈ range nU, Uc p • G p)) ((ml f) f) ≤ (ip (∑ p ∈ range nU, Cf0 p • G p)) ((ml f) f) + ∑ x ∈ range nU, Cw x * (ip (G x)) f ^ 2 + (ip W) τ
  have t : II τ = TT df df := by simp [hτ, TT_def, II_ml]
  simp only [map_add, map_sub, map_smul, smul_eq_mul, II_ml, t, U0] at h2
  --> h2 : (ip (∑ p ∈ range nU, Cf0 p • G p)) ((ml f) f) - KA1 * (ip f) f + ((ip W) τ - ETA * (TT df) df) ≤ …
  rw [s, UP]; /-> ⊢ (ip (∑ j ∈ range nU, Uc j • G j)) ((ml f) f) ≤ … -/ linarith

def phi (a : ℕ) : A := ∑ b ∈ range nB, Phi a b • G (Bi b)
def dual (a : ℕ) : A := ∑ p ∈ range nP, Numerics.Dual a p • G p
def fn (p : ℕ) : A := if p < nP then G p else dual (p - nP)
def rr (f : A) : A := f - ∑ a ∈ range nPh, ip (dual a) f • phi a
lemma fn_lt {p} (h : p < nP) : fn p = G p := if_pos h
lemma fn_add (a) : fn (nP + a) = dual a := by simp [fn]
lemma SS_eq (p q) : ip (G p) (G q) = SS p q := by rw [SS, xov_eq, G, G, ip_gs]
lemma ip_phi (g : A) (a) : ip g (phi a) = ∑ b ∈ range nB, Phi a b * ip g (G (Bi b)) := by simp [phi]
lemma SPh_eq (p a) : ip (G p) (phi a) = SPh p a := by simp only [ip_phi, SS_eq, SPh]
lemma ip_rr (g f : A) : ip g (rr f) = ip g f - ∑ a ∈ range nPh, ip g (phi a) * ip (dual a) f := by simp [rr, mul_comm]

lemma fit (n : ℕ) (ℓ : ℕ → A) (z Lz Res LL : ℕ → ℕ → ℝ) (hL : ∀ i p, ip (ℓ i) (G p) = Lz i p)
    (hR : ∀ i p, Res i p = Lz i p - ∑ q ∈ range nZ, z i q * SS p q) (x : ℕ → ℝ)
    (hLL : ip (∑ i ∈ range n, x i • ℓ i) (∑ i ∈ range n, x i • ℓ i) ≤ ∑ i ∈ range n, x i * ∑ j ∈ range n, x j * LL i j) {κ : ℝ} (hκ : 0 < κ) (f : A) :
    ∑ i ∈ range n, x i * (∑ p ∈ range nZ, z i p * ip (G p) f + ∑ a ∈ range nPh, (∑ b ∈ range nB, Phi a b * Res i (Bi b)) * ip (dual a) f
      - ∑ j ∈ range n, (LL i j - ∑ p ∈ range nZ, z j p * (Lz i p + Res i p)) / (4 * κ) * x j) ≤ ∑ i ∈ range n, x i * ip (ℓ i) f + κ * ip (rr f) (rr f) := by
  obtain ⟨w, hw⟩ : ∃ w : ℕ → A, ∀ i, w i = ∑ p ∈ range nZ, z i p • G p := ⟨_, fun _ => rfl⟩
  have r : ∀ i p, Res i p = ip (ℓ i - w i) (G p) := fun i p => by
    --> i p : ℕ  ⊢ Res i p = (ip (ℓ i - w i)) (G p)
    rw [hR, LinearMap.map_sub₂, hL, ip_comm]; /-> ⊢ Lz i p - ∑ q ∈ range nZ, z i q * SS p q = Lz i p - (ip (G p)) (w i) -/ simp [hw, SS_eq]
  have e1 : ∀ i, ∑ p ∈ range nZ, z i p * ip (G p) f = ip (w i) f := by simp [hw]
  have e2 : ∀ i j, ∑ p ∈ range nZ, z j p * (Lz i p + Res i p) = ip (ℓ i + (ℓ i - w i)) (w j) := fun i j => by
    --> i j : ℕ  ⊢ ∑ p ∈ range nZ, z j p * (Lz i p + Res i p) = (ip (ℓ i + (ℓ i - w i))) (w j)
    rw [hw j, map_sum]; /-> ⊢ ∑ p ∈ range nZ, z j p * (Lz i p + Res i p) = ∑ x ∈ range nZ, (ip (ℓ i + (ℓ i - w i))) (z j x • G x) -/ simp only [r, ← hL, map_smul, LinearMap.map_add₂, smul_eq_mul, mul_add]
  have e3 : ∀ g, ∑ a ∈ range nPh, ip g (phi a) * ip (dual a) f = ip g f - ip g (rr f) := fun g => by rw [ip_rr]; /-> g : DS Space  ⊢ ∑ a ∈ range nPh, (ip g) (phi a) * (ip (dual a)) f = (ip g) f - ((ip g) f - ∑ a ∈ range nPh, (ip g) (phi a) * (ip (dual a)) f) -/ ring
  have e4 : ∀ i g, ∑ j ∈ range n, (LL i j - ip g (w j)) / (4 * κ) * x j = (4 * κ)⁻¹ * (∑ j ∈ range n, x j * LL i j - ip g (∑ j ∈ range n, x j • w j)) := fun i g => by
    --> i : ℕ;  g : DS Space
    --> ⊢ ∑ j ∈ range n, (LL i j - (ip g) (w j)) / (4 * κ) * x j = (4 * κ)⁻¹ * (∑ j ∈ range n, x j * LL i j - (ip g) (∑ j ∈ range n, x j • w j))
    rw [map_sum, ← sum_sub_distrib, mul_sum]; /-> ⊢ … = ∑ i_1 ∈ range n, (4 * κ)⁻¹ * (x i_1 * LL i i_1 - (ip g) (x i_1 • w i_1)) -/ exact sum_congr rfl fun _ _ => by simp only [map_smul, smul_eq_mul]; /-> x✝ : x✝¹ ∈ range n  ⊢ (LL i x✝¹ - (ip g) (w x✝¹)) / (4 * κ) * x x✝¹ = (4 * κ)⁻¹ * (x x✝¹ * LL i x✝¹ - x x✝¹ * (ip g) (w x✝¹)) -/ ring
  have e5 : ∀ (v : ℕ → A) g, ∑ i ∈ range n, x i * ip (v i) g = ip (∑ i ∈ range n, x i • v i) g := by simp
  simp only [e1, e2]; simp only [r, ← ip_phi, e3, e4]
  --> ⊢ ∑ x_1 ∈ range n, x x_1 * ((ip (w x_1)) f + ((ip (ℓ x_1 - w x_1)) f - (ip (ℓ x_1 - w x_1)) (rr f)) - (4 * κ)⁻¹ * (∑ j ∈ range n, x j * LL x_1 j - (ip (ℓ x_1 + (ℓ x_1 - w x_1))) (∑ j ∈ range n, x j • w j))) ≤ …
  simp only [LinearMap.map_add₂, LinearMap.map_sub₂, mul_add, mul_sub, mul_left_comm (x _) (4 * κ)⁻¹, sum_add_distrib, sum_sub_distrib, ← mul_sum, e5]
  generalize ∑ i ∈ range n, x i • ℓ i = u at *; generalize ∑ i ∈ range n, x i • w i = v; generalize rr f = ρ
  --> u : A;  hLL : (ip u) u ≤ ∑ i ∈ range n, x i * ∑ j ∈ range n, x j * LL i j;  v ρ : A
  --> ⊢ (ip v) f + ((ip u) f - (ip v) f - ((ip u) ρ - (ip v) ρ)) - ((4 * κ)⁻¹ * ∑ i ∈ range n, x i * ∑ j ∈ range n, x j * LL i j - ((4 * κ)⁻¹ * (ip u) v + ((4 * κ)⁻¹ * (ip u) v - (4 * κ)⁻¹ * (ip v) v))) ≤ (ip u) f + κ * (ip ρ) ρ
  have := ip_nn (u - v + (2 * κ) • ρ)
  --> this : 0 ≤ (ip (u - v + (2 * κ) • ρ)) (u - v + (2 * κ) • ρ)
  simp [ip_comm ρ u, ip_comm ρ v, ip_comm v u] at this
  --> this : 0 ≤ (ip u) u - (ip u) v + 2 * κ * (ip u) ρ - ((ip u) v - (ip v) v + 2 * κ * (ip v) ρ) + 2 * κ * ((ip u) ρ - (ip v) ρ + 2 * κ * (ip ρ) ρ)
  field_simp; /-> ⊢ ((ip v) f + …) * 4 * κ - (∑ x_1 ∈ range n, x x_1 * ∑ x_2 ∈ range n, x x_2 * LL x_1 x_2 - ((ip u) v + ((ip u) v - (ip v) v))) ≤ 4 * κ * ((ip u) f + κ * (ip ρ) ρ) -/ linarith

def hb (p : ℕ) : A := (-TAU / 2) • lap (pr p) - ml UP (G p)
lemma UP_G (p) : ml UP (G p) = ∑ j ∈ range nU, (Uc j * xpf j p) • gs ((pr j).mul (pr p)) := by
  simp [UP, G, gs_mul, xpf_eq, mul_smul]
lemma Vd_eq (b j p) : Vd b j p = d2 ((pr j).mul (pr (Bi b))).c (pr p).c := sq3_d2 ((pr j).mul (pr (Bi b))).c (pr p).c
lemma Hb_eq (F : Facts) (b p) : ip (hb (Bi b)) (G p) = Hb b p := by
  rw [hb, UP_G, Hb, xkin_eq]; generalize Bi b = q
  --> q : ℕ
  --> ⊢ (ip ((-TAU / 2) • lap (pr q) - ∑ j ∈ range nU, (Uc j * xpf j q) • gs ((pr j).mul (pr q)))) (G p) = TAU * kin (pr q) (pr p) - Vat q p (pa q + pa p) (pa q * pa p * xd q p)
  simp only [G, LinearMap.map_sub₂, LinearMap.map_smul₂, LinearMap.map_sum₂, ip_lap, ip_gs, smul_eq_mul, Vat]
  --> ⊢ -TAU / 2 * (-2 * kin (pr q) (pr p)) - ∑ x ∈ range nU, Uc x * xpf x q * ov ((pr x).mul (pr q)) (pr p) = TAU * kin (pr q) (pr p) - ∑ x ∈ range nU, Uc x * cub (-PI * (-1 / (Uca (Ucl x) + (pa q + pa p)))) * rexp ((VX q x + VX p x + pa q * pa p * xd q p) * (-1 / (Uca (Ucl x) + (pa q + pa p))))
  refine congrArg₂ (· - ·) (by ring) (sum_congr rfl fun j hj => ?_)
  --> j : ℕ;  hj : j ∈ range nU
  --> ⊢ Uc j * xpf j q * ov ((pr j).mul (pr q)) (pr p) = Uc j * cub (-PI * (-1 / (Uca (Ucl j) + (pa q + pa p)))) * rexp ((VX q j + VX p j + pa q * pa p * xd q p) * (-1 / (Uca (Ucl j) + (pa q + pa p))))
  have := pa_pos j; have := pa_pos p; have := pa_pos q
  --> this✝¹ : 0 < pa j;  this✝ : 0 < pa p;  this : 0 < pa q
  have k : (VX q j + VX p j + pa q * pa p * xd q p) * (-1 / (pa j + (pa q + pa p))) =
      -(xred (pa j) (pa q) * xd j q) + -(red (pa j + pa q) (pa p) * d2 ((pr j).mul (pr q)).c (pr p).c) := by
    simp only [← sq3_d2, VX, xd, sq3, red, xred, Prim.mul, pr, Fin.val_zero, Fin.val_one, Fin.val_two]; field_simp; ring
  rw [F.Ucl j (mem_range.1 hj), k, exp_add]
  --> ⊢ … = Uc j * cub (-PI * (-1 / (pa j + (pa q + pa p)))) * (rexp (-(xred (pa j) (pa q) * xd j q)) * rexp (-(red (pa j + pa q) (pa p) * d2 ((pr j).mul (pr q)).c (pr p).c)))
  simp only [xpf, ov, pf, mul_a, pr_a, cub_eq, vol, add_assoc, show ∀ t : ℝ, -PI * (-1 / t) = π / t from fun t => by rw [PI]; ring]; /-> ⊢ Uc j * … * (√(π / (pa j + (pa q + pa p))) ^ 3 * …) = Uc j * √(π / (pa j + (pa q + pa p))) ^ 3 * (rexp (-(xred (pa j) (pa q) * xd j q)) * rexp (-(red (pa j + pa q) (pa p) * d2 ((pr j).mul (pr q)).c (pr p).c))) -/ ring
def hph (a : ℕ) : A := ∑ b ∈ range nB, Phi a b • hb (Bi b)
def WU : A := ∑ j ∈ range nU, ∑ l ∈ range (j + 1), (if UK j l = 0 then 0 else UF j l) • gs ((pr j).mul (pr l))
lemma UU1_ok (F : Facts) (p q) : |ip (G p) (ml WU (G q)) - UU1 p q| ≤ UE := by
  obtain ⟨P, hP⟩ : ∃ P, (pr p).mul (pr q) = P := ⟨_, rfl⟩
  obtain ⟨r, hr⟩ : ∃ r, xred (pa p) (pa q) * xd p q = r := ⟨_, rfl⟩
  obtain ⟨e, he⟩ : ∃ e : ℕ → ℕ → ℝ, ∀ j l, e j l = -(red (pa j) (pa l) * xd j l) + -(red (pa j + pa l) P.a * d2 ((pr j).mul (pr l)).c P.c) + -r := ⟨_, fun _ _ => rfl⟩
  have e1 : ip (G p) (ml WU (G q)) = ∑ j ∈ range nU, ∑ l ∈ range (j + 1), if UK j l = 0 then 0 else UW j l * vol (pa j + pa l + P.a) * exp (e j l) := by
    rw [show ip (G p) (ml WU (G q)) = ip WU (ml (G p) (G q)) from ip_congr fun x => by simp; ring, G, G, gs_mul, ← xpf_eq, xpf, hr, hP, WU]
    --> ⊢ (ip (∑ j ∈ range nU, ∑ l ∈ range (j + 1), (if UK j l = 0 then 0 else UF j l) • gs ((pr j).mul (pr l)))) (rexp (-r) • gs P) = …
    simp only [LinearMap.map_sum₂]; refine sum_congr rfl fun j _ => sum_congr rfl fun l _ => ?_
    --> j : ℕ;  x✝¹ : j ∈ range nU;  l : ℕ;  x✝ : l ∈ range (j + 1)
    --> ⊢ (ip ((if UK j l = 0 then 0 else UF j l) • gs ((pr j).mul (pr l)))) (rexp (-r) • gs P) = …
    rw [LinearMap.map_smul₂, map_smul, ip_gs]; split_ifs
    --> h✝ : UK j l = 0  ⊢ 0 • rexp (-r) • ov ((pr j).mul (pr l)) P = 0
    · simp
    --> h✝ : ¬UK j l = 0
    --> ⊢ UF j l • rexp (-r) • ov ((pr j).mul (pr l)) P = UW j l * vol (pa j + pa l + P.a) * rexp (e j l)
    simp only [he, exp_add, UF, UW, xpf, ov, pf, mul_a, pr_a, smul_eq_mul, show xred = red from rfl]; /-> ⊢ mult j l * (Uc j * Uc l * rexp (-(red (pa j) (pa l) * xd j l))) * (rexp (-r) * (vol (pa j + pa l + P.a) * rexp (-(red (pa j + pa l) P.a * d2 ((pr j).mul (pr l)).c P.c)))) = mult j l * (Uc j * Uc l) * vol (pa j + pa l + P.a) * (rexp (-(red (pa j) (pa l) * xd j l)) * rexp (-(red (pa j + pa l) P.a * d2 ((pr j).mul (pr l)).c P.c)) * rexp (-r)) -/ ring
  have e2 : UU1 p q = ∑ j ∈ range nU, ∑ l ∈ range (j + 1), if UK j l = 0 then 0 else if e j l < CUT then 0 else UW j l * vol (pa j + pa l + P.a) * exp (e j l) := by
    simp only [UU1, hr]; split_ifs with c
    --> c : -r < CUT
    --> ⊢ 0 = ∑ j ∈ range nU, ∑ l ∈ range (j + 1), if UK j l = 0 then 0 else if e j l < CUT then 0 else UW j l * vol (pa j + pa l + P.a) * rexp (e j l)
    · refine (sum_eq_zero fun j _ => sum_eq_zero fun l _ => ?_).symm
      --> j : ℕ;  x✝¹ : j ∈ range nU;  l : ℕ;  x✝ : l ∈ range (j + 1)
      --> ⊢ (if UK j l = 0 then 0 else if e j l < CUT then 0 else UW j l * vol (pa j + pa l + P.a) * rexp (e j l)) = 0
      have a := mul_nonneg (red_pos (pa_pos j) (pa_pos l)).le (xd_eq j l ▸ d2_nn _ _)
      --> a : 0 ≤ red (pa j) (pa l) * xd j l
      have b := mul_nonneg (red_pos (add_pos (pa_pos j) (pa_pos l)) P.ha).le (d2_nn ((pr j).mul (pr l)).c P.c)
      --> b : 0 ≤ red (pa j + pa l) P.a * d2 ((pr j).mul (pr l)).c P.c
      rw [if_pos (show e j l < CUT by rw [he]; linarith), ite_self]
    --> c : ¬-r < CUT  ⊢ UUat (pa p + pa q) r (xmc p q 0) (xmc p q 1) (xmc p q 2) = …
    rw [show UUat (pa p + pa q) r (xmc p q 0) (xmc p q 1) (xmc p q 2) = UUat P.a r (P.c 0) (P.c 1) (P.c 2) by rw [← hP]; /-> ⊢ … = UUat ((pr p).mul (pr q)).a r (((pr p).mul (pr q)).c 0) (((pr p).mul (pr q)).c 1) (((pr p).mul (pr q)).c 2) -/ rfl]
    --> ⊢ UUat P.a r (P.c 0) (P.c 1) (P.c 2) = …
    refine sum_congr rfl fun j hj => sum_congr rfl fun l hl => ?_
    --> j : ℕ;  hj : j ∈ range nU;  l : ℕ;  hl : l ∈ range (j + 1)  ⊢ (long)
    rw [mem_range] at hj hl
    --> hj : j < nU;  hl : l < j + 1  ⊢ (long)
    have := pa_pos j; have := pa_pos l; have := P.ha
    --> this✝¹ : 0 < pa j;  this✝ : 0 < pa l;  this : 0 < P.a  ⊢ (long)
    have k : e j l = (UX j l + (pa j * (P.a * sq3 (pc j 0 - P.c 0) (pc j 1 - P.c 1) (pc j 2 - P.c 2) + r) + P.a * r / 2)
        + (pa l * (P.a * sq3 (pc l 0 - P.c 0) (pc l 1 - P.c 1) (pc l 2 - P.c 2) + r) + P.a * r / 2)) * (-1 / (pa j + pa l + P.a)) := by
      simp only [he, ← sq3_d2, UX, xd, sq3, red, Prim.mul, pr, Fin.val_zero, Fin.val_one, Fin.val_two]; field_simp; ring
    simp only [F.Ucl j hj, F.Ucl l (by omega), ← k, cub_eq, vol, show ∀ t : ℝ, -PI * (-1 / t) = π / t from fun t => by rw [PI]; /-> t : ℝ  ⊢ -π * (-1 / t) = π / t -/ ring]
  rw [e1, e2, UE, ← sum_sub_distrib]; refine (abs_sum_le_sum_abs _ _).trans (sum_le_sum fun j _ => ?_)
  --> j : ℕ;  x✝ : j ∈ range nU
  --> ⊢ |(∑ l ∈ range (j + 1), if UK j l = 0 then 0 else UW j l * vol (pa j + pa l + P.a) * rexp (e j l)) - ∑ l ∈ range (j + 1), if UK j l = 0 then 0 else if e j l < CUT then 0 else UW j l * vol (pa j + pa l + P.a) * rexp (e j l)| ≤ ∑ l ∈ range (j + 1), |UW j l| * xvol (pa j + pa l) * rexp CUT
  rw [← sum_sub_distrib]; refine (abs_sum_le_sum_abs _ _).trans (sum_le_sum fun l _ => ?_)
  --> l : ℕ;  x✝ : l ∈ range (j + 1)  ⊢ |(if UK j l = 0 then 0 else …) - …| ≤ …
  have := pa_pos j; have := pa_pos l; have hp := P.ha
  --> this✝ : 0 < pa j;  this : 0 < pa l;  hp : 0 < P.a
  simp only [xvol_eq, vol]; split_ifs with a b
  --> a : UK j l = 0  ⊢ |0 - 0| ≤ |UW j l| * √(π / (pa j + pa l)) ^ 3 * rexp CUT
  · rw [sub_self, abs_zero]; /-> ⊢ 0 ≤ |UW j l| * √(π / (pa j + pa l)) ^ 3 * rexp CUT -/ positivity
  --> a : ¬UK j l = 0;  b : e j l < CUT
  --> ⊢ |UW j l * √(π / (pa j + pa l + P.a)) ^ 3 * rexp (e j l) - 0| ≤ |UW j l| * √(π / (pa j + pa l)) ^ 3 * rexp CUT
  · rw [sub_zero, abs_mul, abs_mul, abs_exp, abs_of_nonneg (pow_nonneg (sqrt_nonneg _) 3)]; gcongr _ * √(π / ?_) ^ 3 * exp ?_; /-> ⊢ pa j + pa l ≤ pa j + pa l + P.a -/ linarith
  --> a : ¬UK j l = 0;  b : ¬e j l < CUT
  --> ⊢ |UW j l * √(π / (pa j + pa l + P.a)) ^ 3 * rexp (e j l) - UW j l * √(π / (pa j + pa l + P.a)) ^ 3 * rexp (e j l)| ≤ |UW j l| * √(π / (pa j + pa l)) ^ 3 * rexp CUT
  · rw [sub_self, abs_zero]; positivity
lemma HH_ok (F : Facts) (w : ℕ → ℝ) : ip (∑ b ∈ range nB, w b • hb (Bi b)) (∑ b ∈ range nB, w b • hb (Bi b)) ≤ ∑ b ∈ range nB, w b * ∑ c ∈ range nB, w c * HH b c := by
  obtain ⟨W, hW⟩ : ∃ W : A, W = ∑ j ∈ range nU, ∑ l ∈ range (j + 1), (if UK j l = 0 then 0 else UF j l) • gs ((pr j).mul (pr l)) := ⟨_, rfl⟩
  have h1 := ip_ml_le (f := ∑ b ∈ range nB, w b • G (Bi b)) (g := ml UP UP - W) (c := UD) fun x => by
    --> x : Space  ⊢ ((ml UP) UP - W).f x ≤ UD
    simp only [DS.sub_apply, ml_apply, UP, hW, DS.sum_apply, DS.smul_apply, UD]
    --> ⊢ (∑ x_1 ∈ range nU, Uc x_1 * (G x_1).f x) * ∑ x_1 ∈ range nU, Uc x_1 * (G x_1).f x - ∑ x_1 ∈ range nU, ∑ x_2 ∈ range (x_1 + 1), (if UK x_1 x_2 = 0 then 0 else UF x_1 x_2) * (gs ((pr x_1).mul (pr x_2))).f x ≤ ∑ j ∈ range nU, ∑ l ∈ range (j + 1), if UK j l = 0 then |UF j l| else 0
    rw [sum_mul_sum, ← sum_mult _ _ fun _ _ => mul_comm _ _, ← sum_sub_distrib]
    --> ⊢ ∑ x_1 ∈ range nU, (∑ j ∈ range (x_1 + 1), mult x_1 j * (Uc x_1 * (G x_1).f x * (Uc j * (G j).f x)) - …) ≤ …
    refine sum_le_sum fun j _ => ?_
    --> j : ℕ;  x✝ : j ∈ range nU
    --> ⊢ ∑ j_1 ∈ range (j + 1), mult j j_1 * (Uc j * (G j).f x * (Uc j_1 * (G j_1).f x)) - ∑ x_1 ∈ range (j + 1), (if UK j x_1 = 0 then 0 else UF j x_1) * (gs ((pr j).mul (pr x_1))).f x ≤ …
    rw [← sum_sub_distrib]; refine sum_le_sum fun l _ => ?_
    --> l : ℕ;  x✝ : l ∈ range (j + 1)
    --> ⊢ mult j l * (Uc j * (G j).f x * (Uc l * (G l).f x)) - (if UK j l = 0 then 0 else UF j l) * (gs ((pr j).mul (pr l))).f x ≤ if UK j l = 0 then |UF j l| else 0
    rw [show mult j l * (Uc j * G j x * (Uc l * G l x)) = UF j l * gs ((pr j).mul (pr l)) x by rw [mul_mul_mul_comm, G, G, gs_mul', UF, xpf_eq]; /-> ⊢ mult j l * (Uc j * Uc l * (pf (pr j) (pr l) * (gs ((pr j).mul (pr l))).f x)) = mult j l * (Uc j * Uc l * pf (pr j) (pr l)) * (gs ((pr j).mul (pr l))).f x -/ ring]
    --> ⊢ UF j l * (gs ((pr j).mul (pr l))).f x - … ≤ if UK j l = 0 then |UF j l| else 0
    split_ifs
    --> h✝ : UK j l = 0
    --> ⊢ UF j l * (gs ((pr j).mul (pr l))).f x - 0 * (gs ((pr j).mul (pr l))).f x ≤ |UF j l|
    · nlinarith [gs_pos ((pr j).mul (pr l)) x, gs_le ((pr j).mul (pr l)) x, le_abs_self (UF j l), abs_nonneg (UF j l)]
    --> h✝ : ¬UK j l = 0  ⊢ UF j l * (gs ((pr j).mul (pr l))).f x - UF j l * (gs ((pr j).mul (pr l))).f x ≤ 0
    · simp
  --> h1 : (ip (∑ b ∈ range nB, w b • G (Bi b))) ((ml ((ml UP) UP - W)) (∑ b ∈ range nB, w b • G (Bi b))) ≤ UD * (ip (∑ b ∈ range nB, w b • G (Bi b))) (∑ b ∈ range nB, w b • G (Bi b))
  obtain ⟨δ, hδ⟩ : ∃ δ : ℕ → ℕ → ℝ, ∀ b c, δ b c = ip (G (Bi b)) (ml W (G (Bi c))) - UU0 (max b c) (min b c) := ⟨_, fun _ _ => rfl⟩
  have d1 : ∀ b c, |δ b c| ≤ UE := fun b c => by
    --> b c : ℕ  ⊢ |δ b c| ≤ UE
    rw [hδ, ← symm_tab (fun b c => ip (G (Bi b)) (ml W (G (Bi c)))) fun _ _ => by rw [ip_ml, ip_comm], UU0, if_neg (by omega), if_neg (by omega), hW]
    --> ⊢ |(ip (G (Bi (max b c)))) ((ml (∑ j ∈ range nU, ∑ l ∈ range (j + 1), (if UK j l = 0 then 0 else UF j l) • gs ((pr j).mul (pr l)))) (G (Bi (min b c)))) - UU1 (Bi (max b c)) (Bi (min b c))| ≤ UE
    exact UU1_ok F _ _
  have d2 : 0 ≤ ∑ b ∈ range nB, w b * ∑ c ∈ range nB, w c * ((if b = c then nB * UE else 0) - δ b c) := by
    have := sum_le_sum (s := range nB) fun b _ => sum_le_sum (s := range nB) fun c _ => show w b * (w c * δ b c) ≤ UE / 2 * w b ^ 2 + UE / 2 * w c ^ 2 by
      obtain ⟨x, y⟩ := abs_le.1 (d1 b c)
      --> x : -UE ≤ δ b c;  y : δ b c ≤ UE
      linarith [mul_nonneg (sub_nonneg.2 x) (sq_nonneg (w b - w c)), mul_nonneg (sub_nonneg.2 y) (sq_nonneg (w b + w c))]
    --> this : ∑ i ∈ range nB, ∑ i_1 ∈ range nB, w i * (w i_1 * δ i i_1) ≤ ∑ i ∈ range nB, ∑ i_1 ∈ range nB, (UE / 2 * w i ^ 2 + UE / 2 * w i_1 ^ 2)
    rw [sum_congr rfl (g := fun b => nB * UE * w b ^ 2 - w b * ∑ c ∈ range nB, w c * δ b c) fun b hb => by simp [mul_sub, mem_range.1 hb]; /-> b : ℕ;  hb : b ∈ range nB  ⊢ w b * (w b * (↑nB * UE)) = ↑nB * UE * w b ^ 2 -/ ring]
    --> ⊢ 0 ≤ ∑ b ∈ range nB, (↑nB * UE * w b ^ 2 - w b * ∑ c ∈ range nB, w c * δ b c)
    simp only [sum_add_distrib, sum_sub_distrib, ← mul_sum, sum_const, card_range, nsmul_eq_mul] at this ⊢; /-> this : ∑ x ∈ range nB, w x * ∑ i ∈ range nB, w i * δ x i ≤ UE / 2 * (↑nB * ∑ i ∈ range nB, w i ^ 2) + UE / 2 * (↑nB * ∑ i ∈ range nB, w i ^ 2)  ⊢ 0 ≤ ↑nB * UE * ∑ i ∈ range nB, w i ^ 2 - ∑ x ∈ range nB, w x * ∑ c ∈ range nB, w c * δ x c -/ linarith
  have e : ∀ b c, HH b c = ((if b = c then nB * UE else 0) - δ b c) + TAU ^ 2 / 4 * ip (lap (pr (Bi b))) (lap (pr (Bi c))) + TAU * ip (ml UP (G (Bi b))) (lap (pr (Bi c)))
      + ip (G (Bi b)) (ml W (G (Bi c))) + UD * ip (G (Bi b)) (G (Bi c)) := fun b c => by
    --> b c : ℕ
    --> ⊢ HH b c = (if b = c then ↑nB * UE else 0) - δ b c + TAU ^ 2 / 4 * (ip (lap (pr (Bi b)))) (lap (pr (Bi c))) + TAU * (ip ((ml UP) (G (Bi b)))) (lap (pr (Bi c))) + (ip (G (Bi b))) ((ml W) (G (Bi c))) + UD * (ip (G (Bi b))) (G (Bi c))
    have v : ip (ml UP (G (Bi b))) (lap (pr (Bi c))) = -2 * ∑ j ∈ range nU, VF b j * kinr (pa j + pa (Bi b)) (pa (Bi c)) (Vd b j (Bi c)) := by
      rw [UP_G, LinearMap.map_sum₂, mul_sum]; refine sum_congr rfl fun j _ => ?_
      --> j : ℕ;  x✝ : j ∈ range nU
      --> ⊢ (ip ((Uc j * xpf j (Bi b)) • gs ((pr j).mul (pr (Bi b))))) (lap (pr (Bi c))) = -2 * (VF b j * …)
      rw [LinearMap.map_smul₂, ip_comm, ip_lap, ← TT_gs, TT_comm, TT_gs, ← kinr_eq, Vd_eq]; /-> ⊢ (Uc j * xpf j (Bi b)) • (-2 * kinr ((pr j).mul (pr (Bi b))).a (pr (Bi c)).a (Q.d2 ((pr j).mul (pr (Bi b))).c (pr (Bi c)).c)) = -2 * (VF b j * kinr (pa j + pa (Bi b)) (pa (Bi c)) (Q.d2 ((pr j).mul (pr (Bi b))).c (pr (Bi c)).c)) -/ exact mul_left_comm _ _ _
    rw [HH, hδ, v, SS_eq, ip_lap2, ← kin2r_eq, xd_eq, pr_a, pr_a]; ring
  simp only [e, mul_add, sum_add_distrib, mul_left_comm (w _) (TAU ^ 2 / 4), mul_left_comm (w _) TAU, mul_left_comm (w _) UD, ← mul_sum]
  simp only [← bil ip, hb, smul_sub, sum_sub_distrib, smul_comm (w _) (-TAU / 2), ← smul_sum, ← map_smul (ml _), ← map_sum (ml _)]
  generalize ∑ b ∈ range nB, w b • G (Bi b) = u at *; generalize ∑ b ∈ range nB, w b • lap (pr (Bi b)) = v
  --> u : A;  h1 : (ip u) ((ml ((ml UP) UP - W)) u) ≤ UD * (ip u) u;  v : A
  --> ⊢ (ip ((-TAU / 2) • v - (ml UP) u)) ((-TAU / 2) • v - (ml UP) u) ≤ ∑ x ∈ range nB, w x * ∑ x_1 ∈ range nB, w x_1 * ((if x = x_1 then ↑nB * UE else 0) - δ x x_1) + TAU ^ 2 / 4 * (ip v) v + TAU * (ip ((ml UP) u)) v + (ip u) ((ml W) u) + UD * (ip u) u
  rw [LinearMap.map_sub₂, map_sub, show ip u (ml (ml UP UP) u) = ip (ml UP u) (ml UP u) from ip_congr fun x => by simp; ring] at h1
  --> h1 : (ip ((ml UP) u)) ((ml UP) u) - (ip u) ((ml W) u) ≤ UD * (ip u) u
  simp only [map_sub, map_smul, LinearMap.sub_apply, LinearMap.smul_apply, smul_eq_mul, ip_comm v (ml _ _)]; /-> ⊢ -TAU / 2 * (-TAU / 2 * (ip v) v - (ip ((ml UP) u)) v) - (-TAU / 2 * (ip ((ml UP) u)) v - (ip ((ml UP) u)) ((ml UP) u)) ≤ … -/ linarith

lemma onebody (F : Facts) {f df} (h : Der f df) : ∃ dr, Der (rr f) dr ∧
    THE * TT dr dr + (KAP - KA1 - KA4) * ip (rr f) (rr f) + BETA * ∑ a ∈ range nPh, ip (dual a) f ^ 2
    + ∑ a ∈ range nPh, (∑ p ∈ range nZ, Z3 a p * ip (G p) f + ∑ p ∈ range nU, 2 * Cw p * SPh p a * ip (G p) f + ∑ c ∈ range nPh, Hcc a c * ip (dual c) f) * ip (dual a) f
    - ∑ p ∈ range nU, Cw p * ip (G p) f ^ 2 - ∑ b ∈ range nA, (Ks b * ip (BX b) (rr f)) ^ 2 ≤ TAU * TT df df - ip f (ml UP f) + KAP * ip f f := by
  obtain ⟨c, hc⟩ : ∃ c : ℕ → ℝ, ∀ a, ip (dual a) f = c a := ⟨_, fun _ => rfl⟩
  obtain ⟨u, hu⟩ : ∃ u, u = ∑ a ∈ range nPh, c a • phi a := ⟨_, rfl⟩
  obtain ⟨du, hd⟩ : ∃ u, u = ∑ a ∈ range nPh, c a • ∑ b ∈ range nB, Phi a b • dg (pr (Bi b)) := ⟨_, rfl⟩
  have D : Der u du := hu ▸ hd ▸ Der.sum _ fun a => (Der.sum _ fun b => (der_gs _).smul _).smul _
  have r : rr f = f - u := by simp only [rr, hc, hu]
  have L : ∀ a p, ip (hph a) (G p) = Lz2 a p := by simp [hph, Hb_eq F, Lz2]
  have e1 : ∀ {g dg}, Der g dg → ∑ a ∈ range nPh, c a * ip (hph a) g = TAU * TT du dg - ip (ml UP u) g := fun k => by
    --> k : Der g✝ dg✝  ⊢ ∑ a ∈ range nPh, c a * (ip (hph a)) g✝ = TAU * (TT du) dg✝ - (ip ((ml UP) u)) g✝
    simp only [hu, hd, hph, phi, hb, map_sum, map_smul, LinearMap.map_sub₂, LinearMap.sum_apply, LinearMap.smul_apply, smul_eq_mul, TT_dg k, mul_sum, ← sum_sub_distrib]
    --> ⊢ ∑ x ∈ range nPh, ∑ i ∈ range nB, c x * (Phi x i * (-TAU / 2 * (ip (lap (pr (Bi i)))) g✝ - (ip ((ml UP) (G (Bi i)))) g✝)) = ∑ x ∈ range nPh, ∑ x_1 ∈ range nB, (TAU * (c x * (Phi x x_1 * (-1 / 2 * (ip (lap (pr (Bi x_1)))) g✝))) - c x * (Phi x x_1 * (ip ((ml UP) (G (Bi x_1)))) g✝))
    exact sum_congr rfl fun _ _ => sum_congr rfl fun _ _ => by ring
  have h1 := fit nPh hph Z2 Lz2 Res2 (fun a c => ∑ b ∈ range nB, Phi a b * HH1 c b) L (fun _ _ => rfl) c (by
    --> ⊢ (ip (∑ i ∈ range nPh, c i • hph i)) (∑ i ∈ range nPh, c i • hph i) ≤ ∑ i ∈ range nPh, c i * ∑ j ∈ range nPh, c j * ∑ b ∈ range nB, Phi i b * HH1 j b
    have : ∑ a ∈ range nPh, c a • hph a = ∑ b ∈ range nB, (∑ a ∈ range nPh, c a * Phi a b) • hb (Bi b) := by
      simp only [hph, smul_sum, sum_smul, mul_smul]; /-> ⊢ ∑ a ∈ range nPh, ∑ x ∈ range nB, c a • Phi a x • hb (Bi x) = ∑ x ∈ range nB, ∑ x_1 ∈ range nPh, c x_1 • Phi x_1 x • hb (Bi x) -/ exact sum_comm
    rw [this]; refine (HH_ok F _).trans (le_of_eq ?_)
    --> ⊢ ∑ b ∈ range nB, (∑ a ∈ range nPh, c a * Phi a b) * ∑ c_1 ∈ range nB, (∑ a ∈ range nPh, c a * Phi a c_1) * HH b c_1 = …
    have s : ∀ v : ℕ → ℝ, ∑ b ∈ range nB, (∑ a ∈ range nPh, c a * Phi a b) * v b = ∑ a ∈ range nPh, c a * ∑ b ∈ range nB, Phi a b * v b := fun v => by
      --> v : ℕ → ℝ
      --> ⊢ ∑ b ∈ range nB, (∑ a ∈ range nPh, c a * Phi a b) * v b = ∑ a ∈ range nPh, c a * ∑ b ∈ range nB, Phi a b * v b
      simp only [sum_mul, mul_sum, mul_assoc]; /-> ⊢ ∑ x ∈ range nB, ∑ x_1 ∈ range nPh, c x_1 * (Phi x_1 x * v x) = ∑ x ∈ range nPh, ∑ i ∈ range nB, c x * (Phi x i * v i) -/ exact sum_comm
    simp only [s]; refine sum_congr rfl fun a _ => ?_
    --> a : ℕ;  x✝ : a ∈ range nPh
    --> ⊢ c a * ∑ b ∈ range nB, Phi a b * ∑ a ∈ range nPh, c a * ∑ b_1 ∈ range nB, Phi a b_1 * HH b b_1 = c a * ∑ j ∈ range nPh, c j * ∑ b ∈ range nB, Phi a b * HH1 j b
    congr 1; simp only [HH1, mul_sum]; rw [sum_comm]; simp only [mul_left_comm]) (half_pos F.pos.2.1) f
  --> h1 : ∑ i ∈ range nPh, c i * (∑ p ∈ range nZ, Z2 i p * (ip (G p)) f + ∑ a ∈ range nPh, (∑ b ∈ range nB, Phi a b * Res2 i (Bi b)) * (ip (dual a)) f - ∑ j ∈ range nPh, (∑ b ∈ range nB, Phi i b * HH1 j b - ∑ p ∈ range nZ, Z2 j p * (Lz2 i p + Res2 i p)) / (4 * (KA4 / 2)) * c j) ≤ ∑ i ∈ range nPh, c i * (ip (hph i)) f + KA4 / 2 * (ip (rr f)) (rr f)
  have h2 := apriori F (h.sub D)
  --> h2 : (ip (f - u)) ((ml UP) (f - u)) ≤ KA1 * (ip (f - u)) (f - u) + ∑ p ∈ range nU, Cw p * (ip (G p)) (f - u) ^ 2 + ∑ b ∈ range nA, (Ks b * (ip (BX b)) (f - u)) ^ 2 + ETA * (TT (df - du)) (df - du)
  refine ⟨_, r ▸ h.sub D, ?_⟩
  --> ⊢ THE * (TT (df - du)) (df - du) + … + … + … - … - … ≤ …
  have iu : ∀ g, ∑ a ∈ range nPh, ip g (phi a) * c a = ip g u := by simp [hu, mul_comm]
  have e2 : ∀ a ∈ range nPh, (∑ p ∈ range nZ, Z3 a p * ip (G p) f + ∑ p ∈ range nU, 2 * Cw p * SPh p a * ip (G p) f + ∑ e ∈ range nPh, Hcc a e * c e) * c a =
      2 * (c a * (∑ p ∈ range nZ, Z2 a p * ip (G p) f + ∑ e ∈ range nPh, (∑ b ∈ range nB, Phi e b * Res2 a (Bi b)) * c e - ∑ e ∈ range nPh, Gr2 a e / (4 * (KA4 / 2)) * c e))
      - c a * ip (hph a) u + 2 * KAP * (ip f (phi a) * c a) - BETA * c a ^ 2 - KAP * (ip u (phi a) * c a)
      + ∑ p ∈ range nU, Cw p * (2 * ip (G p) f - ip (G p) u) * (ip (G p) (phi a) * c a) := fun a ha => by
    --> a : ℕ;  ha : a ∈ range nPh
    --> ⊢ (… + ∑ e ∈ range nPh, Hcc a e * c e) * c a = 2 * (c a * (∑ p ∈ range nZ, Z2 a p * (ip (G p)) f + ∑ e ∈ range nPh, (∑ b ∈ range nB, Phi e b * Res2 a (Bi b)) * c e - ∑ e ∈ range nPh, Gr2 a e / (4 * (KA4 / 2)) * c e)) - c a * (ip (hph a)) u + 2 * KAP * ((ip f) (phi a) * c a) - BETA * c a ^ 2 - KAP * ((ip u) (phi a) * c a) + ∑ p ∈ range nU, Cw p * (2 * (ip (G p)) f - (ip (G p)) u) * ((ip (G p)) (phi a) * c a)
    have k : ∀ e, Hcc a e * c e = 2 * ((∑ b ∈ range nB, Phi e b * Res2 a (Bi b)) * c e) - ip (hph a) (phi e) * c e - 2 * (Gr2 a e / (4 * (KA4 / 2)) * c e)
        + (if a = e then -BETA * c e else 0) - KAP * (ip (phi a) (phi e) * c e) - ∑ p ∈ range nU, Cw p * SPh p a * (ip (G p) (phi e) * c e) := fun e => by
      --> e : ℕ
      --> ⊢ Hcc a e * c e = (2 * (… * c e) - (ip (hph a)) (phi e) * c e - 2 * (Gr2 a e / (4 * (KA4 / 2)) * c e) + if a = e then -BETA * c e else 0) - KAP * ((ip (phi a)) (phi e) * c e) - ∑ p ∈ range nU, Cw p * SPh p a * ((ip (G p)) (phi e) * c e)
      have : ip (phi a) (phi e) = ∑ b ∈ range nB, Phi a b * SPh (Bi b) e := by rw [phi]; /-> ⊢ (ip (∑ b ∈ range nB, Phi a b • G (Bi b))) (phi e) = ∑ b ∈ range nB, Phi a b * SPh (Bi b) e -/ simp [SPh_eq]
      rw [this, ip_phi (hph a), Hcc]; simp only [L, SPh_eq, ← mul_assoc _ _ (c e), ← sum_mul]; split_ifs <;> ring
    have k2 : ∑ p ∈ range nU, Cw p * (2 * ip (G p) f - ip (G p) u) * (ip (G p) (phi a) * c a) =
        (∑ p ∈ range nU, 2 * Cw p * SPh p a * ip (G p) f - ∑ p ∈ range nU, Cw p * SPh p a * ip (G p) u) * c a := by
      rw [← sum_sub_distrib, sum_mul]; /-> ⊢ … = ∑ i ∈ range nU, (2 * Cw i * SPh i a * (ip (G i)) f - Cw i * SPh i a * (ip (G i)) u) * c a -/ exact sum_congr rfl fun _ _ => by rw [SPh_eq]; /-> x✝ : x✝¹ ∈ range nU  ⊢ Cw x✝¹ * (2 * (ip (G x✝¹)) f - (ip (G x✝¹)) u) * (SPh x✝¹ a * c a) = (2 * Cw x✝¹ * SPh x✝¹ a * (ip (G x✝¹)) f - Cw x✝¹ * SPh x✝¹ a * (ip (G x✝¹)) u) * c a -/ ring
    have k3 : ∑ p ∈ range nZ, Z3 a p * ip (G p) f = ∑ p ∈ range nZ, 2 * Z2 a p * ip (G p) f + 2 * KAP * ip f (phi a) := by
      simp only [Z3, add_mul, sum_add_distrib, mul_assoc (2 * KAP), ← mul_sum, sum_mul, ip_phi]; congr 2
      --> ⊢ ∑ i ∈ range nZ, ∑ i_1 ∈ range nB, (if Bi i_1 = i then Phi a i_1 else 0) * (ip (G i)) f = ∑ b ∈ range nB, Phi a b * (ip f) (G (Bi b))
      rw [sum_comm]; /-> ⊢ ∑ y ∈ range nB, ∑ x ∈ range nZ, (if Bi y = x then Phi a y else 0) * (ip (G x)) f = … -/ exact sum_congr rfl fun b hb => by simp [F.size.2.2.2.2 b (mem_range.1 hb), ip_comm f]
    rw [k2, k3]; simp only [k, sum_sub_distrib, sum_add_distrib, sum_ite_eq, ha, if_true]
    rw [sum_comm (s := range nPh) (t := range nU)]; simp only [mul_assoc 2 (Z2 _ _), ← mul_sum, iu, ip_comm u (phi a)]; ring
  simp only [hc, ← Gr2.eq_1, e1 h, r] at h1 ⊢
  --> h1 : ∑ x ∈ range nPh, c x * (∑ p ∈ range nZ, Z2 x p * (ip (G p)) f + ∑ x_1 ∈ range nPh, (∑ b ∈ range nB, Phi x_1 b * Res2 x (Bi b)) * c x_1 - ∑ x_1 ∈ range nPh, Gr2 x x_1 / (4 * (KA4 / 2)) * c x_1) ≤ TAU * (TT du) df - (ip ((ml UP) u)) f + KA4 / 2 * (ip (f - u)) (f - u)
  --> ⊢ THE * (TT (df - du)) (df - du) + (KAP - KA1 - KA4) * (ip (f - u)) (f - u) + BETA * ∑ x ∈ range nPh, c x ^ 2 + ∑ x ∈ range nPh, (∑ p ∈ range nZ, Z3 x p * (ip (G p)) f + ∑ p ∈ range nU, 2 * Cw p * SPh p x * (ip (G p)) f + ∑ x_1 ∈ range nPh, Hcc x x_1 * c x_1) * c x - … - ∑ x ∈ range nA, (Ks x * (ip (BX x)) (f - u)) ^ 2 ≤ …
  rw [sum_congr rfl e2]; simp only [sum_add_distrib, sum_sub_distrib]
  rw [sum_comm (s := range nPh) (t := range nU)]; simp only [← mul_sum, iu, e1 D]
  --> ⊢ … + (2 * ∑ i ∈ range nPh, c i * (∑ p ∈ range nZ, Z2 i p * (ip (G p)) f + ∑ e ∈ range nPh, (∑ b ∈ range nB, Phi e b * Res2 i (Bi b)) * c e - ∑ e ∈ range nPh, Gr2 i e / (4 * (KA4 / 2)) * c e) - (TAU * (TT du) du - (ip ((ml UP) u)) u) + 2 * KAP * (ip f) u - BETA * ∑ x ∈ range nPh, c x ^ 2 - KAP * (ip u) u + ∑ x ∈ range nU, Cw x * (2 * (ip (G x)) f - (ip (G x)) u) * (ip (G x)) u) - … - … ≤ …
  have e3 : ∑ p ∈ range nU, Cw p * ip (G p) (f - u) ^ 2 = ∑ p ∈ range nU, Cw p * ip (G p) f ^ 2 - ∑ p ∈ range nU, Cw p * (2 * ip (G p) f - ip (G p) u) * ip (G p) u := by
    rw [← sum_sub_distrib]; /-> ⊢ … = ∑ x ∈ range nU, (Cw x * (ip (G x)) f ^ 2 - Cw x * (2 * (ip (G x)) f - (ip (G x)) u) * (ip (G x)) u) -/ exact sum_congr rfl fun _ _ => by rw [map_sub]; /-> x✝¹ : ℕ;  x✝ : x✝¹ ∈ range nU  ⊢ Cw x✝¹ * ((ip (G x✝¹)) f - (ip (G x✝¹)) u) ^ 2 = Cw x✝¹ * (ip (G x✝¹)) f ^ 2 - Cw x✝¹ * (2 * (ip (G x✝¹)) f - (ip (G x✝¹)) u) * (ip (G x✝¹)) u -/ ring
  have e4 : ip (f - u) (f - u) = ip f f - 2 * ip f u + ip u u := by simp [ip_comm u f]; /-> ⊢ (ip f) f - (ip f) u - ((ip f) u - (ip u) u) = (ip f) f - 2 * (ip f) u + (ip u) u -/ ring
  have e5 : TT (df - du) (df - du) = TT df df - 2 * TT du df + TT du du := by simp [TT_comm df du]; /-> ⊢ (TT df) df - (TT du) df - ((TT du) df - (TT du) du) = (TT df) df - 2 * (TT du) df + (TT du) du -/ ring
  have e6 : ip (f - u) (ml UP (f - u)) = ip f (ml UP f) - 2 * ip (ml UP u) f + ip (ml UP u) u := by simp [ip_comm f (ml UP u), ip_ml UP u]; /-> ⊢ (ip f) ((ml UP) f) - (ip ((ml UP) u)) f - ((ip ((ml UP) u)) f - (ip ((ml UP) u)) u) = … -/ ring
  rw [e3, e6] at h2; rw [THE]
  --> h2 : (ip f) ((ml UP) f) - 2 * (ip ((ml UP) u)) f + (ip ((ml UP) u)) u ≤ KA1 * (ip (f - u)) (f - u) + (∑ p ∈ range nU, Cw p * (ip (G p)) f ^ 2 - ∑ p ∈ range nU, Cw p * (2 * (ip (G p)) f - (ip (G p)) u) * (ip (G p)) u) + … + ETA * (TT (df - du)) (df - du)
  --> ⊢ (TAU - ETA) * (TT (df - du)) (df - du) + … + BETA * ∑ x ∈ range nPh, c x ^ 2 + … - … - … ≤ …
  linear_combination 2 * h1 + h2 + KAP * e4 + TAU * e5

lemma sum_emb {o n N : ℕ} (h : o + n ≤ N ∨ n = 0) (f : ℕ → ℝ) : ∑ q ∈ range N, (if o ≤ q ∧ q < o + n then f q else 0) = ∑ a ∈ range n, f (o + a) := by
  rw [← sum_filter, show (range N).filter _ = Ico o (o + n) by ext; simp; omega, sum_Ico_eq_sum_range]; /-> ⊢ ∑ k ∈ range (o + n - o), f (o + k) = ∑ a ∈ range n, f (o + a) -/ simp
lemma sum_blocks {n M : ℕ} {o c : ℕ → ℕ} (h0 : o 0 = 0) (hM : o n = M) (h : ∀ i < n, o (i + 1) = o i + c i) (f : ℕ → ℝ) :
    ∑ m ∈ range M, f m = ∑ i ∈ range n, ∑ j ∈ range (c i), f (o i + j) := by
  subst hM
  --> ⊢ ∑ m ∈ range (o n), f m = ∑ i ∈ range n, ∑ j ∈ range (c i), f (o i + j)
  induction n with
  --> h : ∀ i < 0, o (i + 1) = o i + c i
  --> ⊢ ∑ m ∈ range (o 0), f m = ∑ i ∈ range 0, ∑ j ∈ range (c i), f (o i + j)
  | zero => simp [h0]
  --> ih : (∀ i < n, o (i + 1) = o i + c i) → ∑ m ∈ range (o n), f m = ∑ i ∈ range n, ∑ j ∈ range (c i), f (o i + j)
  --> h : ∀ i < n + 1, o (i + 1) = o i + c i
  --> ⊢ ∑ m ∈ range (o (n + 1)), f m = ∑ i ∈ range (n + 1), ∑ j ∈ range (c i), f (o i + j)
  | succ n ih => rw [h n (by omega), sum_range_add, ih fun i hi => h i (by omega), sum_range_succ]
def evo (o : ℝ) (f : A) : Oc →ₗ[ℝ] ℝ := (o • LinearMap.id).coprod (ev f)
@[simp] lemma evo_one (o f) : evo o f one = o := by simp [evo, one]
@[simp] lemma evo_kb (o f a b) : evo o f (kb a b) = ip a f * ip b f := by simp [evo, kb]

end Q
end

noncomputable section
namespace Q
open MeasureTheory Finset Function Real Numerics

def lm (v : ℕ → ℝ) : A := ∑ k ∈ range nL, v k • G (oM + k)
def lq (v : ℕ → ℝ) : A := ∑ p ∈ range nQ, v p • G (oQ + p)
def Sup (γ : ℕ) (v : ℕ → ℝ) : Prop := ∀ k < nL, grp k = γ ∨ v k = 0
lemma ip_lm (v g) : ip (lm v) g = ∑ k ∈ range nL, v k * ip (G (oM + k)) g := by simp [lm]
lemma ip_lq (v g) : ip (lq v) g = ∑ k ∈ range nQ, v k * ip (G (oQ + k)) g := by simp [lq]
lemma lm_lm (u v) : ip (lm u) (lm v) = ∑ k ∈ range nL, u k * ∑ b ∈ range nL, v b * SS (oM + k) (oM + b) := by simp only [lm, bil, SS_eq]
lemma lq_lq (u v) : ip (lq u) (lq v) = ∑ k ∈ range nQ, u k * ∑ b ∈ range nQ, v b * QS k b := by
  have : ∀ p q, QS p q = SS (oQ + p) (oQ + q) := symm_tab (fun p q => SS (oQ + p) (oQ + q)) fun _ _ => by rw [← SS_eq, ip_comm, SS_eq]
  simp only [lq, bil, SS_eq, this]
lemma lq_lm (u v) : ip (lq u) (lm v) = ∑ p ∈ range nQ, u p * ∑ k ∈ range nL, v k * QZ (oM + k) p := by simp only [lq, lm, bil, SS_eq]; /-> ⊢ ∑ x ∈ range nQ, u x * ∑ x_1 ∈ range nL, v x_1 * SS (oQ + x) (oM + x_1) = … -/ rfl
lemma isprod_ok {p q r} (h : isprod p q r = 1) : ml (G p) (G q) = xpf p q • G r := by
  unfold isprod at h; split_ifs at h with c
  --> c : praw p 4 = pa p ∧ praw q 4 = pa q ∧ praw r 4 = pa r ∧ pa r = pa p + pa q ∧ praw r 0 = praw p 0 + praw q 0 ∧ praw r 1 = praw p 1 + praw q 1 ∧ praw r 2 = praw p 2 + praw q 2
  --> h : 1 = 1
  obtain ⟨a, b, c, d, e0, e1, e2⟩ := c
  --> a : praw p 4 = pa p;  b : praw q 4 = pa q;  c : praw r 4 = pa r;  d : pa r = pa p + pa q
  --> e0 : praw r 0 = praw p 0 + praw q 0;  e1 : praw r 1 = praw p 1 + praw q 1
  --> e2 : praw r 2 = praw p 2 + praw q 2
  rw [G, G, gs_mul, xpf_eq, G]; congr 2
  --> ⊢ (pr p).mul (pr q) = pr r
  simp only [Prim.mul, pr, Prim.mk.injEq, d, true_and]; funext k
  --> k : Fin 3  ⊢ (pa p * pc p ↑k + pa q * pc q ↑k) / (pa p + pa q) = pc r ↑k
  have := pa_pos p; have := pa_pos q
  --> this✝ : 0 < pa p;  this : 0 < pa q
  rw [pc, pc, pc, a, b, c, d, show praw r k = praw p k + praw q k by fin_cases k <;> assumption]; /-> ⊢ (pa p * (praw p ↑k / pa p) + pa q * (praw q ↑k / pa q)) / (pa p + pa q) = (praw p ↑k + praw q ↑k) / (pa p + pa q) -/ field_simp
lemma ml_lm (F : Facts) {γ u v} (hu : Sup γ u) (hv : Sup γ v) :
    ml (lm u) (lm v) = ∑ k ∈ range nL, ∑ b ∈ range nL, (MP k b * (u k * v b)) • G (oQ + idx k b) := by
  rw [lm, LinearMap.map_sum₂]; refine sum_congr rfl fun k hk => ?_
  --> k : ℕ;  hk : k ∈ range nL
  --> ⊢ (ml (u k • G (oM + k))) (lm v) = ∑ b ∈ range nL, (MP k b * (u k * v b)) • G (oQ + idx k b)
  rw [lm, map_sum]; refine sum_congr rfl fun b hb => ?_
  --> b : ℕ;  hb : b ∈ range nL
  --> ⊢ (ml (u k • G (oM + k))) (v b • G (oM + b)) = (MP k b * (u k * v b)) • G (oQ + idx k b)
  rw [mem_range] at hk hb
  --> hk : k < nL;  hb : b < nL
  rcases (hu k hk).symm with z | e
  --> z : u k = 0
  · simp [z]
  --> e : grp k = γ
  rcases (hv b hb).symm with z | e'
  --> z : v b = 0
  · simp [z]
  --> e' : grp b = γ
  rw [LinearMap.map_smul₂, map_smul, isprod_ok ((F.idx k hk b hb).resolve_left (by omega)).2.2, MP]; /-> ⊢ u k • v b • xpf (oM + k) (oM + b) • G (oQ + idx k b) = (xpf (oM + k) (oM + b) * (u k * v b)) • G (oQ + idx k b) -/ module
lemma ml_lq (F : Facts) {γ u v} (hu : Sup γ u) (hv : Sup γ v) :
    ml (lm u) (lm v) = lq fun p => ∑ k ∈ range nL, if par p k < nL then MP k (par p k) * (u k * v (par p k)) else 0 := by
  simp only [ml_lm F hu hv, lq, sum_smul]; rw [sum_comm (s := range nQ)]; refine sum_congr rfl fun k hk => ?_
  --> k : ℕ;  hk : k ∈ range nL
  --> ⊢ ∑ b ∈ range nL, (MP k b * (u k * v b)) • G (oQ + idx k b) = ∑ x ∈ range nQ, (if par x k < nL then MP k (par x k) * (u k * v (par x k)) else 0) • G (oQ + x)
  rw [mem_range] at hk
  --> hk : k < nL
  have a : ∀ b ∈ range nL, (MP k b * (u k * v b)) • G (oQ + idx k b) ≠ 0 → idx k b < nQ ∧ par (idx k b) k = b := fun b hb ne => by
    --> b : ℕ;  hb : b ∈ range nL;  ne : (MP k b * (u k * v b)) • G (oQ + idx k b) ≠ 0
    --> ⊢ idx k b < nQ ∧ par (idx k b) k = b
    rw [mem_range] at hb
    --> hb : b < nL
    have e := (hu k hk).resolve_right fun z => by simp [z] at ne
    --> e : grp k = γ
    have e' := (hv b hb).resolve_right fun z => by simp [z] at ne
    --> e' : grp b = γ
    have := (F.idx k hk b hb).resolve_left (by omega); /-> this : idx k b < nQ ∧ par (idx k b) k = b ∧ isprod (oM + k) (oM + b) (oQ + idx k b) = 1 -/ exact ⟨this.1, this.2.1⟩
  refine sum_bij_ne_zero (fun b _ _ => idx k b) (fun b h n => mem_range.2 (a b h n).1) (fun b h n c h' n' e => by rw [← (a b h n).2, e, (a c h' n').2])
    (fun p _ n => ?_) fun b h n => by rw [(a b h n).2, if_pos (mem_range.1 h)]
  --> p : ℕ;  x✝ : p ∈ range nQ
  --> n : (if par p k < nL then MP k (par p k) * (u k * v (par p k)) else 0) • G (oQ + p) ≠ 0
  --> ⊢ ∃ a, ∃ (_ : a ∈ range nL) (_ : (MP k a * (u k * v a)) • G (oQ + idx k a) ≠ 0), idx k a = p
  by_cases l : par p k < nL
  --> l : par p k < nL
  · have e : idx k (par p k) = p := by
      simp only [par] at l ⊢; split_ifs at l ⊢ with c
      --> c : look2 (pcode p - code k) < nL ∧ grp k = grp (look2 (pcode p - code k)) ∧ idx k (look2 (pcode p - code k)) = p
      --> l : look2 (pcode p - code k) < nL  ⊢ idx k (look2 (pcode p - code k)) = p
      · exact c.2.2
      --> c : ¬(look2 (pcode p - code k) < nL ∧ grp k = grp (look2 (pcode p - code k)) ∧ idx k (look2 (pcode p - code k)) = p)
      --> l : nL < nL  ⊢ idx k nL = p
      · omega
    exact ⟨par p k, mem_range.2 l, by rwa [if_pos l, ← congrArg (fun p => G (oQ + p)) e] at n, e⟩
  --> l : ¬par p k < nL
  · simp [l] at n
lemma ml_lq_sum (F : Facts) {γ n} {u v : ℕ → ℕ → ℝ} (h : ∀ j < n, Sup γ (u j) ∧ Sup γ (v j)) :
    ∑ j ∈ range n, ml (lm (u j)) (lm (v j)) = lq fun p => ∑ k ∈ range nL, if par p k < nL then MP k (par p k) * ∑ j ∈ range n, u j k * v j (par p k) else 0 := by
  rw [sum_congr rfl fun j hj => ml_lq F (h j (mem_range.1 hj)).1 (h j (mem_range.1 hj)).2]
  --> ⊢ (∑ j ∈ range n, lq fun p => ∑ k ∈ range nL, if par p k < nL then MP k (par p k) * (u j k * v j (par p k)) else 0) = …
  simp only [lq]; rw [sum_comm]; refine sum_congr rfl fun p _ => ?_
  --> p : ℕ;  x✝ : p ∈ range nQ
  --> ⊢ ∑ x ∈ range n, (∑ k ∈ range nL, if par p k < nL then MP k (par p k) * (u x k * v x (par p k)) else 0) • G (oQ + p) = (∑ k ∈ range nL, …) • G (oQ + p)
  rw [← sum_smul, sum_comm]; congr 2; ext k; /-> k : ℕ  ⊢ (∑ x ∈ range n, …) = … -/ split_ifs <;> simp [mul_sum]

lemma by_own (F : Facts) (f : ℕ → ℕ → ℝ) : ∑ m ∈ range nM, f m (own m) = ∑ i ∈ range nX, ∑ j ∈ range (Mn i), f (Mo i + j) i := by
  rw [sum_blocks F.Mo.1 F.Mo.2.1 fun i hi => (F.Mo.2.2 i hi).1]
  --> ⊢ ∑ i ∈ range nX, ∑ j ∈ range (Mn i), f (Mo i + j) (own (Mo i + j)) = …
  exact sum_congr rfl fun i hi => sum_congr rfl fun j hj => by rw [(F.Mo.2.2 i (mem_range.1 hi)).2 j (mem_range.1 hj)]
lemma sup_m (F : Facts) {m} (h : m < nM) : Sup (Mb (own m)) (Mg m) ∧ Sup (Mb (own m)) (Me m) ∧ Sup (Mb (own m)) (Mf m) :=
  ⟨fun k hk => (F.Mg m h k hk).imp id (·.1), fun k hk => (F.Mg m h k hk).imp id (·.2.1), fun k hk => (F.Mg m h k hk).imp id (·.2.2)⟩
lemma blk_lt (F : Facts) {i j} (hi : i < nX) (hj : j < Mn i) : Mo i + j < nM := by
  have : ∀ n, i + 1 ≤ n → n ≤ nX → Mo i + j < Mo n := fun n h => by
    --> n : ℕ;  h : i + 1 ≤ n  ⊢ n ≤ nX → Mo i + j < Mo n
    induction n, h using Nat.le_induction with
    --> ⊢ i + 1 ≤ nX → Mo i + j < Mo (i + 1)
    | base => have := (F.Mo.2.2 i hi).1; /-> this : Mo (i + 1) = Mo i + Mn i -/ omega
    --> ih : n ≤ nX → Mo i + j < Mo n  ⊢ n + 1 ≤ nX → Mo i + j < Mo (n + 1)
    | succ n _ ih => intro h; have := (F.Mo.2.2 n h).1; /-> h : n + 1 ≤ nX;  this : Mo (n + 1) = Mo n + Mn n -/ omega
  exact F.Mo.2.1 ▸ this nX hi le_rfl
lemma own_lt (F : Facts) {m} (h : m ∈ range nM) : own m < nX := by
  have := by_own F fun _ i => if i < nX then 0 else 1
  --> this : (∑ m ∈ range nM, if own m < nX then 0 else 1) = ∑ i ∈ range nX, ∑ j ∈ range (Mn i), if i < nX then 0 else 1
  rw [sum_eq_zero (s := range nX) fun i hi => by simp [mem_range.1 hi], sum_eq_zero_iff_of_nonneg fun _ _ => by positivity] at this
  --> this : ∀ i ∈ range nM, (if own i < nX then 0 else 1) = 0
  simpa using this m h
lemma sup_b (F : Facts) {i j} (hi : i < nX) (hj : j < Mn i) : Sup (Mb i) (Mg (Mo i + j)) ∧ Sup (Mb i) (Me (Mo i + j)) ∧ Sup (Mb i) (Mf (Mo i + j)) := by
  simpa only [(F.Mo.2.2 i hi).2 j hj] using sup_m F (blk_lt F hi hj)

def rho (m : ℕ) : A := ml (lm (Mg m)) (lm (Mx (own m))) - lm (Mf m)
lemma KA2_eq (F : Facts) : ∑ m ∈ range nM, Mw m * ip (rho m) (rho m) = KA2 := by
  have w : ∀ m, lm (fun k => Mwg k m) = Mw m • lm (Mg m) := fun m => by simp only [lm, Mwg, mul_smul, smul_sum]
  have e : ∀ m, Mw m * ip (rho m) (rho m) = (ip (ml (lm fun k => Mwg k m) (lm (Mg m))) (ml (lm (Mx (own m))) (lm (Mx (own m))))
      - 2 * ip (ml (lm fun k => Mwg k m) (lm (Mf m))) (lm (Mx (own m)))) + Mw m * ip (lm (Mf m)) (lm (Mf m)) := fun m => by
    --> m : ℕ
    --> ⊢ Mw m * (ip (rho m)) (rho m) = (ip ((ml (lm fun k => Mwg k m)) (lm (Mg m)))) ((ml (lm (Mx (own m)))) (lm (Mx (own m)))) - 2 * (ip ((ml (lm fun k => Mwg k m)) (lm (Mf m)))) (lm (Mx (own m))) + Mw m * (ip (lm (Mf m))) (lm (Mf m))
    rw [rho, w]; generalize lm (Mg m) = g; generalize lm (Mx _) = x; generalize lm (Mf m) = f
    --> g x f : A
    --> ⊢ Mw m * (ip ((ml g) x - f)) ((ml g) x - f) = (ip ((ml (Mw m • g)) g)) ((ml x) x) - 2 * (ip ((ml (Mw m • g)) f)) x + Mw m * (ip f) f
    simp only [← II_ml, ← smul_eq_mul, ← map_smul II, ← map_sub II, ← map_add II]; congr 1; ext; simp; /-> x✝ : Space  ⊢ Mw m * (g.f x✝ * x.f x✝ * (g.f x✝ * x.f x✝) - g.f x✝ * x.f x✝ * f.f x✝ - (f.f x✝ * (g.f x✝ * x.f x✝) - f.f x✝ * f.f x✝)) = Mw m * (g.f x✝ * g.f x✝ * (x.f x✝ * x.f x✝)) - 2 * (Mw m * (g.f x✝ * f.f x✝ * x.f x✝)) + Mw m * (f.f x✝ * f.f x✝) -/ ring
  simp only [e, sum_add_distrib, lm_lm, KA2]; congr 1
  --> ⊢ ∑ x ∈ range nM, ((ip ((ml (lm fun k => Mwg k x)) (lm (Mg x)))) ((ml (lm (Mx (own x)))) (lm (Mx (own x)))) - 2 * (ip ((ml (lm fun k => Mwg k x)) (lm (Mf x)))) (lm (Mx (own x)))) = ∑ i ∈ range nX, (∑ p ∈ range nQ, Qgg i p * ∑ q ∈ range nQ, Qxx i q * QS p q - 2 * ∑ p ∈ range nQ, Qgf i p * ∑ k ∈ range nL, Mx i k * QZ (oM + k) p)
  rw [by_own F fun m i => ip (ml (lm fun k => Mwg k m) (lm (Mg m))) (ml (lm (Mx i)) (lm (Mx i))) - 2 * ip (ml (lm fun k => Mwg k m) (lm (Mf m))) (lm (Mx i))]
  --> ⊢ ∑ i ∈ range nX, ∑ j ∈ range (Mn i), ((ip ((ml (lm fun k => Mwg k (Mo i + j))) (lm (Mg (Mo i + j))))) ((ml (lm (Mx i))) (lm (Mx i))) - 2 * (ip ((ml (lm fun k => Mwg k (Mo i + j))) (lm (Mf (Mo i + j))))) (lm (Mx i))) = …
  refine sum_congr rfl fun i hi => ?_
  --> i : ℕ;  hi : i ∈ range nX
  --> ⊢ ∑ j ∈ range (Mn i), ((ip ((ml (lm fun k => Mwg k (Mo i + j))) (lm (Mg (Mo i + j))))) ((ml (lm (Mx i))) (lm (Mx i))) - 2 * (ip ((ml (lm fun k => Mwg k (Mo i + j))) (lm (Mf (Mo i + j))))) (lm (Mx i))) = ∑ p ∈ range nQ, Qgg i p * ∑ q ∈ range nQ, Qxx i q * QS p q - 2 * ∑ p ∈ range nQ, Qgf i p * ∑ k ∈ range nL, Mx i k * QZ (oM + k) p
  rw [mem_range] at hi
  --> hi : i < nX
  have s : ∀ j < Mn i, Sup (Mb i) fun k => Mwg k (Mo i + j) := fun j hj k hk => ((sup_b F hi hj).1 k hk).imp id fun z => by simp [Mwg, z]
  rw [sum_sub_distrib, ← mul_sum, ← LinearMap.map_sum₂ ip, ← LinearMap.map_sum₂ ip,
    ml_lq_sum F (u := fun j k => Mwg k (Mo i + j)) (v := fun j => Mg (Mo i + j)) fun j hj => ⟨s j hj, (sup_b F hi hj).1⟩,
    ml_lq_sum F (u := fun j k => Mwg k (Mo i + j)) (v := fun j => Mf (Mo i + j)) fun j hj => ⟨s j hj, (sup_b F hi hj).2.2⟩,
    ml_lq F (F.Mx i hi) (F.Mx i hi), lq_lq, lq_lm]; rfl
lemma MPh_eq (F : Facts) {m} (h : m ∈ range nM) (a) : MPh m a = ip (rho m) (phi a) := by
  have s := (sup_m F (mem_range.1 h)).1
  --> s : Sup (Mb (own m)) (Mg m)
  rw [rho, LinearMap.map_sub₂, ip_lm, ml_lm F s (F.Mx _ (own_lt F h)), MPh]; simp only [SPh_eq, LinearMap.map_sum₂, LinearMap.map_smul₂]
  --> ⊢ ∑ k ∈ range nL, Mg m k * MT (own m) a k - ∑ k ∈ range nL, Mf m k * SPh (oM + k) a = ∑ x ∈ range nL, ∑ x_1 ∈ range nL, (MP x x_1 * (Mg m x * Mx (own m) x_1)) • SPh (oQ + idx x x_1) a - ∑ k ∈ range nL, Mf m k * SPh (oM + k) a
  congr 1; refine sum_congr rfl fun k hk => ?_
  --> k : ℕ;  hk : k ∈ range nL
  --> ⊢ Mg m k * MT (own m) a k = ∑ x ∈ range nL, (MP k x * (Mg m k * Mx (own m) x)) • SPh (oQ + idx k x) a
  rcases s k (mem_range.1 hk) with e | z
  --> e : grp k = Mb (own m)
  · rw [MT, if_pos e, mul_sum]; refine sum_congr rfl fun b _ => ?_
    --> b : ℕ;  x✝ : b ∈ range nL
    --> ⊢ Mg m k * (MXP (own m) k b * QPh a (idx k b)) = (MP k b * (Mg m k * Mx (own m) b)) • SPh (oQ + idx k b) a
    rw [show QPh a (idx k b) = SPh (oQ + idx k b) a from rfl, MXP, smul_eq_mul]; /-> ⊢ Mg m k * (Mx (own m) b * MP k b * SPh (oQ + idx k b) a) = MP k b * (Mg m k * Mx (own m) b) * SPh (oQ + idx k b) a -/ ring
  --> z : Mg m k = 0
  · simp [z]

def FM : Oc := (2 : ℝ) • ∑ m ∈ range nM, (kb (ml (lm (Mg m)) (lm (Me m))) (lm (Mx (own m))) - kb (ml (lm (Mg m)) (lm (Mx (own m)))) (lm (Me m)))
  - modeOp nM (fun m => lm (Mx (own m))) (fun m => lm (Me m)) Mt Ma
lemma FM_const : evo 1 0 FM = 0 := by simp [FM, modeOp, cm]
lemma lm_comb (n) (c : ℕ → ℝ) (v : ℕ → ℕ → ℝ) (f : A) :
    ∑ b ∈ range nL, (∑ l ∈ range n, c l * v l b) * ip (G (oM + b)) f = ∑ l ∈ range n, c l * ip (lm (v l)) f := by
  simp only [ip_lm, sum_mul, mul_sum, mul_assoc]; /-> ⊢ ∑ x ∈ range nL, ∑ x_1 ∈ range n, c x_1 * (v x_1 x * (ip (G (oM + x))) f) = ∑ x ∈ range n, ∑ i ∈ range nL, c x * (v x i * (ip (G (oM + i))) f) -/ exact sum_comm

lemma FM_bound (F : Facts) (f : A) :
    ∑ k ∈ range nL, (∑ b ∈ range nL, Fee k b * ip (G (oM + b)) f) * ip (G (oM + k)) f
    + ∑ i ∈ range nX, ip (lm (Mx i)) f * (∑ p ∈ range nZ, Z1 i p * ip (G p) f + ∑ a ∈ range nPh, (∑ b ∈ range nB, Phi a b * Res1 i (Bi b)) * ip (dual a) f
      + ∑ j ∈ range nX, Kxx i j * ip (lm (Mx j)) f)
    - ∑ a ∈ range nPh, (∑ m ∈ range nM, MPh m a * ip (lm (Me m)) f) * ip (dual a) f ≤ 1 / 2 * evo 0 f FM + (KA2 + KA3) * ip (rr f) (rr f) := by
  obtain ⟨X, hX⟩ : ∃ X : ℕ → ℝ, ∀ i, ip (lm (Mx i)) f = X i := ⟨_, fun _ => rfl⟩
  obtain ⟨E, hE⟩ : ∃ X : ℕ → ℝ, ∀ i, ip (lm (Me i)) f = X i := ⟨_, fun _ => rfl⟩
  have h1 := fit nX (fun i => lq (Qge i)) Z1 Lz1 Res1 (fun i j => ∑ p ∈ range nQ, Qge i p * QSge j p) (fun i p => by simp only [ip_lq, SS_eq]; rfl) (fun _ _ => rfl) X
    (by simp only [bil, lq_lq]; rfl) F.pos.1 f
  --> h1 : ∑ i ∈ range nX, X i * (∑ p ∈ range nZ, Z1 i p * (ip (G p)) f + ∑ a ∈ range nPh, (∑ b ∈ range nB, Phi a b * Res1 i (Bi b)) * (ip (dual a)) f - ∑ j ∈ range nX, (∑ p ∈ range nQ, Qge i p * QSge j p - ∑ p ∈ range nZ, Z1 j p * (Lz1 i p + Res1 i p)) / (4 * KA3) * X j) ≤ ∑ i ∈ range nX, X i * (ip (lq (Qge i))) f + KA3 * (ip (rr f)) (rr f)
  have e1 : ∑ m ∈ range nM, ip (ml (lm (Mg m)) (lm (Me m))) f * X (own m) = ∑ i ∈ range nX, X i * ip (lq (Qge i)) f := by
    rw [by_own F fun m i => ip (ml (lm (Mg m)) (lm (Me m))) f * X i]; refine sum_congr rfl fun i hi => ?_
    --> i : ℕ;  hi : i ∈ range nX
    --> ⊢ ∑ j ∈ range (Mn i), (ip ((ml (lm (Mg (Mo i + j)))) (lm (Me (Mo i + j))))) f * X i = X i * (ip (lq (Qge i))) f
    rw [mem_range] at hi
    --> hi : i < nX
    rw [← sum_mul, ← LinearMap.map_sum₂ ip, mul_comm, ml_lq_sum F (u := fun j => Mg (Mo i + j)) (v := fun j => Me (Mo i + j)) fun j hj => ⟨(sup_b F hi hj).1, (sup_b F hi hj).2.1⟩]; /-> ⊢ X i * (ip (lq fun p => ∑ k ∈ range nL, if par p k < nL then MP k (par p k) * ∑ j ∈ range (Mn i), Mg (Mo i + j) k * Me (Mo i + j) (par p k) else 0)) f = X i * (ip (lq (Qge i))) f -/ rfl
  have h2 := sum_le_sum (s := range nM) (f := fun m => ip (ml (lm (Mg m)) (lm (Mx (own m)))) f * E m)
    (g := fun m => E m * ip (lm (Mf m)) f + ∑ a ∈ range nPh, MPh m a * E m * ip (dual a) f + E m ^ 2 / (4 * Mw m) + Mw m * ip (rho m) (rho m) * ip (rr f) (rr f)) fun m hm => by
      --> m : ℕ;  hm : m ∈ range nM
      --> ⊢ (ip ((ml (lm (Mg m))) (lm (Mx (own m))))) f * E m ≤ E m * (ip (lm (Mf m))) f + ∑ a ∈ range nPh, MPh m a * E m * (ip (dual a)) f + E m ^ 2 / (4 * Mw m) + Mw m * (ip (rho m)) (rho m) * (ip (rr f)) (rr f)
      have w := F.Msize.2.2 m (mem_range.1 hm)
      --> w : 0 < Mw m
      have : ∑ a ∈ range nPh, MPh m a * E m * ip (dual a) f = (ip (rho m) f - ip (rho m) (rr f)) * E m := by
        simp only [ip_rr, sub_sub_cancel, sum_mul, MPh_eq F hm, mul_right_comm _ (E m)]
      beta_reduce; rw [this, mul_assoc (Mw m)]; grw [← ip_cs]
      --> ⊢ … ≤ E m * (ip (lm (Mf m))) f + ((ip (rho m)) f - (ip (rho m)) (rr f)) * E m + E m ^ 2 / (4 * Mw m) + Mw m * (ip (rho m)) (rr f) ^ 2
      generalize ip (rho m) (rr f) = t
      --> t : ℝ
      --> ⊢ … ≤ E m * (ip (lm (Mf m))) f + ((ip (rho m)) f - t) * E m + E m ^ 2 / (4 * Mw m) + Mw m * t ^ 2
      rw [rho, LinearMap.map_sub₂]; field_simp; /-> ⊢ … * 4 * Mw m ≤ E m * (((ip (lm (Mf m))) f + ((ip ((ml (lm (Mg m))) (lm (Mx (own m))))) f - (ip (lm (Mf m))) f - t)) * 4 * Mw m + E m) + t ^ 2 * 4 * Mw m ^ 2 -/ linarith [sq_nonneg (E m - 2 * Mw m * t)]
  --> h2 : ∑ i ∈ range nM, (ip ((ml (lm (Mg i))) (lm (Mx (own i))))) f * E i ≤ ∑ i ∈ range nM, (E i * (ip (lm (Mf i))) f + ∑ a ∈ range nPh, MPh i a * E i * (ip (dual a)) f + E i ^ 2 / (4 * Mw i) + Mw i * (ip (rho i)) (rho i) * (ip (rr f)) (rr f))
  simp only [sum_add_distrib] at h2
  --> h2 : … ≤ ∑ x ∈ range nM, E x * (ip (lm (Mf x))) f + ∑ x ∈ range nM, ∑ a ∈ range nPh, MPh x a * E x * (ip (dual a)) f + ∑ x ∈ range nM, E x ^ 2 / (4 * Mw x) + ∑ x ∈ range nM, Mw x * (ip (rho x)) (rho x) * (ip (rr f)) (rr f)
  rw [← sum_mul _ _ (ip (rr f) (rr f)), KA2_eq F, sum_comm] at h2
  --> h2 : … ≤ … + ∑ y ∈ range nPh, ∑ x ∈ range nM, MPh x y * E x * (ip (dual y)) f + … + KA2 * (ip (rr f)) (rr f)
  have e2 : ∑ k ∈ range nL, (∑ b ∈ range nL, Fee k b * ip (G (oM + b)) f) * ip (G (oM + k)) f =
      ∑ m ∈ range nM, E m * (∑ l ∈ range nM, Kee m l * E l + ∑ l ∈ range nM, kex m l * X (own l) - ip (lm (Mf m)) f) := by
    simp only [Fee, lm_comb nM _ fun m b => Mu b m]; simp only [mul_comm (Me _ _), lm_comb, hE]
    --> ⊢ ∑ x ∈ range nM, (ip (lm fun b => Mu b x)) f * E x = …
    refine sum_congr rfl fun m _ => ?_
    --> m : ℕ;  x✝ : m ∈ range nM  ⊢ (ip (lm fun b => Mu b m)) f * E m = …
    rw [mul_comm, ip_lm, ip_lm (Mf m), by_own F fun l i => kex m l * X i]
    --> ⊢ E m * ∑ k ∈ range nL, Mu k m * (ip (G (oM + k))) f = E m * (∑ l ∈ range nM, Kee m l * E l + ∑ i ∈ range nX, ∑ j ∈ range (Mn i), kex m (Mo i + j) * X i - ∑ k ∈ range nL, Mf m k * (ip (G (oM + k))) f)
    simp only [Mu, sub_mul, add_mul, sum_sub_distrib, sum_add_distrib, lm_comb, hE, hX]; /-> ⊢ E m * (∑ x ∈ range nM, Kee m x * E x + ∑ x ∈ range nX, Kex m x * X x - ∑ x ∈ range nL, Mf m x * (ip (G (oM + x))) f) = E m * (∑ x ∈ range nM, Kee m x * E x + … - …) -/ simp only [Kex, sum_mul]
  have e3 : ∑ i ∈ range nX, X i * ∑ j ∈ range nX, Kxx i j * X j = ∑ m ∈ range nM, ∑ l ∈ range nM, X (own m) * (-Mah m l * See m l / 2 * X (own l))
      - ∑ i ∈ range nX, X i * ∑ j ∈ range nX, Gr1 i j / (4 * KA3) * X j := by
    rw [by_own F fun m i => ∑ l ∈ range nM, X i * (-Mah m l * See m l / 2 * X (own l)), ← sum_sub_distrib]; refine sum_congr rfl fun i _ => ?_
    --> i : ℕ;  x✝ : i ∈ range nX
    --> ⊢ X i * ∑ j ∈ range nX, Kxx i j * X j = ∑ j ∈ range (Mn i), ∑ l ∈ range nM, X i * (-Mah (Mo i + j) l * See (Mo i + j) l / 2 * X (own l)) - …
    simp only [← mul_sum, fun m => by_own F fun l j => -Mah m l * See m l / 2 * X j]
    --> ⊢ X i * ∑ j ∈ range nX, Kxx i j * X j = X i * ∑ i_1 ∈ range (Mn i), ∑ i_2 ∈ range nX, ∑ j ∈ range (Mn i_2), -Mah (Mo i + i_1) (Mo i_2 + j) * See (Mo i + i_1) (Mo i_2 + j) / 2 * X i_2 - …
    rw [sum_comm]; /-> ⊢ X i * ∑ j ∈ range nX, Kxx i j * X j = X i * ∑ y ∈ range nX, ∑ x ∈ range (Mn i), ∑ j ∈ range (Mn y), -Mah (Mo i + x) (Mo y + j) * See (Mo i + x) (Mo y + j) / 2 * X y - … -/ simp only [Kxx, sub_mul, sum_sub_distrib, mul_sub, sum_mul]
  have e4 : ∑ m ∈ range nM, (E m * ∑ l ∈ range nM, Kee m l * E l + E m * ∑ l ∈ range nM, kex m l * X (own l)
      + ∑ l ∈ range nM, X (own m) * (-Mah m l * See m l / 2 * X (own l)) + E m ^ 2 / (4 * Mw m)) =
      -1 / 2 * evo 0 f (modeOp nM (fun m => lm (Mx (own m))) (fun m => lm (Me m)) Mt Ma) := by
    have s1 : ∀ m l, ip (lm (Me m)) (lm (Me l)) = See m l := fun _ _ => lm_lm _ _
    have s2 : ∀ m l, ip (lm (Me m)) (lm (Mx l)) = Sex m l := fun _ _ => lm_lm _ _
    have s3 : ∀ m l, ip (lm (Mx m)) (lm (Mx l)) = Sxx m l := fun _ _ => lm_lm _ _
    refine add_right_cancel (b := ∑ m ∈ range nM, ∑ l ∈ range nM, Ma m l * E l * X (own m) * Sex m (own l) / 2) ?_
    --> ⊢ … + ∑ m ∈ range nM, ∑ l ∈ range nM, Ma m l * E l * X (own m) * Sex m (own l) / 2 = … + ∑ m ∈ range nM, ∑ l ∈ range nM, Ma m l * E l * X (own m) * Sex m (own l) / 2
    conv_rhs => rw [sum_comm]
    --> ⊢ … = … + ∑ y ∈ range nM, ∑ x ∈ range nM, Ma x y * E y * X (own x) * Sex x (own y) / 2
    rw [modeOp, ← sum_add_distrib, ← sum_add_distrib, map_sum, mul_sum, ← sum_add_distrib]; refine sum_congr rfl fun m hm => ?_
    --> m : ℕ;  hm : m ∈ range nM  ⊢ (long)
    have k : ∀ (a b : ℕ → ℝ) (c d : ℝ), (∀ l, a l = b l + if m = l then d - c else 0) → ∑ l ∈ range nM, a l + c = d + ∑ l ∈ range nM, b l := fun a b c d h => by
      --> a b : ℕ → ℝ;  c d : ℝ;  h : ∀ (l : ℕ), a l = b l + if m = l then d - c else 0
      --> ⊢ ∑ l ∈ range nM, a l + c = d + ∑ l ∈ range nM, b l
      simp only [h, sum_add_distrib, sum_ite_eq, hm, if_true]; /-> ⊢ ∑ x ∈ range nM, b x + (d - c) + c = d + ∑ x ∈ range nM, b x -/ ring
    rw [map_add, mul_add, map_sum, add_right_comm, add_assoc (-1 / 2 * _)]; simp only [mul_sum, ← sum_add_distrib]; refine k _ _ _ _ fun l => ?_
    --> l : ℕ  ⊢ (long)
    simp only [cm, map_add, map_sub, map_smul, evo_kb, smul_eq_mul, ip_comm (lm (Mx _)) (lm (Me _)), s1, s2, s3, hE, hX, Kee, kex, Mah]
    split_ifs with e
    --> e : m = l  ⊢ (long)
    · subst e; ring
    --> e : ¬m = l
    --> ⊢ E m * (((Ma m l + 0 - 0) * Sxx (own m) (own l) / 2 - 0) * E l) + E m * ((Ma l m - Ma m l + 0) * Sex l (own m) / 2 * X (own l)) + X (own m) * (-(Ma m l + 0) * See m l / 2 * X (own l)) + … = -1 / 2 * (Ma m l * (See m l * (X (own m) * X (own l)) - Sxx (own m) (own l) * (E m * E l) - (Sex m (own l) * (X (own m) * E l) - Sex l (own m) * (E m * X (own l))))) + Ma l m * E m * X (own l) * Sex l (own m) / 2 + 0
    · ring
  simp only [← Gr1.eq_1] at h1
  --> h1 : ∑ x ∈ range nX, X x * (∑ p ∈ range nZ, Z1 x p * (ip (G p)) f + ∑ a ∈ range nPh, (∑ b ∈ range nB, Phi a b * Res1 x (Bi b)) * (ip (dual a)) f - ∑ x_1 ∈ range nX, Gr1 x x_1 / (4 * KA3) * X x_1) ≤ …
  simp only [e2, FM, map_sub, map_smul, map_sum, evo_kb, smul_eq_mul, hE, hX, mul_add, mul_sub, sum_add_distrib, sum_sub_distrib] at h1 e4 ⊢
  --> h1 : ∑ x ∈ range nX, X x * … + ∑ x ∈ range nX, X x * … - ∑ x ∈ range nX, X x * … ≤ …
  --> e4 : ∑ x ∈ range nM, E x * ∑ l ∈ range nM, Kee x l * E l + ∑ x ∈ range nM, E x * ∑ l ∈ range nM, kex x l * X (own l) + ∑ x ∈ range nM, ∑ l ∈ range nM, X (own x) * (-Mah x l * See x l / 2 * X (own l)) + ∑ x ∈ range nM, E x ^ 2 / (4 * Mw x) = …
  --> ⊢ (long)
  simp only [← sum_mul _ _ (ip (dual _) f)] at h2
  --> h2 : … ≤ … + ∑ x ∈ range nPh, (∑ i ∈ range nM, MPh i x * E i) * (ip (dual x)) f + … + KA2 * (ip (rr f)) (rr f)
  --> ⊢ (long)
  linarith

lemma lr_bound (F : Facts) {s s'} {ψ : V 46} (h : St s s' ψ) :
    ip ψ (LL gH ψ) - EH + 1 / 2 * gt s s' ψ FM - 23 * (CE * √MU2) ≤ 1 / 2 * VV (er √MU2) ψ := by
  have := modes h (hσ := F.size.1) (RK.sum (range nT) Hh fun j hj => (F.pot.2.2 j (mem_range.1 hj)).imp id (RK_G F.size.1)) nM
    (fun m => lm (Mx (own m))) (fun m => lm (Me m)) (fun m => lm (Mg m)) (fun m => ∑ k ∈ range nL, Mg m k • dA (oM + k))
    (fun m => (lt_or_ge m nM).imp (fun hm => RK.sum _ _ fun k hk => (F.Msize.2.1 m hm k (mem_range.1 hk)).imp id (RK_G F.size.1)) id) Mt Ma
    (by simp only [bil, TT_dA]; /-> ⊢ psd nM fun m l => (Ma m l + if m = l then Mt m * Mt m + Mt m else 0) - (∑ r ∈ range nM, Ma r m * Ma r l + (∑ x ∈ range nL, Mg m x * ∑ x_1 ∈ range nL, Mg l x_1 * xrk (oM + x) (oM + x_1)) / (2 * π)) -/ exact F.Mpsd)
  --> this : 2 * (ip ψ) ((LL (∑ i ∈ range nT, Hh i • G (Ti i))) ψ) - (TT (∑ i ∈ range nT, Hh i • dA (Ti i))) (∑ i ∈ range nT, Hh i • dA (Ti i)) / (2 * π) + (gt s s' ψ) (2 • ∑ m ∈ range nM, ((kb ((ml (lm (Mg m))) (lm (Me m)))) (lm (Mx (own m))) - (kb ((ml (lm (Mg m))) (lm (Mx (own m))))) (lm (Me m))) - modeOp nM (fun m => lm (Mx (own m))) (fun m => lm (Me m)) Mt Ma) ≤ ∑ i, ∑ j, WW (cl (SIG + SIG)) ψ i j
  rw [← FM, ← gH, show cl (SIG + SIG) = er √MU2 by funext d; simp [cl, MU2]] at this
  --> this : 2 * (ip ψ) ((LL gH) ψ) - … + (gt s s' ψ) FM ≤ ∑ i, ∑ j, WW (er √MU2) ψ i j
  have d : ∀ i, WW (er √MU2) ψ i i = CE * √MU2 := fun i => by simp only [WW, d2_self, er_d0]; /-> i : Fin 46  ⊢ ∫ (x : Fin 46 → Space), ψ.f x ^ 2 * (2 / √π * √MU2) = CE * √MU2 -/ exact (lf_const h.n _).2
  have e : EH = (∑ i ∈ range nT, Hh i * ∑ j ∈ range nT, Hh j * xrk (Ti i) (Ti j)) / (4 * π) := by
    rw [EH]; congr 2; ext i; /-> i : ℕ  ⊢ (if Hh i = 0 then 0 else …) = Hh i * ∑ j ∈ range nT, Hh j * xrk (Ti i) (Ti j) -/ split_ifs with z <;> simp [z]
  simp only [bil, TT_dA] at this
  --> this : 2 * (ip ψ) ((LL gH) ψ) - (∑ x ∈ range nT, Hh x * ∑ x_1 ∈ range nT, Hh x_1 * xrk (Ti x) (Ti x_1)) / (2 * π) + (gt s s' ψ) FM ≤ ∑ i, ∑ j, WW (er √MU2) ψ i j
  simp only [VV, sum_erase_eq_sub (mem_univ _), sum_sub_distrib, d, sum_const, card_univ, Fintype.card_fin, nsmul_eq_mul, e]
  --> ⊢ (ip ψ) ((LL gH) ψ) - (∑ i ∈ range nT, Hh i * ∑ j ∈ range nT, Hh j * xrk (Ti i) (Ti j)) / (4 * π) + 1 / 2 * (gt s s' ψ) FM - 23 * (CE * √MU2) ≤ 1 / 2 * (∑ x, ∑ j, WW (er √MU2) ψ x j - ↑46 * (CE * √MU2))
  push_cast; /-> ⊢ … ≤ 1 / 2 * (∑ x, ∑ j, WW (er √MU2) ψ x j - 46 * (CE * √MU2)) -/ linear_combination this / 2

end Q
end

noncomputable section
namespace Q
open MeasureTheory Finset Function Real Numerics

lemma Om_mono (F : Facts) : Monotone xOm := fun d e h => sum_le_sum fun j hj => by
  --> ⊢ Ow j * rexp (-(Og j * d)) ≤ Ow j * rexp (-(Og j * e))
  have k := (F.Om.2.2.1 j (mem_range.1 hj)).1
  --> k : Ow j * Og j ≤ 0
  rcases mul_nonpos_iff.1 k with ⟨a, b⟩ | ⟨a, b⟩
  --> a : 0 ≤ Ow j;  b : Og j ≤ 0
  · exact mul_le_mul_of_nonneg_left (exp_le_exp.2 (by nlinarith)) a
  --> a : Ow j ≤ 0;  b : 0 ≤ Og j
  · exact mul_le_mul_of_nonpos_left (exp_le_exp.2 (by nlinarith)) a
lemma Om_pos (F : Facts) (d) (h : 0 ≤ d) : 0 < xOm d := F.Om.2.1.trans_le (Om_mono F h)
lemma bv_Om (F : Facts) : Bv fun d => (xOm d)⁻¹ :=
  ⟨by unfold xOm d2; fun_prop, (xOm 0)⁻¹, (inv_pos.2 F.Om.2.1).le, fun x => by
    --> ⊢ |(fun x => (fun d => (xOm d)⁻¹) (d2 x.1.ofLp x.2.ofLp)) x| ≤ (xOm 0)⁻¹
    rw [abs_of_pos (inv_pos.2 (Om_pos F _ (d2_nn _ _)))]; /-> ⊢ (xOm (d2 x.1.ofLp x.2.ofLp))⁻¹ ≤ (xOm 0)⁻¹ -/ exact inv_anti₀ F.Om.2.1 (Om_mono F (d2_nn _ _))⟩
lemma split_ok (F : Facts) {d} (hd : 0 < d) : er √MU2 d + (xOm d)⁻¹ - DE ≤ 1 / √d := by
  obtain ⟨s, -, -, h1, h2⟩ := F.Om
  --> s : 0 < OST;  h1 : 1 / xOm ((↑nOr * OST) ^ 2) ≤ DE
  --> h2 : ∀ k < nOr, xer MU2 ((↑k * OST) ^ 2) + 1 / xOm ((↑k * OST) ^ 2) ≤ 1 / ((↑k + 1) * OST) + DE
  have e := er_le hd (sqrt_nonneg MU2)
  --> e : er (√MU2) d ≤ 1 / √d
  obtain ⟨r, hr, rfl, q⟩ := ex_sq hd
  --> r : ℝ;  hr : 0 < r;  hd : 0 < r ^ 2;  e : er (√MU2) (r ^ 2) ≤ 1 / √(r ^ 2);  q : √(r ^ 2) = r
  --> ⊢ er (√MU2) (r ^ 2) + (xOm (r ^ 2))⁻¹ - DE ≤ 1 / √(r ^ 2)
  rw [q] at e ⊢
  --> e : er (√MU2) (r ^ 2) ≤ 1 / r  ⊢ er (√MU2) (r ^ 2) + (xOm (r ^ 2))⁻¹ - DE ≤ 1 / r
  have m : ∀ k : ℕ, k * OST ≤ r → (xOm (r ^ 2))⁻¹ ≤ 1 / xOm ((k * OST) ^ 2) := fun k h => by
    --> k : ℕ;  h : ↑k * OST ≤ r  ⊢ (xOm (r ^ 2))⁻¹ ≤ 1 / xOm ((↑k * OST) ^ 2)
    rw [one_div]; /-> ⊢ (xOm (r ^ 2))⁻¹ ≤ (xOm ((↑k * OST) ^ 2))⁻¹ -/ exact inv_anti₀ (Om_pos F _ (sq_nonneg _)) (Om_mono F (by gcongr))
  rcases le_or_gt (nOr * OST) r with h | h
  --> h : ↑nOr * OST ≤ r
  · linarith [m _ h]
  --> h : r < ↑nOr * OST
  have a : ⌊r / OST⌋₊ * OST ≤ r := (le_div_iff₀ s).1 (Nat.floor_le (by positivity))
  have b := one_div_le_one_div_of_le hr ((div_lt_iff₀ s).1 (Nat.lt_floor_add_one (r / OST))).le
  --> b : 1 / ((↑⌊r / OST⌋₊ + 1) * OST) ≤ 1 / r
  have c := h2 ⌊r / OST⌋₊ ((Nat.floor_lt (by positivity)).2 ((div_lt_iff₀ s).2 h))
  --> c : xer MU2 ((↑⌊r / OST⌋₊ * OST) ^ 2) + 1 / xOm ((↑⌊r / OST⌋₊ * OST) ^ 2) ≤ 1 / ((↑⌊r / OST⌋₊ + 1) * OST) + DE
  rw [xer_eq (by have := F.size.1; unfold MU2; positivity)] at c
  --> c : er (√MU2) ((↑⌊r / OST⌋₊ * OST) ^ 2) + 1 / xOm ((↑⌊r / OST⌋₊ * OST) ^ 2) ≤ 1 / ((↑⌊r / OST⌋₊ + 1) * OST) + DE
  linarith [m _ a, er_anti (show (⌊r / OST⌋₊ * OST) ^ 2 ≤ r ^ 2 by gcongr) (sqrt_nonneg MU2)]

def lb (b : ℕ) (v : ℕ → ℝ) : A := ∑ a ∈ range (BL b), v a • fn (loc b a)
def tt (b i : ℕ) : A := lb b (Bt b i)
lemma SDu_eq (p a) : ip (G p) (dual a) = SDu p a := by simp [dual, SDu, SS_eq]
lemma SF_eq (p q) : ip (fn p) (fn q) = SF p q := by
  unfold fn SF; split_ifs
  --> h✝¹ : p < nP;  h✝ : q < nP  ⊢ (ip (G p)) (G q) = SS p q
  exacts [SS_eq _ _, SDu_eq _ _, (ip_comm _ _).trans (SDu_eq _ _), by rw [dual]; /-> h✝¹ : ¬p < nP;  h✝ : ¬q < nP  ⊢ (ip (∑ p_1 ∈ range nP, Dual (p - nP) p_1 • G p_1)) (dual (q - nP)) = ∑ b ∈ range nP, Dual (p - nP) b * SDu b (q - nP) -/ simp [SDu_eq]]
lemma lb_lb (b u v) : ip (lb b u) (lb b v) = ∑ a ∈ range (BL b), u a * ∑ c ∈ range (BL b), v c * BS b a c := by simp only [lb, bil, SF_eq, BS]
lemma lb_add (b) (u v : ℕ → ℝ) : lb b (fun a => u a + v a) = lb b u + lb b v := by simp only [lb, add_smul, sum_add_distrib]
lemma lb_sub (b) (u v : ℕ → ℝ) : lb b (fun a => u a - v a) = lb b u - lb b v := by simp only [lb, sub_smul, sum_sub_distrib]
lemma lb_mul (b) (c : ℝ) (v : ℕ → ℝ) : lb b (fun a => c * v a) = c • lb b v := by simp only [lb, mul_smul, smul_sum]
lemma lb_sum (b) (s : Finset ℕ) (v : ℕ → ℕ → ℝ) : lb b (fun a => ∑ i ∈ s, v i a) = ∑ i ∈ s, lb b (v i) := by simp only [lb, sum_smul]; /-> ⊢ ∑ x ∈ range (BL b), ∑ i ∈ s, v i x • fn (loc b x) = ∑ i ∈ s, ∑ a ∈ range (BL b), v i a • fn (loc b a) -/ exact sum_comm

lemma om_1 (n ω γ a b c d) : om n ω γ a b c d = om n ω γ b a d c := by
  rw [om, om, ov_comm a, ov_comm c, add_comm a.a, add_comm c.a, a.mul_comm, c.mul_comm]
lemma om_2 (n ω γ a b c d) : om n ω γ a b c d = om n ω γ c d a b := by rw [om, om, red_comm, d2_comm, mul_comm (ov a b)]
lemma xom_eq (a b c d) : xom a b c d = om nO Ow Og (pr a) (pr b) (pr c) (pr d) := by
  simp only [xom, om, SS, xov_eq, xgk, cub_eq, ← sq3_d2]; rfl
lemma by_tb (F : Facts) (f : ℕ → ℕ → ℝ) : ∑ t ∈ range nTT, f (Tb t) (t - Bo (Tb t)) = ∑ b ∈ range nBl, ∑ i ∈ range (BT b), f b i := by
  rw [sum_blocks F.Bo.1 F.Bo.2.1 fun i hi => (F.Bo.2.2 i hi).1]
  --> ⊢ ∑ i ∈ range nBl, ∑ j ∈ range (BT i), f (Tb (Bo i + j)) (Bo i + j - Bo (Tb (Bo i + j))) = …
  exact sum_congr rfl fun i hi => sum_congr rfl fun j hj => by rw [(F.Bo.2.2 i (mem_range.1 hi)).2 j (mem_range.1 hj), Nat.add_sub_cancel_left]
lemma Tb_lt (F : Facts) {m} (h : m ∈ range nTT) : Tb m < nBl := by
  have := by_tb F fun i _ => if i < nBl then 0 else 1
  --> this : (∑ t ∈ range nTT, if Tb t < nBl then 0 else 1) = ∑ b ∈ range nBl, ∑ i ∈ range (BT b), if b < nBl then 0 else 1
  rw [sum_eq_zero (s := range nBl) fun i hi => by simp [mem_range.1 hi], sum_eq_zero_iff_of_nonneg fun _ _ => by positivity] at this
  --> this : ∀ i ∈ range nTT, (if Tb i < nBl then 0 else 1) = 0
  simpa using this m h
def GK (k b i : ℕ) : A2 := ∑ j ∈ range (Sn b), BC b i j • tn (G (Sq (So b + j) k)) (G (Sq (So b + j) (1 - k)))
lemma GK_OI (F : Facts) {s t} (hs : s ∈ range nTT) (ht : t ∈ range nTT) (k l m : ℕ) (hk : k < 2) (hl : l < 2) (hm : m = (k + l) % 2) :
    OI xOm (GK k (Tb s) (s - Bo (Tb s))) (GK l (Tb t) (t - Bo (Tb t))) (OM2 m s t) := by
  refine OI.sum _ _ fun i hi => OI.sum' _ _ fun j hj => ?_
  --> i : ℕ;  hi : i ∈ range (Sn (Tb s));  j : ℕ;  hj : j ∈ range (Sn (Tb t))
  --> ⊢ OI xOm (tn (G (Sq (So (Tb s) + i) k)) (G (Sq (So (Tb s) + i) (1 - k)))) (tn (G (Sq (So (Tb t) + j) l)) (G (Sq (So (Tb t) + j) (1 - l)))) (OM0 m (max (So (Tb s) + i) (So (Tb t) + j)) (min (So (Tb s) + i) (So (Tb t) + j)))
  have a := fun k h => (F.Sa _ (Tb_lt F hs) i (mem_range.1 hi) k h).2.2.2
  --> a : ∀ k < 2, AMIN ≤ pa (Sq (So (Tb s) + i) k)
  have b := fun k h => (F.Sa _ (Tb_lt F ht) j (mem_range.1 hj) k h).2.2.2
  --> b : ∀ k < 2, AMIN ≤ pa (Sq (So (Tb t) + j) k)
  generalize So (Tb s) + i = u at *; generalize So (Tb t) + j = v at *
  --> u : ℕ;  a : ∀ k < 2, AMIN ≤ pa (Sq u k);  v : ℕ;  b : ∀ k < 2, AMIN ≤ pa (Sq v k)
  --> ⊢ OI xOm (tn (G (Sq u k)) (G (Sq u (1 - k)))) (tn (G (Sq v l)) (G (Sq v (1 - l)))) (OM0 m (max u v) (min u v))
  refine Lf.congr (OI_gs nO Ow Og (fun j h => (F.Om.2.2.1 j h).2) (a := pr (Sq u k)) (b := pr (Sq v l)) (c := pr (Sq u (1 - k))) (d := pr (Sq v (1 - l)))
    (a k hk) (b l hl) (a _ (by omega)) (b _ (by omega))) (fun _ => rfl) ?_
  --> ⊢ om nO Ow Og (pr (Sq u k)) (pr (Sq v l)) (pr (Sq u (1 - k))) (pr (Sq v (1 - l))) = OM0 m (max u v) (min u v)
  rw [OM0, symm_tab fun s t => xom (Sq s 0) (Sq t m) (Sq s 1) (Sq t (1 - m))] <;> simp only [xom_eq]
  --> ⊢ … = om nO Ow Og (pr (Sq u 0)) (pr (Sq v m)) (pr (Sq u 1)) (pr (Sq v (1 - m)))
  · subst hm; interval_cases k <;> interval_cases l
    --> hk hl : 0 < 2
    --> ⊢ om nO Ow Og (pr (Sq u 0)) (pr (Sq v 0)) (pr (Sq u (1 - 0))) (pr (Sq v (1 - 0))) = om nO Ow Og (pr (Sq u 0)) (pr (Sq v ((0 + 0) % 2))) (pr (Sq u 1)) (pr (Sq v (1 - (0 + 0) % 2)))
    exacts [rfl, rfl, om_2 .., om_2 ..]
  --> ⊢ ∀ (i j : ℕ), om nO Ow Og (pr (Sq i 0)) (pr (Sq j m)) (pr (Sq i 1)) (pr (Sq j (1 - m))) = om nO Ow Og (pr (Sq j 0)) (pr (Sq i m)) (pr (Sq j 1)) (pr (Sq i (1 - m)))
  · intro i j; have : m < 2 := by omega
    --> hi : i✝ ∈ range (Sn (Tb s));  hj : j✝ ∈ range (Sn (Tb t))
    clear hm; interval_cases m
    --> this : 0 < 2
    --> ⊢ om nO Ow Og (pr (Sq i 0)) (pr (Sq j 0)) (pr (Sq i 1)) (pr (Sq j (1 - 0))) = om nO Ow Og (pr (Sq j 0)) (pr (Sq i 0)) (pr (Sq j 1)) (pr (Sq i (1 - 0)))
    exacts [om_1 .., (om_1 ..).trans (om_2 ..)]

def Dblk (ψ : V 46) (b : ℕ) : ℝ := ∑ i ∈ range (BT b), (2 * ∑ j ∈ range (Sn b), BC b i j * DD ψ (tt b 0) (tt b i) (G (Sq (So b + j) 0)) (G (Sq (So b + j) 1))
  - ∑ j ∈ range (BT b), (BR 0 b i j * DD ψ (tt b 0) (tt b i) (tt b 0) (tt b j) + BR 1 b i j * DD ψ (tt b 0) (tt b i) (tt b j) (tt b 0)))
lemma sr_step1 (F : Facts) (ψ : V 46) : 2 * ∑ b ∈ range nBl, Dblk ψ b ≤ VV (fun d => (xOm d)⁻¹) ψ := by
  let x := fun s => tt (Tb s) 0
  let y := fun s => tt (Tb s) (s - Bo (Tb s))
  have g : ∀ a c k b i, L2 ψ (fun F => ip (tn a c) F * ip (GK k b i) F) (∑ j ∈ range (Sn b), BC b i j * DD ψ a c (G (Sq (So b + j) k)) (G (Sq (So b + j) (1 - k)))) := fun a c k b i => by
    --> a c : DS Space;  k b i : ℕ
    --> ⊢ L2 ψ (fun F => (ip (tn a c)) F * (ip (GK k b i)) F) (∑ j ∈ range (Sn b), BC b i j * ((DD ψ a c) (G (Sq (So b + j) k))) (G (Sq (So b + j) (1 - k))))
    simp only [GK, LinearMap.map_sum₂, LinearMap.map_smul₂, smul_eq_mul, mul_sum, mul_left_comm (ip (tn a c) _)]
    --> ⊢ L2 ψ (fun F => ∑ x ∈ range (Sn b), BC b i x * ((ip (tn a c)) F * (ip (tn (G (Sq (So b + x) k)) (G (Sq (So b + x) (1 - k))))) F)) …
    exact L2.sum _ fun j => (l2_DD ψ _ _ _ _).mul _
  have L := L2.sum (range nTT) fun s => (((g (x s) (y s) 0 (Tb s) (s - Bo (Tb s))).add (g (y s) (x s) 1 (Tb s) (s - Bo (Tb s)))).mul 2).sub
    (L2.sum (range nTT) fun t => (((l2_DD ψ (x s) (y s) (x t) (y t)).add (l2_DD ψ (y s) (x s) (y t) (x t))).mul (OMB 0 s t)).add
      (((l2_DD ψ (x s) (y s) (y t) (x t)).add (l2_DD ψ (y s) (x s) (x t) (y t))).mul (OMB 1 s t)))
  refine le_trans (le_of_eq ?_) (L.le (l2_VV (bv_Om F) ψ) fun i j ne z => ?_)
  · simp only [Dblk]; rw [← by_tb F, mul_sum]; refine sum_congr rfl fun s hs => ?_
    --> s : ℕ;  hs : s ∈ range nTT  ⊢ (long)
    simp only [DD_swap (y s) (x s)]; simp only [x, y, OMB]
    have hb := Tb_lt F hs
    --> hb : Tb s < nBl  ⊢ (long)
    generalize s - Bo (Tb s) = i; generalize Tb s = b at *
    --> i b : ℕ;  hb : b < nBl  ⊢ (long)
    have := by_tb F fun c j => if b = c then 2 * (BR 0 b i j * DD ψ (tt b 0) (tt b i) (tt b 0) (tt b j) + BR 1 b i j * DD ψ (tt b 0) (tt b i) (tt b j) (tt b 0)) else 0
    simp only [sum_ite_irrel, sum_const_zero, sum_ite_eq, mem_range, hb, if_true, ← mul_sum] at this
    --> this : (∑ t ∈ range nTT, if b = Tb t then 2 * (BR 0 b i (t - Bo (Tb t)) * ((DD ψ (tt b 0) (tt b i)) (tt b 0)) (tt b (t - Bo (Tb t))) + BR 1 b i (t - Bo (Tb t)) * ((DD ψ (tt b 0) (tt b i)) (tt b (t - Bo (Tb t)))) (tt b 0)) else 0) = 2 * ∑ i_1 ∈ range (BT b), (BR 0 b i i_1 * ((DD ψ (tt b 0) (tt b i)) (tt b 0)) (tt b i_1) + BR 1 b i i_1 * ((DD ψ (tt b 0) (tt b i)) (tt b i_1)) (tt b 0))
    --> ⊢ (long)
    rw [mul_sub, ← this]; congr 1
    --> ⊢ 2 * (2 * ∑ j ∈ range (Sn b), BC b i j * ((DD ψ (tt b 0) (tt b i)) (G (Sq (So b + j) 0))) (G (Sq (So b + j) 1))) = 2 * (∑ x ∈ range (Sn b), BC b i x * ((DD ψ (tt b 0) (tt b i)) (G (Sq (So b + x) 0))) (G (Sq (So b + x) (1 - 0))) + ∑ x ∈ range (Sn b), BC b i x * ((DD ψ (tt b 0) (tt b i)) (G (Sq (So b + x) (1 - 1)))) (G (Sq (So b + x) 1)))
    · simp only [Nat.sub_zero, Nat.sub_self]; /-> ⊢ … = 2 * (∑ x ∈ range (Sn b), BC b i x * … (G (Sq (So b + x) 1)) + ∑ x ∈ range (Sn b), BC b i x * ((DD ψ (tt b 0) (tt b i)) (G (Sq (So b + x) 0))) (G (Sq (So b + x) 1))) -/ ring
    refine sum_congr rfl fun t _ => ?_
    --> t : ℕ;  x✝ : t ∈ range nTT  ⊢ (long)
    split_ifs with e
    --> e : b = Tb t  ⊢ (long)
    · rw [← e]; ring
    --> e : ¬b = Tb t
    --> ⊢ 0 = 0 * (((DD ψ (tt b 0) (tt b i)) (tt (Tb t) 0)) (tt (Tb t) (t - Bo (Tb t))) + ((DD ψ (tt b 0) (tt b i)) (tt (Tb t) 0)) (tt (Tb t) (t - Bo (Tb t)))) + 0 * (((DD ψ (tt b 0) (tt b i)) (tt (Tb t) (t - Bo (Tb t)))) (tt (Tb t) 0) + ((DD ψ (tt b 0) (tt b i)) (tt (Tb t) (t - Bo (Tb t)))) (tt (Tb t) 0))
    · simp
  --> i j : Fin 46;  ne : i ≠ j;  z : Fin 46 → Space  ⊢ (long)
  generalize sl2 ne z ψ = Ψ
  --> Ψ : DS (Space × Space)  ⊢ (long)
  obtain ⟨p, hp⟩ : ∃ p : ℕ → ℝ, ∀ s, ip (tn (x s) (y s)) Ψ = p s := ⟨_, fun _ => rfl⟩
  obtain ⟨q, hq⟩ : ∃ p : ℕ → ℝ, ∀ s, ip (tn (y s) (x s)) Ψ = p s := ⟨_, fun _ => rfl⟩
  have o := fun (p q : ℕ → ℝ) k l m a b c => OI.sum (range nTT) p fun s hs => OI.sum' (range nTT) q fun t ht => GK_OI F hs ht k l m a b c
  --> o : ∀ (p q : ℕ → ℝ) (k l m : ℕ), k < 2 → l < 2 → m = (k + l) % 2 → OI xOm (∑ i ∈ range nTT, p i • GK k (Tb i) (i - Bo (Tb i))) (∑ i ∈ range nTT, q i • GK l (Tb i) (i - Bo (Tb i))) (∑ i ∈ range nTT, p i * ∑ i_1 ∈ range nTT, q i_1 * OM2 m i i_1)
  --> ⊢ (long)
  have h := baz (Om_pos F) (bv_Om F) (((o p p 0 0 0 two_pos two_pos rfl).add (o q p 1 0 1 one_lt_two two_pos rfl)).symm.add
    ((o p q 0 1 1 two_pos one_lt_two rfl).add (o q q 1 1 0 one_lt_two one_lt_two rfl)).symm) Ψ
  refine le_trans ?_ h
  simp only [hp, hq]; rw [sum_sub_distrib]; refine sub_le_sub (by simp [← mul_sum, sum_add_distrib]) ?_
  --> ⊢ ∑ i ∈ range nTT, p i * ∑ i_1 ∈ range nTT, p i_1 * OM2 0 i i_1 + ∑ i ∈ range nTT, q i * ∑ i_1 ∈ range nTT, p i_1 * OM2 1 i i_1 + (∑ i ∈ range nTT, p i * ∑ i_1 ∈ range nTT, q i_1 * OM2 1 i i_1 + ∑ i ∈ range nTT, q i * ∑ i_1 ∈ range nTT, q i_1 * OM2 0 i i_1) ≤ ∑ x ∈ range nTT, ∑ x_1 ∈ range nTT, (OMB 0 x x_1 * (p x * p x_1 + q x * q x_1) + OMB 1 x x_1 * (p x * q x_1 + q x * p x_1))
  have := div_nonneg (add_nonneg (F.Bpsd.1 fun s => p s + q s) (F.Bpsd.2 fun s => p s - q s)) zero_le_two
  --> this : 0 ≤ (∑ i ∈ range nTT, ∑ j ∈ range nTT, (p i + q i) * (fun s t => OMB 0 s t - OM2 0 s t + (OMB 1 s t - OM2 1 s t)) i j * (p j + q j) + ∑ i ∈ range nTT, ∑ j ∈ range nTT, (p i - q i) * (fun s t => OMB 0 s t - OM2 0 s t - (OMB 1 s t - OM2 1 s t)) i j * (p j - q j)) / 2
  rw [← sub_nonneg]; refine this.trans (le_of_eq ?_)
  simp only [mul_sum, ← sum_add_distrib, ← sum_sub_distrib, sum_div]
  --> ⊢ ∑ x ∈ range nTT, ∑ i ∈ range nTT, ((p x + q x) * (OMB 0 x i - OM2 0 x i + (OMB 1 x i - OM2 1 x i)) * (p i + q i) + (p x - q x) * (OMB 0 x i - OM2 0 x i - (OMB 1 x i - OM2 1 x i)) * (p i - q i)) / 2 = ∑ x ∈ range nTT, ∑ x_1 ∈ range nTT, (… + … - (p x * (p x_1 * OM2 0 x x_1) + q x * (p x_1 * OM2 1 x x_1) + (p x * (q x_1 * OM2 1 x x_1) + q x * (q x_1 * OM2 0 x x_1))))
  exact sum_congr rfl fun _ _ => sum_congr rfl fun _ _ => by ring

def rowOp2 (n : ℕ) (t z : ℕ → A) (ξ : A) (c0 θ0 ω : ℝ) (p c θ : ℕ → ℝ) : Oc :=
  ∑ i ∈ range n, ((1 + sg i) • (c0 • kb (t i) (z i) + c i • kb (t 0) ξ - (c0 * c i) • one - (p i / 2) • (el (t i) (z i) (c i) (θ i) + ω • cm (t i) (z i) (t i) (z i)))
    - (sg i * ip (t 0) (z i)) • kb (t i) ξ
    - ∑ j ∈ range n, ((1 - ω) * (1 + sg i * sg j) / 2) • (ip (z i) (z j) • kb (t i) (t j) - ip (t i) (t j) • kb (z i) (z j)))
  - (1 / 2 : ℝ) • el (t 0) ξ c0 θ0
lemma row_one {s s'} {ψ : V 46} (h : St s s' ψ) (x t z ξ : A) (c0 θ0 p c θ : ℝ) (i) (e : i = 0 → t = x) (h0 : 0 ≤ θ0 ∧ θ0 ≤ 1) (h1 : 0 < p ∧ 0 ≤ θ ∧ θ ≤ 1) :
    gt s s' ψ ((1 + sg i) • (c0 • kb t z + c • kb x ξ - (c0 * c) • one - (p / 2) • (el t z c θ + cm t z t z)) - (sg i * ip x z) • kb t ξ)
    - (1 + sg i) / p * (1 / 2 * gt s s' ψ (el x ξ c0 θ0)) ≤ DD ψ x t ξ z := by
  have k : ∀ {s s'}, Anti s ψ → Anti s' ψ → c0 * ga s' ψ (t ⊗ₜ z) + c * ga s ψ (x ⊗ₜ ξ) - c0 * c - p / 2 * (gc s' ψ (el t z c θ) + gc s' ψ (cm t z t z))
      - gc s ψ (el x ξ c0 θ0) / (2 * p) ≤ ip (EE s' z t ψ) (EE s x ξ ψ) := fun {s s'} a b => by
    --> h : St s✝ s'✝ ψ;  a : Anti s ψ;  b : Anti s' ψ
    --> ⊢ c0 * (ga s' ψ) (t ⊗ₜ[ℝ] z) + c * (ga s ψ) (x ⊗ₜ[ℝ] ξ) - c0 * c - p / 2 * ((gc s' ψ) (el t z c θ) + (gc s' ψ) (cm t z t z)) - (gc s ψ) (el x ξ c0 θ0) / (2 * p) ≤ (ip ((((EE s') z) t) ψ)) ((((EE s) x) ξ) ψ)
    have hp := h1.1
    --> hp : 0 < p
    have a1 := el_bound a h.n x ξ c0 θ0 h0
    --> a1 : (ip ((((EE s) x) ξ) ψ - c0 • ψ)) ((((EE s) x) ξ) ψ - c0 • ψ) ≤ (gc s ψ) (el x ξ c0 θ0)
    have a2 := mul_le_mul_of_nonneg_left (el_bound b h.n t z c θ h1.2) (sq_nonneg p)
    --> a2 : p ^ 2 * (ip ((((EE s') t) z) ψ - c • ψ)) ((((EE s') t) z) ψ - c • ψ) ≤ p ^ 2 * (gc s' ψ) (el t z c θ)
    have a3 := ip_nn (p • (EE s' z t ψ - c • ψ) + (EE s x ξ ψ - c0 • ψ))
    --> a3 : 0 ≤ (ip (p • ((((EE s') z) t) ψ - c • ψ) + ((((EE s) x) ξ) ψ - c0 • ψ))) (p • ((((EE s') z) t) ψ - c • ψ) + ((((EE s) x) ξ) ψ - c0 • ψ))
    simp only [cm, map_add, map_sub, map_smul, LinearMap.add_apply, LinearMap.sub_apply, LinearMap.smul_apply, smul_eq_mul, ip_EE, EE_ip, h.n, gc_kb,
      r_comm s' ψ t z t z, ga_comm z t, ip_comm (EE s x ξ ψ) (EE s' z t ψ)] at a1 a2 a3 ⊢
    --> a1 : (ip ((((EE s) x) ξ) ψ)) ((((EE s) x) ξ) ψ) - c0 * (ga s ψ) (x ⊗ₜ[ℝ] ξ) - c0 * ((ga s ψ) (x ⊗ₜ[ℝ] ξ) - c0 * 1) ≤ (gc s ψ) (el x ξ c0 θ0)
    --> a2 : p ^ 2 * ((ip ((((EE s') t) z) ψ)) ((((EE s') t) z) ψ) - c * (ga s' ψ) (t ⊗ₜ[ℝ] z) - c * ((ga s' ψ) (t ⊗ₜ[ℝ] z) - c * 1)) ≤ p ^ 2 * (gc s' ψ) (el t z c θ)
    --> ⊢ … - p / 2 * ((gc s' ψ) (el t z c θ) + ((ip z) z * (ga s' ψ) (t ⊗ₜ[ℝ] t) - (ip t) t * (ga s' ψ) (z ⊗ₜ[ℝ] z))) - (gc s ψ) (el x ξ c0 θ0) / (2 * p) ≤ …
    field_simp; /-> ⊢ p * ((… - c0 * c) * 2 - p * …) - (gc s ψ) (el x ξ c0 θ0) ≤ p * 2 * … -/ linarith
  have k1 := k h.a h.b; have k2 := k h.b h.a
  --> k1 : c0 * (ga s' ψ) (t ⊗ₜ[ℝ] z) + c * (ga s ψ) (x ⊗ₜ[ℝ] ξ) - c0 * c - p / 2 * ((gc s' ψ) (el t z c θ) + (gc s' ψ) (cm t z t z)) - (gc s ψ) (el x ξ c0 θ0) / (2 * p) ≤ (ip ((((EE s') z) t) ψ)) ((((EE s) x) ξ) ψ)
  --> k2 : c0 * (ga s ψ) (t ⊗ₜ[ℝ] z) + c * (ga s' ψ) (x ⊗ₜ[ℝ] ξ) - c0 * c - p / 2 * ((gc s ψ) (el t z c θ) + (gc s ψ) (cm t z t z)) - (gc s' ψ) (el x ξ c0 θ0) / (2 * p) ≤ (ip ((((EE s) z) t) ψ)) ((((EE s') x) ξ) ψ)
  unfold sg; split_ifs with z0
  --> z0 : i = 0
  --> ⊢ (gt s s' ψ) ((1 + 0) • … - (0 * (ip x) z) • (kb t) ξ) - (1 + 0) / p * … ≤ ((DD ψ x t) ξ) z
  · obtain rfl := e z0
    --> e : i = 0 → t = t
    --> k : ∀ {s s' : Finset (Fin 46)}, Anti s ψ → Anti s' ψ → c0 * (ga s' ψ) (t ⊗ₜ[ℝ] z) + c * (ga s ψ) (t ⊗ₜ[ℝ] ξ) - c0 * c - … - (gc s ψ) (el t ξ c0 θ0) / (2 * p) ≤ (ip ((((EE s') z) t) ψ)) ((((EE s) t) ξ) ψ)
    --> k1 : c0 * (ga s' ψ) (t ⊗ₜ[ℝ] z) + c * (ga s ψ) (t ⊗ₜ[ℝ] ξ) - c0 * c - … - (gc s ψ) (el t ξ c0 θ0) / (2 * p) ≤ (ip ((((EE s') z) t) ψ)) ((((EE s) t) ξ) ψ)
    --> k2 : c0 * (ga s ψ) (t ⊗ₜ[ℝ] z) + c * (ga s' ψ) (t ⊗ₜ[ℝ] ξ) - c0 * c - … - (gc s' ψ) (el t ξ c0 θ0) / (2 * p) ≤ (ip ((((EE s) z) t) ψ)) ((((EE s') t) ξ) ψ)
    --> ⊢ (gt s s' ψ) ((1 + 0) • (c0 • (kb t) z + c • (kb t) ξ - (c0 * c) • one - (p / 2) • (el t z c θ + cm t z t z)) - (0 * (ip t) z) • (kb t) ξ) - (1 + 0) / p * (1 / 2 * (gt s s' ψ) (el t ξ c0 θ0)) ≤ ((DD ψ t t) ξ) z
    simp only [DD_def, gt_def, h.EE, h.ga, map_add, map_sub, map_smul, LinearMap.add_apply, smul_eq_mul, gc_kb, gc_one, same_zero h.a, same_zero h.b]
    linear_combination k1 + k2
  --> z0 : ¬i = 0
  --> ⊢ (gt s s' ψ) ((1 + 1) • … - (1 * (ip x) z) • (kb t) ξ) - (1 + 1) / p * … ≤ ((DD ψ x t) ξ) z
  · simp only [DD_def, gt_def, h.EE, h.ga, map_add, map_sub, map_smul, LinearMap.add_apply, smul_eq_mul, gc_kb, gc_one]
    linear_combination k1 + k2 + k h.a h.a + k h.b h.b
lemma row_bound2 {s s'} {ψ : V 46} (h : St s s' ψ) (n : ℕ) (t z : ℕ → A) (ξ : A) (c0 θ0 ω : ℝ) (p c θ : ℕ → ℝ)
    (h0 : (0 ≤ θ0 ∧ θ0 ≤ 1) ∧ 0 ≤ ω ∧ ω ≤ 1) (h1 : ∀ i < n, 0 < p i ∧ 0 ≤ θ i ∧ θ i ≤ 1) (hs : ∑ i ∈ range n, (1 + sg i) / p i ≤ 1) :
    gt s s' ψ (rowOp2 n t z ξ c0 θ0 ω p c θ) ≤ ∑ i ∈ range n, DD ψ (t 0) (t i) ξ (z i) := by
  have a := row_bound h n t z ξ c0 θ0 p c θ h0.1 h1 hs
  --> a : (gt s s' ψ) (rowOp n t z ξ c0 θ0 p c θ) ≤ ∑ i ∈ range n, ((DD ψ (t 0) (t i)) ξ) (z i)
  have b : gt s s' ψ (rowOp2 n t z ξ c0 θ0 1 p c θ) ≤ ∑ i ∈ range n, DD ψ (t 0) (t i) ξ (z i) := by
    refine le_trans ?_ (sum_le_sum fun i hi => row_one h (t 0) (t i) (z i) ξ c0 θ0 (p i) (c i) (θ i) i (congrArg t) h0.1 (h1 i (mem_range.1 hi)))
    --> ⊢ … ≤ ∑ i ∈ range n, ((gt s s' ψ) ((1 + sg i) • (c0 • (kb (t i)) (z i) + c i • (kb (t 0)) ξ - (c0 * c i) • one - (p i / 2) • (el (t i) (z i) (c i) (θ i) + cm (t i) (z i) (t i) (z i))) - (sg i * (ip (t 0)) (z i)) • (kb (t i)) ξ) - (1 + sg i) / p i * (1 / 2 * (gt s s' ψ) (el (t 0) ξ c0 θ0)))
    rw [sum_sub_distrib, ← sum_mul, rowOp2, map_sub, map_sum, map_smul]
    simp only [sub_self, zero_mul, zero_div, zero_smul, sum_const_zero, sub_zero, one_smul]
    exact sub_le_sub_left (mul_le_of_le_one_left (mul_nonneg (by norm_num) (add_nonneg ((ip_nn _).trans (el_bound h.a h.n _ _ _ _ h0.1))
      ((ip_nn _).trans (el_bound h.b h.n _ _ _ _ h0.1)))) hs) _
  have e : rowOp2 n t z ξ c0 θ0 ω p c θ = (1 - ω) • rowOp n t z ξ c0 θ0 p c θ + ω • rowOp2 n t z ξ c0 θ0 1 p c θ := by
    have k : ∀ (a b c : ℕ → Oc) (u : Oc), (∀ i, a i = (1 - ω) • b i + ω • c i) → ∑ i ∈ range n, a i - u = (1 - ω) • (∑ i ∈ range n, b i - u) + ω • (∑ i ∈ range n, c i - u) := by
      intro a b c u h; simp only [h, sum_add_distrib, ← smul_sum]; /-> a✝ : (gt s s' ψ) (rowOp n t z ξ c0 θ0 p c✝ θ) ≤ ∑ i ∈ range n, ((DD ψ (t 0) (t i)) ξ) (z i);  b✝ : (gt s s' ψ) (rowOp2 n t z ξ c0 θ0 1 p c✝ θ) ≤ ∑ i ∈ range n, ((DD ψ (t 0) (t i)) ξ) (z i);  a b c : ℕ → Oc;  u : Oc;  h : ∀ (i : ℕ), a i = (1 - ω) • b i + ω • c i  ⊢ (1 - ω) • ∑ x ∈ range n, b x + ω • ∑ x ∈ range n, c x - u = (1 - ω) • (∑ x ∈ range n, b x - u) + ω • (∑ x ∈ range n, c x - u) -/ module
    refine k _ _ _ _ fun i => ?_
    --> i : ℕ  ⊢ (long)
    simp only [mul_div_assoc, mul_smul (1 - _ : ℝ), ← smul_sum]; module
  rw [e, map_add, map_smul, map_smul, smul_eq_mul, smul_eq_mul]
  --> ⊢ (1 - ω) * (gt s s' ψ) (rowOp n t z ξ c0 θ0 p c θ) + ω * (gt s s' ψ) (rowOp2 n t z ξ c0 θ0 1 p c θ) ≤ …
  linarith [mul_le_mul_of_nonneg_left a (sub_nonneg.2 h0.2.2), mul_le_mul_of_nonneg_left b h0.2.1]

def rOp (b r : ℕ) : Oc := rowOp2 (BT b) (tt b) (fun i => lb b (Rz r i)) (lb b (Rx r)) (Rc0 r) (Rt0 r) (Rom r) (Rp r) (Rc r) (Rt r)
def dOp (a t : A) : Oc := (2 * ip a a) • kb t t + (2 * ip t t) • kb a a - (2 * ip a t) • kb a t + (ip a t * ip a t - 2 * ip a a * ip t t) • one
def xOp (a t : A) : Oc := (4 * ip a t) • kb a t - ip a a • kb t t - (2 * ip a t * ip a t) • one
def FB (b : ℕ) : Oc := ∑ r ∈ range (Rn b), rOp b (Ro b + r) + ∑ q ∈ range (BT b), (dOp (tt b 0) (lb b (Bv1 0 b q)) + xOp (tt b 0) (lb b (Bv1 1 b q)))
lemma pair_eq (B : A →ₗ[ℝ] A →ₗ[ℝ] ℝ) (b) (u v : ℕ → ℝ) :
    ∑ a ∈ range (BL b), ∑ c ∈ range (BL b), u a * v c * B (fn (loc b a)) (fn (loc b c)) = B (lb b u) (lb b v) := by
  simp only [lb, bil, mul_sum, mul_assoc]
def PM (B : A →ₗ[ℝ] A →ₗ[ℝ] ℝ) (b : ℕ) (M : ℕ → ℕ → ℝ) : ℝ := ∑ a ∈ range (BL b), ∑ c ∈ range (BL b), M a c * B (fn (loc b a)) (fn (loc b c))
lemma PM_mul (B b) (u v : ℕ → ℝ) : PM B b (fun a c => u a * v c) = B (lb b u) (lb b v) := pair_eq B b u v
lemma PM_add (B b) (u v : ℕ → ℕ → ℝ) : PM B b (fun a c => u a c + v a c) = PM B b u + PM B b v := by simp only [PM, add_mul, sum_add_distrib]
lemma PM_sub (B b) (u v : ℕ → ℕ → ℝ) : PM B b (fun a c => u a c - v a c) = PM B b u - PM B b v := by simp only [PM, sub_mul, sum_sub_distrib]
lemma PM_sum (B b) (s : Finset ℕ) (u : ℕ → ℕ → ℕ → ℝ) : PM B b (fun a c => ∑ i ∈ s, u i a c) = ∑ i ∈ s, PM B b (u i) := by
  simp only [PM, sum_mul, sum_comm (s := s)]

lemma sr_step2 (F : Facts) {s s'} {ψ : V 46} (h : St s s' ψ) {b} (hb : b < nBl) : gt s s' ψ (FB b) - Btol b ≤ Dblk ψ b := by
  have h1 := sum_le_sum (s := range (Rn b)) fun r hr => row_bound2 h (BT b) (tt b) (fun i => lb b (Rz (Ro b + r) i)) (lb b (Rx (Ro b + r))) (Rc0 (Ro b + r)) _ _ _ (Rc (Ro b + r)) _
    (F.Row b hb r (mem_range.1 hr)).2.1 (F.Row b hb r (mem_range.1 hr)).2.2.1 (F.Row b hb r (mem_range.1 hr)).2.2.2
  --> h1 : ∑ i ∈ range (Rn b), (gt s s' ψ) (rowOp2 (BT b) (tt b) (fun i_1 => lb b (Rz (Ro b + i) i_1)) (lb b (Rx (Ro b + i))) (Rc0 (Ro b + i)) (Rt0 (Ro b + i)) (Rom (Ro b + i)) (Rp (Ro b + i)) (Rc (Ro b + i)) (Rt (Ro b + i))) ≤ ∑ i ∈ range (Rn b), ∑ i_1 ∈ range (BT b), ((DD ψ (tt b 0) (tt b i_1)) (lb b (Rx (Ro b + i)))) (lb b (Rz (Ro b + i) i_1))
  have h2 := sum_le_sum (s := range (BT b)) fun q _ => add_le_add (dir_bound h (tt b 0) (lb b (Bv1 0 b q))) (ex_bound h (tt b 0) (lb b (Bv1 1 b q)))
  have h3 : -Btol b ≤ ∑ i ∈ range (BT b), PM (DD ψ (tt b 0) (tt b i)) b (Bres b i) := by
    simp only [Btol, ← sum_neg_distrib]; refine sum_le_sum fun i _ => ?_
    --> i : ℕ;  x✝ : i ∈ range (BT b)
    --> ⊢ ∑ x ∈ range (BL b), ∑ x_1 ∈ range (BL b), -(2116 * (|if i = 0 then (Bres b i x x_1 + Bres b i x_1 x) / 2 else Bres b i x x_1| * √(Btt b 0 0 * Btt b i i * (BS b x x * BS b x_1 x_1)))) ≤ …
    have : PM (DD ψ (tt b 0) (tt b i)) b (Bres b i) = PM (DD ψ (tt b 0) (tt b i)) b fun a c => if i = 0 then (Bres b i a c + Bres b i c a) / 2 else Bres b i a c := by
      split_ifs with e
      --> e : i = 0  ⊢ … = PM (DD ψ (tt b 0) (tt b i)) b fun a c => (Bres b i a c + Bres b i c a) / 2
      · subst e; simp only [PM, div_mul_eq_mul_div, ← sum_div, add_mul, sum_add_distrib]
        --> x✝ : 0 ∈ range (BT b)
        --> ⊢ ∑ a ∈ range (BL b), ∑ c ∈ range (BL b), Bres b 0 a c * ((DD ψ (tt b 0) (tt b 0)) (fn (loc b a))) (fn (loc b c)) = (∑ x ∈ range (BL b), ∑ x_1 ∈ range (BL b), Bres b 0 x x_1 * ((DD ψ (tt b 0) (tt b 0)) (fn (loc b x))) (fn (loc b x_1)) + ∑ x ∈ range (BL b), ∑ x_1 ∈ range (BL b), Bres b 0 x_1 x * ((DD ψ (tt b 0) (tt b 0)) (fn (loc b x))) (fn (loc b x_1))) / 2
        rw [sum_comm (f := fun a c => Bres b 0 c a * _), sum_congr rfl fun c _ => sum_congr rfl fun a _ =>
          congrArg (Bres b 0 c a * ·) (DD_swap (ψ := ψ) (tt b 0) (tt b 0) (fn (loc b a)) (fn (loc b c)))]; /-> ⊢ … = (… + ∑ c ∈ range (BL b), ∑ a ∈ range (BL b), Bres b 0 c a * ((DD ψ (tt b 0) (tt b 0)) (fn (loc b c))) (fn (loc b a))) / 2 -/ ring
      --> e : ¬i = 0
      --> ⊢ PM (DD ψ (tt b 0) (tt b i)) b (Bres b i) = PM (DD ψ (tt b 0) (tt b i)) b fun a c => Bres b i a c
      · rfl
    rw [this]; refine sum_le_sum fun a _ => sum_le_sum fun c _ => le_trans (le_of_eq ?_) (DD_crude h.n _ _ _ _ _)
    --> a : ℕ;  x✝¹ : a ∈ range (BL b);  c : ℕ;  x✝ : c ∈ range (BL b)
    --> ⊢ -(2116 * (|if i = 0 then (Bres b i a c + Bres b i c a) / 2 else Bres b i a c| * √(Btt b 0 0 * Btt b i i * (BS b a a * BS b c c)))) = -(↑46 * ↑46 * (|(fun a c => if i = 0 then (Bres b i a c + Bres b i c a) / 2 else Bres b i a c) a c| * √((ip (tt b 0)) (tt b 0) * (ip (tt b i)) (tt b i) * ((ip (fn (loc b a))) (fn (loc b a)) * (ip (fn (loc b c))) (fn (loc b c))))))
    simp only [tt, lb_lb, SF_eq, Btt, BSt, BS]; norm_num
  have e1 : ∀ i, PM (DD ψ (tt b 0) (tt b i)) b (Bres b i) = 2 * ∑ j ∈ range (Sn b), BC b i j * DD ψ (tt b 0) (tt b i) (G (Sq (So b + j) 0)) (G (Sq (So b + j) 1))
      - DD ψ (tt b 0) (tt b i) (tt b 0) (lb b (BU 0 b i)) - DD ψ (tt b 0) (tt b i) (lb b (BU 1 b i)) (tt b 0)
      - ∑ r ∈ range (Rn b), DD ψ (tt b 0) (tt b i) (lb b (Rx (Ro b + r))) (lb b (Rz (Ro b + r) i)) := fun i => by
    --> i : ℕ
    --> ⊢ PM (DD ψ (tt b 0) (tt b i)) b (Bres b i) = 2 * ∑ j ∈ range (Sn b), BC b i j * ((DD ψ (tt b 0) (tt b i)) (G (Sq (So b + j) 0))) (G (Sq (So b + j) 1)) - ((DD ψ (tt b 0) (tt b i)) (tt b 0)) (lb b (BU 0 b i)) - ((DD ψ (tt b 0) (tt b i)) (lb b (BU 1 b i))) (tt b 0) - ∑ r ∈ range (Rn b), ((DD ψ (tt b 0) (tt b i)) (lb b (Rx (Ro b + r)))) (lb b (Rz (Ro b + r) i))
    unfold Bres BG; simp only [two_mul, PM_sub, PM_add, PM_sum, PM_mul]
    congr 3; rw [← two_mul, ← two_mul]; congr 1; refine sum_congr rfl fun j hj => ?_
    --> j : ℕ;  hj : j ∈ range (Sn b)
    --> ⊢ (PM (DD ψ (tt b 0) (tt b i)) b fun a c => if Sa (So b + j) 0 = a ∧ Sa (So b + j) 1 = c then BC b i j else 0) = …
    obtain ⟨a1, a2, a3, -⟩ := F.Sa b hb j (mem_range.1 hj) 0 two_pos
    --> a1 : Sa (So b + j) 0 < BL b;  a2 : loc b (Sa (So b + j) 0) = Sq (So b + j) 0
    --> a3 : Sq (So b + j) 0 < nP
    obtain ⟨b1, b2, b3, -⟩ := F.Sa b hb j (mem_range.1 hj) 1 one_lt_two
    --> b1 : Sa (So b + j) 1 < BL b;  b2 : loc b (Sa (So b + j) 1) = Sq (So b + j) 1
    --> b3 : Sq (So b + j) 1 < nP
    simp [PM, ite_and, a1, a2, b1, b2, fn_lt a3, fn_lt b3]
  have d : ∀ (w : ℕ → ℝ) c d, DD ψ (tt b 0) (∑ i ∈ range (BT b), w i • tt b i) c d = ∑ i ∈ range (BT b), w i * DD ψ (tt b 0) (tt b i) c d := fun w c d => by
    --> w : ℕ → ℝ;  c d : A
    --> ⊢ ((DD ψ (tt b 0) (∑ i ∈ range (BT b), w i • tt b i)) c) d = ∑ i ∈ range (BT b), w i * ((DD ψ (tt b 0) (tt b i)) c) d
    simp only [DD_def, map_sum, map_smul, LinearMap.sum_apply, LinearMap.smul_apply, TensorProduct.sum_tmul, ← TensorProduct.smul_tmul', smul_eq_mul, mul_sum, ← sum_sub_distrib]
    --> ⊢ ∑ x ∈ range (BT b), (w x * (ip ((((EE univ) d) (tt b x)) ψ)) ((((EE univ) (tt b 0)) c) ψ) - (ip (tt b 0)) d * (w x * (ga univ ψ) (tt b x ⊗ₜ[ℝ] c))) = ∑ i ∈ range (BT b), w i * ((ip ((((EE univ) d) (tt b i)) ψ)) ((((EE univ) (tt b 0)) c) ψ) - (ip (tt b 0)) d * (ga univ ψ) (tt b i ⊗ₜ[ℝ] c))
    exact sum_congr rfl fun _ _ => by ring
  rw [sub_eq_add_neg]; simp only [FB, map_add (gt _ _ _), map_sum]
  --> ⊢ ∑ x ∈ range (Rn b), (gt s s' ψ) (rOp b (Ro b + x)) + ∑ x ∈ range (BT b), ((gt s s' ψ) (dOp (tt b 0) (lb b (Bv1 0 b x))) + (gt s s' ψ) (xOp (tt b 0) (lb b (Bv1 1 b x)))) + -Btol b ≤ Dblk ψ b
  refine (add_le_add (add_le_add h1 h2) h3).trans (le_of_eq ?_)
  --> ⊢ ∑ i ∈ range (Rn b), ∑ i_1 ∈ range (BT b), ((DD ψ (tt b 0) (tt b i_1)) (lb b (Rx (Ro b + i)))) (lb b (Rz (Ro b + i) i_1)) + ∑ i ∈ range (BT b), (((DD ψ (tt b 0) (lb b (Bv1 0 b i))) (tt b 0)) (lb b (Bv1 0 b i)) + ((DD ψ (tt b 0) (lb b (Bv1 1 b i))) (lb b (Bv1 1 b i))) (tt b 0)) + ∑ i ∈ range (BT b), PM (DD ψ (tt b 0) (tt b i)) b (Bres b i) = Dblk ψ b
  simp only [e1]; unfold Bv1 BU; simp only [lb_sum, lb_mul, ← tt.eq_1, d]
  simp only [← sum_add_distrib]; rw [sum_comm, sum_comm (s := range (BT b)) (t := range (BT b)), ← sum_add_distrib, ← sum_add_distrib]
  refine sum_congr rfl fun i _ => ?_
  --> i : ℕ;  x✝ : i ∈ range (BT b)  ⊢ (long)
  simp only [map_sum, map_smul, LinearMap.sum_apply, LinearMap.smul_apply, smul_eq_mul, add_mul, sum_mul, sum_add_distrib, mul_sum _ _ (BW _ _ _ _), mul_assoc]
  rw [sum_comm (f := fun q j => BW 0 b q i * (BW 0 b q j * _)), sum_comm (f := fun q j => BW 1 b q i * (BW 1 b q j * _))]; ring

def YB (f : A) : A →ₗ[ℝ] A →ₗ[ℝ] ℝ := (LinearMap.mul ℝ ℝ).compl₁₂ (ip.flip f) (ip.flip f)
lemma YB_eq (f a b : A) : YB f a b = ip a f * ip b f := rfl
lemma Btt_eq (b i j) : Btt b i j = ip (tt b i) (tt b j) := (lb_lb _ _ _).symm
lemma rOp_ev (o f r) : evo o f (rOp (Rb r) r) = o * Rk r + (∑ i ∈ range (BT (Rb r)), (ip (lb (Rb r) (Rz r i)) f * ip (lb (Rb r) (Ru1 r i)) f +
    ip (tt (Rb r) i) f * ip (lb (Rb r) (Ru2 r i)) f) + ip (lb (Rb r) (Rx r)) f * ip (lb (Rb r) (Ru3 r)) f) + Rt0 r * Rxx r / 2 * ip (tt (Rb r) 0) f ^ 2 := by
  have s1 : ∀ i j, Rzz r i j = ip (lb (Rb r) (Rz r i)) (lb (Rb r) (Rz r j)) := fun _ _ => (lb_lb _ _ _).symm
  have s2 : ∀ i j, Rtz r i j = ip (tt (Rb r) i) (lb (Rb r) (Rz r j)) := fun _ _ => (lb_lb _ _ _).symm
  have s3 : Rxx r = ip (lb (Rb r) (Rx r)) (lb (Rb r) (Rx r)) := (lb_lb _ _ _).symm
  have s4 : Rxt r = ip (tt (Rb r) 0) (lb (Rb r) (Rx r)) := (lb_lb _ _ _).symm.trans (ip_comm _ _)
  unfold Ru1 Ru2 Ru3 Rk; simp only [lb_add, lb_sub, lb_mul, lb_sum, ← tt.eq_1, s1, s2, s3, s4, Btt_eq, rOp, rowOp2, show xsg = sg from rfl]
  generalize Rb r = b; generalize lb b (Rx r) = ξ; generalize tt b = t
  --> b : ℕ;  ξ : A;  t : ℕ → A  ⊢ (long)
  obtain ⟨z, hz⟩ : ∃ z : ℕ → A, ∀ i, lb b (Rz r i) = z i := ⟨_, fun _ => rfl⟩
  simp only [hz, el, cm, map_add, map_sub, map_smul, map_sum, evo_kb, evo_one, LinearMap.add_apply, LinearMap.sub_apply, LinearMap.smul_apply, LinearMap.sum_apply, smul_eq_mul]
  have k : ∀ (a c d e : ℕ → ℝ) (u v w x T y q : ℝ), (∀ i, a i = -o * c i + d i + x * T * e i) → -u = -o * v - x * (w * T + y) + q →
      ∑ i ∈ range (BT b), a i - u = o * (-∑ i ∈ range (BT b), c i - v) + (∑ i ∈ range (BT b), d i + x * ((∑ i ∈ range (BT b), e i - w) * T - y)) + q := by
    intro a c d e u v w x T y q h g; simp only [h, sum_add_distrib, ← mul_sum]; /-> a c d e : ℕ → ℝ;  u v w x T y q : ℝ;  h : ∀ (i : ℕ), a i = -o * c i + d i + x * T * e i;  g : -u = -o * v - x * (w * T + y) + q  ⊢ -o * ∑ i ∈ range (BT b), c i + ∑ x ∈ range (BT b), d x + x * T * ∑ i ∈ range (BT b), e i - u = o * (-∑ i ∈ range (BT b), c i - v) + (∑ x ∈ range (BT b), d x + …) + q -/ linarith
  refine k _ _ _ _ _ _ _ _ _ _ _ (fun i => ?_) (by ring)
  --> i : ℕ  ⊢ (long)
  have : ∑ j ∈ range (BT b), (1 - Rom r) * (1 + sg i * sg j) / 2 * (ip (z i) (z j) * (ip (t i) f * ip (t j) f) - ip (t i) (t j) * (ip (z i) f * ip (z j) f)) =
      ip (t i) f * ∑ j ∈ range (BT b), (1 - Rom r) * (1 + sg i * sg j) / 2 * ip (z i) (z j) * ip (t j) f - ip (z i) f * ∑ j ∈ range (BT b), (1 - Rom r) * (1 + sg i * sg j) / 2 * ip (t i) (t j) * ip (z j) f := by
    rw [mul_sum, mul_sum, ← sum_sub_distrib]; /-> ⊢ … = ∑ x ∈ range (BT b), ((ip (t i)) f * ((1 - Rom r) * (1 + sg i * sg x) / 2 * (ip (z i)) (z x) * (ip (t x)) f) - (ip (z i)) f * ((1 - Rom r) * (1 + sg i * sg x) / 2 * (ip (t i)) (t x) * (ip (z x)) f)) -/ exact sum_congr rfl fun _ _ => by ring
  rw [this]; ring

lemma FB_ev (F : Facts) {b} (hb : b < nBl) (o f) : evo o f (FB b) = o * Bk b + PM (YB f) b (BF b) := by
  have s1 : ∀ k q, Bvt k b q = ip (tt b 0) (lb b (Bv1 k b q)) := fun _ _ => (lb_lb _ _ _).symm.trans (ip_comm _ _)
  have s2 : ∀ q, Bvv b q = ip (lb b (Bv1 0 b q)) (lb b (Bv1 0 b q)) := fun _ => (lb_lb _ _ _).symm
  unfold BF; simp only [PM_add, PM_sum, PM_mul, YB_eq, lb_sub, lb_mul, ← tt.eq_1, FB, map_add (evo _ _), map_sum, Bk, Bcc, LinearMap.map_sub₂, LinearMap.map_smul₂, smul_eq_mul]
  have k : ∀ (a a' c c' d d' e e' : ℕ → ℝ) (T : ℝ), (∀ i ∈ range (Rn b), a i = o * c i + d i + e i * T ^ 2) → (∀ i, a' i = o * c' i + d' i + e' i * T ^ 2) →
      ∑ i ∈ range (Rn b), a i + ∑ i ∈ range (BT b), a' i = o * (∑ i ∈ range (Rn b), c i + ∑ i ∈ range (BT b), c' i) +
      (∑ i ∈ range (Rn b), d i + ∑ i ∈ range (BT b), d' i + T * ((∑ i ∈ range (Rn b), e i + ∑ i ∈ range (BT b), e' i) * T)) := by
    intro a a' c c' d d' e e' T h g; rw [sum_congr rfl h]; simp only [g, sum_add_distrib, ← mul_sum, ← sum_mul]; /-> a a' c c' d d' e e' : ℕ → ℝ;  T : ℝ;  h : ∀ i ∈ range (Rn b), a i = o * c i + d i + e i * T ^ 2;  g : ∀ (i : ℕ), a' i = o * c' i + d' i + e' i * T ^ 2  ⊢ o * ∑ i ∈ range (Rn b), c i + ∑ x ∈ range (Rn b), d x + (∑ i ∈ range (Rn b), e i) * T ^ 2 + (o * ∑ i ∈ range (BT b), c' i + ∑ x ∈ range (BT b), d' x + (∑ i ∈ range (BT b), e' i) * T ^ 2) = … + (∑ x ∈ range (Rn b), d x + ∑ x ∈ range (BT b), d' x + …) -/ ring
  refine k _ _ _ _ _ _ _ _ _ (fun r hr => ?_) fun q => ?_
  --> r : ℕ;  hr : r ∈ range (Rn b)
  --> ⊢ (evo o f) (rOp b (Ro b + r)) = o * Rk (Ro b + r) + (∑ x ∈ range (BT b), ((ip (lb b (Rz (Ro b + r) x))) f * (ip (lb b (Ru1 (Ro b + r) x))) f + (ip (tt b x)) f * (ip (lb b (Ru2 (Ro b + r) x))) f) + (ip (lb b (Rx (Ro b + r)))) f * (ip (lb b (Ru3 (Ro b + r)))) f) + Rt0 (Ro b + r) * Rxx (Ro b + r) / 2 * (ip (tt b 0)) f ^ 2
  · simpa only [(F.Row b hb r (mem_range.1 hr)).1] using rOp_ev o f (Ro b + r)
  --> q : ℕ
  --> ⊢ (evo o f) (dOp (tt b 0) (lb b (Bv1 0 b q))) + (evo o f) (xOp (tt b 0) (lb b (Bv1 1 b q))) = o * (Bvt 0 b q ^ 2 - 2 * Btt b 0 0 * Bvv b q - 2 * Bvt 1 b q ^ 2) + ((ip (lb b (Bv1 0 b q))) f * (2 * Btt b 0 0 * (ip (lb b (Bv1 0 b q))) f - 2 * Bvt 0 b q * (ip (tt b 0)) f) + (ip (lb b (Bv1 1 b q))) f * (4 * Bvt 1 b q * (ip (tt b 0)) f - Btt b 0 0 * (ip (lb b (Bv1 1 b q))) f)) + 2 * Bvv b q * (ip (tt b 0)) f ^ 2
  · simp only [dOp, xOp, s1, s2, Btt_eq, map_add, map_sub, map_smul, evo_kb, evo_one, smul_eq_mul]; ring

end Q
end

noncomputable section
namespace Q
open MeasureTheory Finset Function Real Numerics

def KF : A →ₗ[ℝ] A →ₗ[ℝ] ℝ := KDE • ip + ∑ t ∈ range nK, Kc t • KL (Ka t)
lemma KF_eq (F : Facts) (f g) : KF f g = KDE * ip f g + ∑ t ∈ range nK, Kc t * KB (Ka t) f g := by
  simp only [KF, LinearMap.add_apply, LinearMap.smul_apply, LinearMap.sum_apply, smul_eq_mul]; congr 1
  --> ⊢ ∑ x ∈ range nK, Kc x * ((KL (Ka x)) f) g = ∑ t ∈ range nK, Kc t * KB (Ka t) f g
  exact sum_congr rfl fun t ht => by rw [KL_eq (F.ker.1 t (mem_range.1 ht)).1]
lemma KF_comm (F : Facts) (f g) : KF f g = KF g f := by simp only [KF_eq F, ip_comm f, KB_comm _ f]
lemma KF_bound (F : Facts) {r dr} (h : Der r dr) (cr : Continuous r) (f : A) : 2 * ip f r ≤ KF f f + (THE * TT dr dr + KA5 * ip r r) := by
  obtain ⟨a, d, z, e, g⟩ := F.ker
  --> a : ∀ t < nK, 0 < Ka t ∧ 0 ≤ Kc t;  d : 0 ≤ KDE;  z : Kx 0 = 0;  e : 1 ≤ THE / 2 * Kx nKx * KDE
  --> g : ∀ k < nKx, 1 ≤ (THE / 2 * Kx k + KA5) * (KDE + ∑ t ∈ range nK, Kc t * xvol (Ka t) * rexp (-(Kx (k + 1) / (4 * Ka t))))
  obtain ⟨-, -, -, th, ka, -⟩ := F.pos
  --> th : 0 < THE;  ka : 0 < KA5
  rw [KF_eq F]; refine kernel h cr f nK Ka Kc (fun t ht => a t (mem_range.1 ht)) d th.le ka fun x hx => ?_
  --> x : ℝ;  hx : 0 ≤ x
  --> ⊢ 1 ≤ (THE / 2 * x + KA5) * (KDE + ∑ t ∈ range nK, Kc t * vol (Ka t) * rexp (-(4 * Ka t)⁻¹ * x))
  have c : ∀ t ∈ range nK, 0 ≤ Kc t * vol (Ka t) := fun t ht => mul_nonneg (a t (mem_range.1 ht)).2 (vol_pos (a t (mem_range.1 ht)).1).le
  have : ∀ n, Kx n ≤ x ∨ ∃ k < n, Kx k ≤ x ∧ x < Kx (k + 1) := fun n => by
    --> n : ℕ  ⊢ Kx n ≤ x ∨ ∃ k < n, Kx k ≤ x ∧ x < Kx (k + 1)
    induction n with
    --> ⊢ Kx 0 ≤ x ∨ ∃ k < 0, Kx k ≤ x ∧ x < Kx (k + 1)
    | zero => exact .inl (z ▸ hx)
    | succ n ih =>
      --> ih : Kx n ≤ x ∨ ∃ k < n, Kx k ≤ x ∧ x < Kx (k + 1)
      --> ⊢ Kx (n + 1) ≤ x ∨ ∃ k < n + 1, Kx k ≤ x ∧ x < Kx (k + 1)
      rcases ih with h | ⟨k, hk, h⟩
      --> h : Kx n ≤ x
      · exact (le_or_gt _ x).imp id fun g => ⟨n, by omega, h, g⟩
      --> k : ℕ;  hk : k < n;  h : Kx k ≤ x ∧ x < Kx (k + 1)
      · exact .inr ⟨k, by omega, h⟩
  rcases this nKx with k | ⟨k, hk, k1, k2⟩
  --> k : Kx nKx ≤ x
  · exact e.trans (mul_le_mul (by nlinarith) (le_add_of_nonneg_right (sum_nonneg fun t ht => mul_nonneg (c t ht) (exp_pos _).le)) d (by positivity))
  --> k : ℕ;  hk : k < nKx;  k1 : Kx k ≤ x;  k2 : x < Kx (k + 1)
  simp only [xvol_eq] at g
  --> g : ∀ k < nKx, 1 ≤ (THE / 2 * Kx k + KA5) * (KDE + ∑ x ∈ range nK, Kc x * vol (Ka x) * rexp (-(Kx (k + 1) / (4 * Ka x))))
  refine (g k hk).trans (mul_le_mul (by nlinarith) (add_le_add le_rfl (sum_le_sum fun t ht => mul_le_mul_of_nonneg_left ?_ (c t ht)))
    (add_nonneg d (sum_nonneg fun t ht => mul_nonneg (c t ht) (exp_pos _).le)) (by positivity))
  --> t : ℕ;  ht : t ∈ range nK  ⊢ rexp (-(Kx (k + 1) / (4 * Ka t))) ≤ rexp (-(4 * Ka t)⁻¹ * x)
  have := (a t (mem_range.1 ht)).1
  --> this : 0 < Ka t
  rw [neg_mul, inv_mul_eq_div]; /-> ⊢ rexp (-(Kx (k + 1) / (4 * Ka t))) ≤ rexp (-(x / (4 * Ka t))) -/ gcongr
lemma KF_GG (F : Facts) (p q) : KF (G p) (G q) = KDE * SS p q + xvol (pa p) * xvol (pa q) * ∑ t ∈ range nK, Kc t * xgk (xred (pa p) (pa q)) (Ka t) (xd p q) := by
  rw [KF_eq F, SS_eq, mul_sum]; congr 1; refine sum_congr rfl fun t ht => ?_
  --> t : ℕ;  ht : t ∈ range nK
  --> ⊢ Kc t * KB (Ka t) (G p) (G q) = xvol (pa p) * xvol (pa q) * (Kc t * xgk (xred (pa p) (pa q)) (Ka t) (xd p q))
  rw [mul_left_comm]; congr 1; simp only [xvol_eq, xgk, cub_eq, xd_eq]
  --> ⊢ KB (Ka t) (G p) (G q) = vol (pa p) * vol (pa q) * (√(xred (pa p) (pa q) / (xred (pa p) (pa q) + Ka t)) ^ 3 * rexp (-(Ka t * d2 (pr p).c (pr q).c * (xred (pa p) (pa q) / (xred (pa p) (pa q) + Ka t)))))
  exact (int_gs2 (pr p) (pr q) (add_pos (red_pos (pa_pos _) (pa_pos _)) (F.ker.1 t (mem_range.1 ht)).1)).2
lemma KF_BG (F : Facts) {b} (hb : b < nBx) (p) : KF (BX b) (if p < nP then G p else 0) = KBG b p := by
  have l := fun k => (xlh F hb k).le
  --> l : ∀ (k : Fin 3), xl b ↑k ≤ xh b ↑k
  unfold KBG; split_ifs
  --> h✝ : p < nP
  --> ⊢ (KF (BX b)) (G p) = xvol (pa p) / 8 * (KDE * ER3 b p 0 + ∑ t ∈ range nK, EC t * ER3 b p (t + 1))
  · rw [KF_eq F, mul_add, mul_sum]; congr 1
    --> ⊢ KDE * (ip (BX b)) (G p) = xvol (pa p) / 8 * (KDE * ER3 b p 0)
    · rw [mul_left_comm, xvol_eq, ER3, prod_range]; congr 1; /-> ⊢ (ip (BX b)) (G p) = vol (pa p) / 8 * ∏ i, (ER (↑i) (Xh b ↑i) p 0 - ER (↑i) (Xl b ↑i) p 0) -/ exact bx_exp l (pa_pos p) (pr p).c
    --> ⊢ ∑ t ∈ range nK, Kc t * KB (Ka t) (BX b) (G p) = ∑ i ∈ range nK, xvol (pa p) / 8 * (EC i * ER3 b p (i + 1))
    refine sum_congr rfl fun t ht => ?_
    --> t : ℕ;  ht : t ∈ range nK
    --> ⊢ Kc t * KB (Ka t) (BX b) (G p) = xvol (pa p) / 8 * (EC t * ER3 b p (t + 1))
    rw [BX, G, KB_bg l (F.ker.1 t (mem_range.1 ht)).1, ER3, prod_range]
    --> ⊢ Kc t * (vol (pr p).a * vol (Ka t) / 8 * ∏ j, (erf (√(red (pr p).a (Ka t)) * (xh b ↑j - (pr p).c j)) - erf (√(red (pr p).a (Ka t)) * (xl b ↑j - (pr p).c j)))) = xvol (pa p) / 8 * (EC t * ∏ i, (ER (↑i) (Xh b ↑i) p (t + 1) - ER (↑i) (Xl b ↑i) p (t + 1)))
    simp only [ER, ES, EC, xvol_eq, Nat.add_one_ne_zero, if_false, Nat.add_sub_cancel, pr, xl, xh, xred, red]; /-> ⊢ Kc t * (vol (pa p) * vol (Ka t) / 8 * ∏ j, (erf (√(pa p * Ka t / (pa p + Ka t)) * (px (↑j) (Xh b ↑j) - pc p ↑j)) - erf (√(pa p * Ka t / (pa p + Ka t)) * (px (↑j) (Xl b ↑j) - pc p ↑j)))) = vol (pa p) / 8 * (Kc t * vol (Ka t) * ∏ j, (erf (√(pa p * Ka t / (pa p + Ka t)) * (px (↑j) (Xh b ↑j) - pc p ↑j)) - erf (√(pa p * Ka t / (pa p + Ka t)) * (px (↑j) (Xl b ↑j) - pc p ↑j)))) -/ ring
  --> h✝ : ¬p < nP  ⊢ (KF (BX b)) 0 = 0
  · simp
lemma KF_BB (F : Facts) {a b} (ha : a < nBx) (hb : b ≤ a) : KF (BX a) (BX b) = KBB a b := by
  have l := fun k => (xlh F ha k).le
  --> l : ∀ (k : Fin 3), xl a ↑k ≤ xh a ↑k
  rw [KF_eq F, KBB]; congr 1
  --> ⊢ KDE * (ip (BX a)) (BX b) = KDE * if a = b then xbv a else 0
  · congr 1; split_ifs with e
    --> e : a = b  ⊢ (ip (BX a)) (BX b) = xbv a
    · rw [← e, xbv_eq]; /-> ⊢ (ip (BX a)) (BX a) = bv (fun k => xl a ↑k) fun k => xh a ↑k -/ exact bx_bx l
    --> e : ¬a = b  ⊢ (ip (BX a)) (BX b) = 0
    refine integral_eq_zero_of_ae (.of_forall fun x => ?_)
    --> x : Space  ⊢ ((ml (BX a)) (BX b)).f x = 0 x
    by_cases i : In (fun k => xl a k) (fun k => xh a k) x
    --> i : In (fun k => xl a ↑k) (fun k => xh a ↑k) x
    · exact mul_eq_zero_of_right _ (bx_out (BX_disj F a ha b (by omega) x i))
    --> i : ¬In (fun k => xl a ↑k) (fun k => xh a ↑k) x
    · exact mul_eq_zero_of_left (bx_out i) _
  --> ⊢ ∑ t ∈ range nK, Kc t * KB (Ka t) (BX a) (BX b) = ∑ t ∈ range nK, EC t / 8 * ∏ k ∈ range 3, (EBB k (Xh a k) (Xl b k) t - EBB k (Xh a k) (Xh b k) t - (EBB k (Xl a k) (Xl b k) t - EBB k (Xl a k) (Xh b k) t))
  refine sum_congr rfl fun t ht => ?_
  --> t : ℕ;  ht : t ∈ range nK  ⊢ Kc t * KB (Ka t) (BX a) (BX b) = …
  rw [BX, BX, KB_bb l (fun k => (xlh F (hb.trans_lt ha) k).le) (F.ker.1 t (mem_range.1 ht)).1, prod_range, EC, xvol_eq, ← mul_assoc, mul_div_assoc]
  --> ⊢ Kc t * (vol (Ka t) / 8) * ∏ j, (E2 (√(Ka t)) (xh a ↑j - xl b ↑j) - E2 (√(Ka t)) (xh a ↑j - xh b ↑j) - (E2 (√(Ka t)) (xl a ↑j - xl b ↑j) - E2 (√(Ka t)) (xl a ↑j - xh b ↑j))) = Kc t * (vol (Ka t) / 8) * ∏ i, (EBB (↑i) (Xh a ↑i) (Xl b ↑i) t - EBB (↑i) (Xh a ↑i) (Xh b ↑i) t - (EBB (↑i) (Xl a ↑i) (Xl b ↑i) t - EBB (↑i) (Xl a ↑i) (Xh b ↑i) t))
  have : ∀ k i j, EBB k i j t = E2 √(Ka t) (px k i - px k j) := fun k => symm_tab (fun i j => E2 √(Ka t) (px k i - px k j)) fun i j => by
    --> k i j : ℕ  ⊢ E2 (√(Ka t)) (px k i - px k j) = E2 (√(Ka t)) (px k j - px k i)
    rw [← neg_sub (px k j), E2, E2, mul_neg, erf_neg, neg_sq, neg_mul_neg]
  simp only [this]; /-> ⊢ … = Kc t * (vol (Ka t) / 8) * ∏ x, (E2 (√(Ka t)) (px (↑x) (Xh a ↑x) - px (↑x) (Xl b ↑x)) - E2 (√(Ka t)) (px (↑x) (Xh a ↑x) - px (↑x) (Xh b ↑x)) - (E2 (√(Ka t)) (px (↑x) (Xl a ↑x) - px (↑x) (Xl b ↑x)) - E2 (√(Ka t)) (px (↑x) (Xl a ↑x) - px (↑x) (Xh b ↑x)))) -/ rfl

abbrev WS := A × (ℕ → ℝ)
def BB : WS →ₗ[ℝ] WS →ₗ[ℝ] ℝ := KF.compl₁₂ (LinearMap.fst _ _ _) (LinearMap.fst _ _ _) +
  BETA⁻¹ • ∑ a ∈ range nPh, (LinearMap.mul ℝ ℝ).compl₁₂ (LinearMap.proj a ∘ₗ LinearMap.snd ℝ A (ℕ → ℝ)) (LinearMap.proj a ∘ₗ LinearMap.snd ℝ A (ℕ → ℝ))
lemma BB_eq (u v) : BB u v = KF u.1 v.1 + (∑ a ∈ range nPh, u.2 a * v.2 a) / BETA := by simp [BB, div_eq_inv_mul]
lemma BB_comm (F : Facts) (u v) : BB u v = BB v u := by simp only [BB_eq, KF_comm F u.1, mul_comm]
def wv (f : A) : WS →ₗ[ℝ] ℝ := (ip.flip (rr f)).coprod (∑ a ∈ range nPh, ip (dual a) f • LinearMap.proj a)
lemma wv_eq (f u) : wv f u = ip u.1 (rr f) + ∑ a ∈ range nPh, u.2 a * ip (dual a) f := by simp [wv, mul_comm]
def wf (p : ℕ) : WS := (if p < nP then G p else 0, Sh p)
def wn (j : ℕ) : WS := ∑ t ∈ range (Vn j), Vdat (Vo j + t) • wf (Vs j + t)
def wa (j : ℕ) : WS := if j < nA then Ks j • (BX j, 0) else wn (j - nA)
lemma YY_eq (F : Facts) (p q) : BB (wf p) (wf q) = YY p q := by
  rw [← symm_tab (fun p q => BB (wf p) (wf q)) fun _ _ => BB_comm F _ _, YY]; generalize max p q = a; generalize min p q = b
  --> a b : ℕ  ⊢ (if a < b then 0 else (BB (wf a)) (wf b)) = Y0 a b
  simp only [Y0, BB_eq, wf]; congr 2
  --> ⊢ (KF (if a < nP then G a else 0)) (if b < nP then G b else 0) = if a < nP ∧ b < nP then KDE * SS a b + xvol (pa a) * xvol (pa b) * ∑ t ∈ range nK, Kc t * xgk (xred (pa a) (pa b)) (Ka t) (xd a b) else 0
  by_cases ha : a < nP <;> by_cases hb : b < nP <;> simp [ha, hb, KF_GG F]
lemma GV_eq (F : Facts) (j l) : BB (wa j) (wa l) = GV j l := by
  rw [← symm_tab (fun p q => BB (wa p) (wa q)) fun _ _ => BB_comm F _ _, GV]; generalize max j l = a; generalize min j l = b
  --> a b : ℕ  ⊢ (if a < b then 0 else (BB (wa a)) (wa b)) = GV0 a b
  have := F.Pl.2.2
  --> this : nA ≤ nBx
  unfold GV0 wa; split_ifs with h1 h2 h3 h4
  --> h1 : a < b  ⊢ 0 = 0
  · rfl
  --> h1 : ¬a < b;  h2 : a < nA;  h3 : b < nA
  --> ⊢ (BB (Ks a • (BX a, 0))) (Ks b • (BX b, 0)) = Ks a * (Ks b * KBB a b)
  · rw [LinearMap.map_smul₂, map_smul, BB_eq, KF_BB F (by omega) (by omega)]; /-> ⊢ Ks a • Ks b • (KBB a b + (∑ a_1 ∈ range nPh, (BX a, 0).2 a_1 * (BX b, 0).2 a_1) / BETA) = Ks a * (Ks b * KBB a b) -/ simp
  --> h1 : ¬a < b;  h2 : a < nA;  h3 : ¬b < nA
  --> ⊢ (BB (Ks a • (BX a, 0))) (wn (b - nA)) = Ks a * (Ks b * KBB a b)
  · omega
  --> h1 : ¬a < b;  h2 : ¬a < nA;  h4 : b < nA
  --> ⊢ (BB (wn (a - nA))) (Ks b • (BX b, 0)) = Ks b * Bdot (Vo (a - nA)) (Vs (a - nA)) (Vn (a - nA)) b
  · rw [BB_comm F, LinearMap.map_smul₂, wn, map_sum]; simp only [map_smul]; /-> ⊢ Ks b • ∑ x ∈ range (Vn (a - nA)), Vdat (Vo (a - nA) + x) • (BB (BX b, 0)) (wf (Vs (a - nA) + x)) = … -/ simp [BB_eq, wf, KF_BG F (h4.trans_le this), Bdot]
  --> h1 : ¬a < b;  h2 : ¬a < nA;  h4 : ¬b < nA
  --> ⊢ (BB (wn (a - nA))) (wn (b - nA)) = Gdot (Vo (b - nA)) (Vs (b - nA)) (Vn (b - nA)) (a - nA)
  · rw [BB_comm F, wn, wn, bil]; simp only [YY_eq F]; /-> ⊢ ∑ x ∈ range (Vn (b - nA)), Vdat (Vo (b - nA) + x) * ∑ x_1 ∈ range (Vn (a - nA)), Vdat (Vo (a - nA) + x_1) * YY (Vs (b - nA) + x) (Vs (a - nA) + x_1) = … -/ rfl
def nv (f : A) (j : ℕ) : ℝ := ∑ p ∈ range nF, NV p j * ip (fn p) f
lemma wv_wn (F : Facts) (f) {j} (h : j < nV) : wv f (wn j) = nv f j := by
  have l := F.Vs.1 j h
  --> l : Vs j + Vn j ≤ nF
  simp only [nv, NV, ite_mul, zero_mul, sum_emb (.inl l), wn, map_sum, map_smul, Nat.add_sub_cancel_left]
  --> ⊢ ∑ x ∈ range (Vn j), Vdat (Vo j + x) • (wv f) (wf (Vs j + x)) = ∑ x ∈ range (Vn j), Vdat (Vo j + x) * (ip (fn (Vs j + x))) f
  refine sum_congr rfl fun t ht => congrArg (Vdat (Vo j + t) * ·) ?_
  --> t : ℕ;  ht : t ∈ range (Vn j)  ⊢ (wv f) (wf (Vs j + t)) = (ip (fn (Vs j + t))) f
  have : Vs j + t < nP + nPh := by rw [mem_range] at ht; rw [nF] at l; /-> l : Vs j + Vn j ≤ nP + nPh;  ht : t < Vn j -/ omega
  generalize Vs j + t = p at *
  --> p : ℕ;  this : p < nP + nPh  ⊢ (wv f) (wf p) = (ip (fn p)) f
  simp only [wv_eq, wf, Sh, fn]; split_ifs with e
  --> e : p < nP  ⊢ (ip (G p)) (rr f) + ∑ x ∈ range nPh, SPh p x * (ip (dual x)) f = (ip (G p)) f
  · simp [ip_rr, SPh_eq]
  --> e : ¬p < nP
  --> ⊢ (ip 0) (rr f) + ∑ x ∈ range nPh, (if p - nP = x then 1 else 0) * (ip (dual x)) f = (ip (dual (p - nP))) f
  · simp [show p - nP < nPh by omega]

lemma birman (F : Facts) {f dr} (h : Der (rr f) dr) (cf : Continuous f) :
    ∑ b ∈ range nA, (Ks b * ip (BX b) (rr f)) ^ 2 + ∑ j ∈ range nN, nv f j ^ 2 ≤
    THE * TT dr dr + KA5 * ip (rr f) (rr f) + BETA * ∑ a ∈ range nPh, ip (dual a) f ^ 2 + ∑ k ∈ range nPd, nv f (nN + k) ^ 2 := by
  have cr : Continuous (rr f) := by
    change Continuous fun x => rr f x
    simp only [rr, DS.sub_apply]; /-> ⊢ Continuous fun x => f.f x - (∑ a ∈ range nPh, (ip (dual a)) f • phi a).f x -/ exact cf.sub (ContDiff.continuous (Sm.sum _ _ fun a => Sm.sum _ _ fun b => sm_gs _))
  have b : ∀ u, 2 * wv f u ≤ BB u u + (THE * TT dr dr + KA5 * ip (rr f) (rr f) + BETA * ∑ a ∈ range nPh, ip (dual a) f ^ 2) := fun u => by
    --> u : WS  ⊢ 2 * (wv f) u ≤ (BB u) u + (… + …)
    have p := F.pos.2.2.1
    --> p : 0 < BETA
    have : ∑ a ∈ range nPh, 2 * (u.2 a * ip (dual a) f) ≤ ∑ a ∈ range nPh, (u.2 a * u.2 a / BETA + BETA * ip (dual a) f ^ 2) :=
      sum_le_sum fun a _ => by field_simp; /-> a : ℕ;  x✝ : a ∈ range nPh  ⊢ 2 * u.2 a * (ip (dual a)) f * BETA ≤ u.2 a ^ 2 + (ip (dual a)) f ^ 2 * BETA ^ 2 -/ linarith [sq_nonneg (u.2 a - BETA * ip (dual a) f)]
    rw [sum_add_distrib, ← mul_sum, ← mul_sum, ← sum_div] at this
    --> this : 2 * ∑ i ∈ range nPh, u.2 i * (ip (dual i)) f ≤ (∑ i ∈ range nPh, u.2 i * u.2 i) / BETA + BETA * ∑ i ∈ range nPh, (ip (dual i)) f ^ 2
    rw [wv_eq, BB_eq]; /-> ⊢ 2 * ((ip u.1) (rr f) + ∑ a ∈ range nPh, u.2 a * (ip (dual a)) f) ≤ (KF u.1) u.1 + (∑ a ∈ range nPh, u.2 a * u.2 a) / BETA + … -/ linarith [KF_bound F h cr u.1]
  generalize THE * TT dr dr + KA5 * ip (rr f) (rr f) + BETA * ∑ a ∈ range nPh, ip (dual a) f ^ 2 = T at *
  --> T : ℝ;  b : ∀ (u : WS), 2 * (wv f) u ≤ (BB u) u + T  ⊢ … ≤ T + ∑ k ∈ range nPd, nv f (nN + k) ^ 2
  obtain ⟨v, hv⟩ : ∃ v : ℕ → ℝ, ∀ j, wv f (wa j) = v j := ⟨_, fun _ => rfl⟩
  have vn : ∀ j < nV, nv f j = v (nA + j) := fun j hj => by rw [← hv, wa, if_neg (by omega), Nat.add_sub_cancel_left, wv_wn F f hj]
  suffices ∑ j ∈ range nG, v j ^ 2 ≤ T + ∑ k ∈ range nPd, v (nG + k) ^ 2 by
    --> this : ∑ j ∈ range nG, v j ^ 2 ≤ T + ∑ k ∈ range nPd, v (nG + k) ^ 2
    rw [nG, sum_range_add] at this
    --> this : ∑ x ∈ range nA, v x ^ 2 + ∑ x ∈ range nN, v (nA + x) ^ 2 ≤ T + ∑ k ∈ range nPd, v (nA + nN + k) ^ 2
    refine le_of_eq_of_le ?_ (this.trans (le_of_eq ?_))
    --> ⊢ … = ∑ x ∈ range nA, v x ^ 2 + ∑ x ∈ range nN, v (nA + x) ^ 2
    · congr 1 <;> refine sum_congr rfl fun j hj => ?_ <;> rw [mem_range] at hj
      --> j : ℕ;  hj : j < nA  ⊢ (Ks j * (ip (BX j)) (rr f)) ^ 2 = v j ^ 2
      · rw [← hv, wa, if_pos hj, map_smul, wv_eq]; /-> ⊢ (Ks j * (ip (BX j)) (rr f)) ^ 2 = (Ks j • ((ip (BX j, 0).1) (rr f) + ∑ a ∈ range nPh, (BX j, 0).2 a * (ip (dual a)) f)) ^ 2 -/ simp
      --> j : ℕ;  hj : j < nN  ⊢ nv f j ^ 2 = v (nA + j) ^ 2
      · rw [vn j (by rw [nV]; /-> ⊢ j < nN + nPd -/ omega)]
    --> ⊢ T + ∑ k ∈ range nPd, v (nA + nN + k) ^ 2 = T + ∑ k ∈ range nPd, nv f (nN + k) ^ 2
    · congr 1; /-> ⊢ ∑ k ∈ range nPd, v (nA + nN + k) ^ 2 = ∑ k ∈ range nPd, nv f (nN + k) ^ 2 -/ exact sum_congr rfl fun k hk => by rw [vn _ (by rw [mem_range] at hk; rw [nV]; omega), add_assoc]
  obtain ⟨s, hs⟩ : ∃ s : ℕ → ℝ, ∀ k, ∑ j ∈ range nG, v j * Xv j k = s k := ⟨_, fun _ => rfl⟩
  obtain ⟨u, hu⟩ : ∃ u, ∑ j ∈ range nG, v j • wa j = u := ⟨_, rfl⟩
  obtain ⟨w, hw⟩ : ∃ u, ∑ k ∈ range nPd, s k • wa (nG + k) = u := ⟨_, rfl⟩
  have x : ∀ k, ∑ j ∈ range nG, v j * XU j k = 2 * BB u (wa (nG + k)) - s k - BB w (wa (nG + k)) := fun k => by
    --> k : ℕ  ⊢ ∑ j ∈ range nG, v j * XU j k = 2 * (BB u) (wa (nG + k)) - s k - (BB w) (wa (nG + k))
    simp only [XU, ← hu, ← hw, LinearMap.map_sum₂, LinearMap.map_smul₂, GV_eq F, smul_eq_mul, mul_sub, sum_sub_distrib, ← hs, mul_sum, sum_mul, mul_assoc, mul_left_comm (v _) 2]
    --> ⊢ ∑ x ∈ range nG, 2 * (v x * GV x (nG + k)) - ∑ x ∈ range nG, v x * Xv x k - ∑ x ∈ range nG, ∑ i ∈ range nPd, v x * (Xv x i * GV (nG + i) (nG + k)) = ∑ i ∈ range nG, 2 * (v i * GV i (nG + k)) - ∑ j ∈ range nG, v j * Xv j k - ∑ x ∈ range nPd, ∑ x_1 ∈ range nG, v x_1 * (Xv x_1 x * GV (nG + x) (nG + k))
    rw [sum_comm]
  have p : 0 ≤ ∑ j ∈ range nG, v j ^ 2 - BB u u + ∑ k ∈ range nPd, (∑ j ∈ range nG, v j * XU j k) * s k := (F.psd2 v).trans (le_of_eq (by
    --> ⊢ ∑ i ∈ range nG, ∑ j ∈ range nG, v i * (fun j l => (if j = l then 1 else 0) - GV j l + ∑ k ∈ range nPd, XU j k * Xv l k) i j * v j = ∑ j ∈ range nG, v j ^ 2 - (BB u) u + ∑ k ∈ range nPd, (∑ j ∈ range nG, v j * XU j k) * s k
    simp only [mul_add, mul_sub, add_mul, sub_mul, sum_add_distrib, sum_sub_distrib]; congr 1; congr 1
    --> ⊢ ∑ x ∈ range nG, ∑ x_1 ∈ range nG, (v x * if x = x_1 then 1 else 0) * v x_1 = ∑ j ∈ range nG, v j ^ 2
    · exact sum_congr rfl fun j hj => by simp [mem_range.1 hj, sq]
    --> ⊢ ∑ x ∈ range nG, ∑ x_1 ∈ range nG, v x * GV x x_1 * v x_1 = (BB u) u
    · rw [← hu, bil]; simp only [GV_eq F, mul_sum]; /-> ⊢ … = ∑ x ∈ range nG, ∑ i ∈ range nG, v x * (v i * GV x i) -/ exact sum_congr rfl fun _ _ => sum_congr rfl fun _ _ => by ring
    --> ⊢ ∑ x ∈ range nG, ∑ x_1 ∈ range nG, (v x * ∑ k ∈ range nPd, XU x k * Xv x_1 k) * v x_1 = …
    · simp only [← hs, sum_mul_sum]; simp only [mul_sum, sum_mul, sum_comm (s := range nPd)]
      --> ⊢ ∑ x ∈ range nG, ∑ x_1 ∈ range nG, ∑ i ∈ range nPd, v x * (XU x i * Xv x_1 i) * v x_1 = ∑ x ∈ range nG, ∑ y ∈ range nG, ∑ x_1 ∈ range nPd, v x * XU x x_1 * (v y * Xv y x_1)
      exact sum_congr rfl fun _ _ => sum_congr rfl fun _ _ => sum_congr rfl fun _ _ => by ring))
  have q : ∑ k ∈ range nPd, (∑ j ∈ range nG, v j * XU j k) * s k ≤ ((2 : ℝ) • BB u - BB w - (2 : ℝ) • wv f) (∑ k ∈ range nPd, s k • wa (nG + k)) + ∑ k ∈ range nPd, v (nG + k) ^ 2 := by
    rw [map_sum, ← sum_add_distrib]; refine sum_le_sum fun k _ => ?_
    --> k : ℕ;  x✝ : k ∈ range nPd
    --> ⊢ (∑ j ∈ range nG, v j * XU j k) * s k ≤ (2 • BB u - BB w - 2 • wv f) (s k • wa (nG + k)) + v (nG + k) ^ 2
    simp only [x, map_smul, LinearMap.sub_apply, LinearMap.smul_apply, smul_eq_mul, hv]; /-> ⊢ (2 * (BB u) (wa (nG + k)) - s k - (BB w) (wa (nG + k))) * s k ≤ s k * (2 * (BB u) (wa (nG + k)) - (BB w) (wa (nG + k)) - 2 * v (nG + k)) + v (nG + k) ^ 2 -/ linarith [sq_nonneg (s k - v (nG + k))]
  have e : wv f u = ∑ j ∈ range nG, v j ^ 2 := by simp only [← hu, map_sum, map_smul, hv, smul_eq_mul, sq]
  have := b (u - w)
  --> this : 2 * (wv f) (u - w) ≤ (BB (u - w)) (u - w) + T
  simp only [hw, map_sub, LinearMap.sub_apply, LinearMap.smul_apply, smul_eq_mul, BB_comm F w u] at q this; /-> q : … ≤ 2 * (BB u) w - (BB w) w - 2 * (wv f) w + ∑ k ∈ range nPd, v (nG + k) ^ 2;  this : 2 * ((wv f) u - (wv f) w) ≤ (BB u) u - (BB u) w - ((BB u) w - (BB w) w) + T -/ linarith

lemma sum_loc (F : Facts) {b} (hb : b < nBl) (u y : ℕ → ℝ) :
    ∑ p ∈ range nF, (if linv b p < BL b then u (linv b p) else 0) * y p = ∑ a ∈ range (BL b), u a * y (loc b a) := by
  obtain ⟨h1, h2⟩ := F.loc b hb
  --> h1 : ∀ a < BL b, loc b a < nF ∧ linv b (loc b a) = a
  --> h2 : ∀ p < nF, BL b ≤ linv b p ∨ loc b (linv b p) = p
  simp only [ite_mul, zero_mul]; rw [← sum_filter]
  --> ⊢ ∑ a ∈ range nF with linv b a < BL b, u (linv b a) * y a = ∑ a ∈ range (BL b), u a * y (loc b a)
  refine sum_nbij' (linv b) (loc b) ?_ ?_ ?_ ?_ ?_ <;> simp only [mem_filter, mem_range]
  --> ⊢ ∀ (a : ℕ), a < nF ∧ linv b a < BL b → linv b a < BL b
  exacts [fun _ h => h.2, fun a h => ⟨(h1 a h).1, (h1 a h).2.symm ▸ h⟩, fun p h => (h2 p h.1).resolve_left (by omega), fun a h => (h1 a h).2,
    fun p h => by rw [(h2 p h.1).resolve_left (by omega)]]
def dv (k : ℕ) : A := ∑ p ∈ range nP, Dv p k • G p
def FT0 : Oc := (1 / 2 : ℝ) • FM + ∑ b ∈ range nBl, FB b + ∑ k ∈ range nD, kb (dv k) (dv k)

lemma one_final (F : Facts) {f df} (h : Der f df) (cf : Continuous f) : 0 ≤ TAU * TT df df - ip f (ml UP f) + (KAP + nF * EPS ^ 2) * ip f f + evo 0 f FT0 := by
  obtain ⟨dr, D, h1⟩ := onebody F h
  --> dr : Fin 3 → A;  D : Der (rr f) dr
  have h2 := birman F D cf
  --> h2 : ∑ b ∈ range nA, (Ks b * (ip (BX b)) (rr f)) ^ 2 + ∑ j ∈ range nN, nv f j ^ 2 ≤ THE * (TT dr) dr + KA5 * (ip (rr f)) (rr f) + BETA * ∑ a ∈ range nPh, (ip (dual a)) f ^ 2 + ∑ k ∈ range nPd, nv f (nN + k) ^ 2
  have h3 := FM_bound F f
  have h4 := mul_le_mul_of_nonneg_right F.pos.2.2.2.2.2 (ip_nn (rr f))
  --> h4 : (KA1 + KA2 + KA3 + KA4 + KA5) * (ip (rr f)) (rr f) ≤ KAP * (ip (rr f)) (rr f)
  have h5 := F.psd1 fun p => ip (fn p) f
  --> h5 : 0 ≤ ∑ i ∈ range nF, ∑ j ∈ range nF, (ip (fn i)) f * (fun p q => (if p = q then Eps p else 0) + MM p q + if q < p + 1 then mult p q * (Ndot (Vlo p) (Vhi q - Vlo p) p q + Ndot nSp nNd p q - Ndot nN nPd p q + DV p q) else 0) i j * (ip (fn j)) f
  have m := F.Msize.1
  --> m : oM + nL ≤ nP
  have d1 : ∀ {n}, n ≤ nP → ∀ u : ℕ → ℝ, ∑ q ∈ range nF, (if q < n then u q else 0) * ip (fn q) f = ∑ q ∈ range n, u q * ip (G q) f := fun {n} h u => by
    --> n : ℕ;  h : n ≤ nP;  u : ℕ → ℝ
    --> ⊢ ∑ q ∈ range nF, (if q < n then u q else 0) * (ip (fn q)) f = ∑ q ∈ range n, u q * (ip (G q)) f
    simp only [ite_mul, zero_mul]; rw [sum_lt (by rw [nF]; omega)]; /-> ⊢ ∑ j ∈ range n, u j * (ip (fn j)) f = ∑ q ∈ range n, u q * (ip (G q)) f -/ exact sum_congr rfl fun q hq => by rw [fn_lt ((mem_range.1 hq).trans_le h)]
  have d2 : ∀ u : ℕ → ℝ, ∑ q ∈ range nF, (if oM ≤ q ∧ q < oM + nL then u q else 0) * ip (fn q) f = ∑ q ∈ range nL, u (oM + q) * ip (G (oM + q)) f := fun u => by
    --> u : ℕ → ℝ
    --> ⊢ ∑ q ∈ range nF, (if oM ≤ q ∧ q < oM + nL then u q else 0) * (ip (fn q)) f = ∑ q ∈ range nL, u (oM + q) * (ip (G (oM + q))) f
    simp only [ite_mul, zero_mul]; rw [sum_emb (by rw [nF]; omega)]; /-> ⊢ ∑ a ∈ range nL, u (oM + a) * (ip (fn (oM + a))) f = ∑ q ∈ range nL, u (oM + q) * (ip (G (oM + q))) f -/ exact sum_congr rfl fun q hq => by rw [mem_range] at hq; /-> q : ℕ;  hq : q < nL  ⊢ u (oM + q) * (ip (fn (oM + q))) f = u (oM + q) * (ip (G (oM + q))) f -/ rw [fn_lt (by omega)]
  have d3 : ∀ u : ℕ → ℝ, ∑ q ∈ range nF, (if nP ≤ q ∧ q < nP + nPh then u q else 0) * ip (fn q) f = ∑ q ∈ range nPh, u (nP + q) * ip (dual q) f := fun u => by
    --> u : ℕ → ℝ
    --> ⊢ ∑ q ∈ range nF, (if nP ≤ q ∧ q < nP + nPh then u q else 0) * (ip (fn q)) f = ∑ q ∈ range nPh, u (nP + q) * (ip (dual q)) f
    simp only [ite_mul, zero_mul]; rw [sum_emb (by rw [nF]; omega)]; /-> ⊢ ∑ a ∈ range nPh, u (nP + a) * (ip (fn (nP + a))) f = ∑ q ∈ range nPh, u (nP + q) * (ip (dual q)) f -/ simp only [fn_add]
  have it : ∀ (c : Prop) [Decidable c] (u : ℕ → ℝ), ∑ q ∈ range nF, (if c then u q else 0) * ip (fn q) f = if c then ∑ q ∈ range nF, u q * ip (fn q) f else 0 := by
    intro c _ u; /-> c : Prop;  u : ℕ → ℝ -/ split_ifs <;> simp
  have sw : ∀ (s : Finset ℕ) (u : ℕ → ℕ → ℝ), ∑ q ∈ range nF, (∑ i ∈ s, u i q) * ip (fn q) f = ∑ i ∈ s, ∑ q ∈ range nF, u i q * ip (fn q) f := fun s u => by
    --> s : Finset ℕ;  u : ℕ → ℕ → ℝ
    --> ⊢ ∑ q ∈ range nF, (∑ i ∈ s, u i q) * (ip (fn q)) f = ∑ i ∈ s, ∑ q ∈ range nF, u i q * (ip (fn q)) f
    simp only [sum_mul]; /-> ⊢ ∑ x ∈ range nF, ∑ i ∈ s, u i x * (ip (fn x)) f = ∑ i ∈ s, ∑ q ∈ range nF, u i q * (ip (fn q)) f -/ exact sum_comm
  have cm : ∀ (c : ℝ) (u : ℕ → ℝ), ∑ q ∈ range nF, c * u q * ip (fn q) f = c * ∑ q ∈ range nF, u q * ip (fn q) f := fun c u => by simp only [mul_sum, mul_assoc]
  have qf : ∀ M : ℕ → ℕ → ℝ, ∑ p ∈ range nF, ∑ q ∈ range nF, ip (fn p) f * M p q * ip (fn q) f = ∑ p ∈ range nF, (∑ q ∈ range nF, M p q * ip (fn q) f) * ip (fn p) f := fun M =>
    sum_congr rfl fun p _ => by rw [cm, mul_comm]
  have sqs : ∀ (n) (u : ℕ → ℕ → ℝ), ∑ p ∈ range nF, ∑ q ∈ range nF, ip (fn p) f * (∑ j ∈ range n, u p j * u q j) * ip (fn q) f = ∑ j ∈ range n, (∑ p ∈ range nF, u p j * ip (fn p) f) ^ 2 := fun n u => by
    --> n : ℕ;  u : ℕ → ℕ → ℝ
    --> ⊢ ∑ p ∈ range nF, ∑ q ∈ range nF, ((ip (fn p)) f * ∑ j ∈ range n, u p j * u q j) * (ip (fn q)) f = ∑ j ∈ range n, (∑ p ∈ range nF, u p j * (ip (fn p)) f) ^ 2
    rw [qf]; simp only [sw, cm]; /-> ⊢ ∑ i ∈ range n, ∑ q ∈ range nF, (u q i * ∑ q ∈ range nF, u q i * (ip (fn q)) f) * (ip (fn q)) f = … -/ simp only [mul_comm (u _ _) (∑ q ∈ range nF, _), cm, sq]
  have e1 : ∑ p ∈ range nF, ∑ q ∈ range nF, ip (fn p) f * (if q < p + 1 then mult p q * (Ndot (Vlo p) (Vhi q - Vlo p) p q + Ndot nSp nNd p q - Ndot nN nPd p q + DV p q) else 0) * ip (fn q) f =
      ∑ j ∈ range nN, nv f j ^ 2 - ∑ k ∈ range nPd, nv f (nN + k) ^ 2 + ∑ k ∈ range nD, ip (dv k) f ^ 2 := by
    have : ∀ k, ip (dv k) f = ∑ p ∈ range nF, (if p < nP then Dv p k else 0) * ip (fn p) f := fun k => by rw [d1 le_rfl]; /-> k : ℕ  ⊢ (ip (dv k)) f = ∑ q ∈ range nP, Dv q k * (ip (G q)) f -/ simp [dv]
    simp only [this, nv]; rw [← sqs nN NV, ← sqs nPd fun p k => NV p (nN + k), ← sqs nD fun p k => if p < nP then Dv p k else 0]
    --> ⊢ … = ∑ p ∈ range nF, ∑ q ∈ range nF, ((ip (fn p)) f * ∑ j ∈ range nN, NV p j * NV q j) * (ip (fn q)) f - ∑ p ∈ range nF, ∑ q ∈ range nF, ((ip (fn p)) f * ∑ j ∈ range nPd, NV p (nN + j) * NV q (nN + j)) * (ip (fn q)) f + ∑ p ∈ range nF, ∑ q ∈ range nF, ((ip (fn p)) f * ∑ j ∈ range nD, (if p < nP then Dv p j else 0) * if q < nP then Dv q j else 0) * (ip (fn q)) f
    simp only [← sum_sub_distrib, ← sum_add_distrib, ← sub_mul, ← add_mul, ← mul_sub, ← mul_add]
    --> ⊢ … = ∑ x ∈ range nF, ∑ x_1 ∈ range nF, (ip (fn x)) f * (∑ j ∈ range nN, NV x j * NV x_1 j - ∑ j ∈ range nPd, NV x (nN + j) * NV x_1 (nN + j) + ∑ j ∈ range nD, (if x < nP then Dv x j else 0) * if x_1 < nP then Dv x_1 j else 0) * (ip (fn x_1)) f
    symm; rw [← sum_mult _ _ fun p q => by simp only [mul_comm (NV p _), mul_comm (if p < nP then _ else _)]; /-> p q : ℕ  ⊢ (ip (fn p)) f * (∑ x ∈ range nN, NV q x * NV p x - ∑ x ∈ range nPd, NV q (nN + x) * NV p (nN + x) + ∑ x ∈ range nD, (if q < nP then Dv q x else 0) * if p < nP then Dv p x else 0) * (ip (fn q)) f = (ip (fn q)) f * (∑ j ∈ range nN, NV q j * NV p j - ∑ j ∈ range nPd, NV q (nN + j) * NV p (nN + j) + ∑ j ∈ range nD, (if q < nP then Dv q j else 0) * if p < nP then Dv p j else 0) * (ip (fn p)) f -/ ring]
    --> ⊢ ∑ i ∈ range nF, ∑ j ∈ range (i + 1), mult i j * ((ip (fn i)) f * (∑ j_1 ∈ range nN, NV i j_1 * NV j j_1 - ∑ j_1 ∈ range nPd, NV i (nN + j_1) * NV j (nN + j_1) + ∑ j_1 ∈ range nD, (if i < nP then Dv i j_1 else 0) * if j < nP then Dv j j_1 else 0) * (ip (fn j)) f) = …
    refine sum_congr rfl fun p hp => ?_
    --> p : ℕ;  hp : p ∈ range nF
    --> ⊢ ∑ j ∈ range (p + 1), mult p j * ((ip (fn p)) f * (∑ j_1 ∈ range nN, NV p j_1 * NV j j_1 - ∑ j_1 ∈ range nPd, NV p (nN + j_1) * NV j (nN + j_1) + ∑ j_1 ∈ range nD, (if p < nP then Dv p j_1 else 0) * if j < nP then Dv j j_1 else 0) * (ip (fn j)) f) = …
    rw [mem_range] at hp
    --> hp : p < nF
    rw [← sum_lt (show p + 1 ≤ nF from hp)]; refine sum_congr rfl fun q hq => ?_
    --> q : ℕ;  hq : q ∈ range nF
    --> ⊢ (if q < p + 1 then mult p q * ((ip (fn p)) f * (∑ j ∈ range nN, NV p j * NV q j - ∑ j ∈ range nPd, NV p (nN + j) * NV q (nN + j) + ∑ j ∈ range nD, (if p < nP then Dv p j else 0) * if q < nP then Dv q j else 0) * (ip (fn q)) f) else 0) = …
    rw [mem_range] at hq
    --> hq : q < nF
    have a : ∑ j ∈ range nN, NV p j * NV q j = Ndot (Vlo p) (Vhi q - Vlo p) p q + Ndot nSp nNd p q := by
      rw [nN, sum_range_add]; congr 1
      --> ⊢ ∑ x ∈ range nSp, NV p x * NV q x = Ndot (Vlo p) (Vhi q - Vlo p) p q
      obtain ⟨l, zq⟩ := F.Vs.2 q hq
      --> l : Vhi q ≤ nSp;  zq : ∀ j < nSp, Vlo q ≤ j ∧ j < Vhi q ∨ NV q j = 0
      rw [Ndot, ← sum_emb (N := nSp) (by omega) fun j => NV p j * NV q j]; refine sum_congr rfl fun j hj => ?_
      --> j : ℕ;  hj : j ∈ range nSp
      --> ⊢ NV p j * NV q j = if Vlo p ≤ j ∧ j < Vlo p + (Vhi q - Vlo p) then NV p j * NV q j else 0
      rcases (zq j (mem_range.1 hj)).symm with z | z
      --> z : NV q j = 0
      · simp [z]
      --> z : Vlo q ≤ j ∧ j < Vhi q
      rcases ((F.Vs.2 p hp).2 j (mem_range.1 hj)).symm with z | z'
      --> z : NV p j = 0
      · simp [z]
      --> z' : Vlo p ≤ j ∧ j < Vhi p
      rw [if_pos (by omega)]
    have b : ∑ k ∈ range nD, (if p < nP then Dv p k else 0) * (if q < nP then Dv q k else 0) = DV p q := by
      by_cases x : p < nP <;> by_cases y : q < nP <;> simp [DV, x, y]
    rw [a, b, ← Ndot]; /-> ⊢ (if q < p + 1 then mult p q * ((ip (fn p)) f * … * (ip (fn q)) f) else 0) = ((ip (fn p)) f * if q < p + 1 then mult p q * (Ndot (Vlo p) (Vhi q - Vlo p) p q + Ndot nSp nNd p q - Ndot nN nPd p q + DV p q) else 0) * (ip (fn q)) f -/ split_ifs <;> ring
  have nul : ∀ a ∈ range nPh, ∑ q ∈ range nF, Nul q a * ip (fn q) f = 0 := fun a ha => by
    --> a : ℕ;  ha : a ∈ range nPh  ⊢ ∑ q ∈ range nF, Nul q a * (ip (fn q)) f = 0
    simp only [Nul, sub_mul, sum_sub_distrib, d1 le_rfl]; simp only [ite_mul, zero_mul, sum_ite_eq, mem_range, nF] at ha ⊢
    --> ha : a < nPh
    --> ⊢ (if nP + a < nP + nPh then 1 * (ip (fn (nP + a))) f else 0) - ∑ q ∈ range nP, Dual a q * (ip (G q)) f = 0
    rw [if_pos (by omega), fn_add]; /-> ⊢ 1 * (ip (dual a)) f - ∑ q ∈ range nP, Dual a q * (ip (G q)) f = 0 -/ simp [dual]
  have e2 : ∀ p, ∑ q ∈ range nF, (∑ a ∈ range nPh, Nmul p a * Nul q a) * ip (fn q) f = 0 := fun p => by
    --> p : ℕ  ⊢ ∑ q ∈ range nF, (∑ a ∈ range nPh, Nmul p a * Nul q a) * (ip (fn q)) f = 0
    rw [sw, sum_eq_zero fun a ha => by rw [cm, nul a ha, mul_zero]]
  have e3 : ∀ p, (if p < nU then ∑ q ∈ range nF, (if p = q then Cw p else 0) * ip (fn q) f else 0) = if p < nU then Cw p * ip (G p) f else 0 := fun p => by
    --> p : ℕ
    --> ⊢ (if p < nU then ∑ q ∈ range nF, (if p = q then Cw p else 0) * (ip (fn q)) f else 0) = if p < nU then Cw p * (ip (G p)) f else 0
    have := F.size.2.2.1
    --> this : nU ≤ nP
    split_ifs with l
    --> l : p < nU  ⊢ ∑ q ∈ range nF, (if p = q then Cw p else 0) * (ip (fn q)) f = Cw p * (ip (G p)) f
    · simp [show p < nF by rw [nF]; omega, fn_lt (l.trans_le this)]
    --> l : ¬p < nU  ⊢ 0 = 0
    · rfl
  have e4 : ∑ b ∈ range nBl, ∑ p ∈ range nF, (if linv b p < BL b then ∑ q ∈ range nF, (if linv b q < BL b then BF b (linv b p) (linv b q) else 0) * ip (fn q) f else 0) * ip (fn p) f =
      ∑ b ∈ range nBl, evo 0 f (FB b) := sum_congr rfl fun b hb => by
    --> b : ℕ;  hb : b ∈ range nBl
    --> ⊢ ∑ p ∈ range nF, (if linv b p < BL b then ∑ q ∈ range nF, (if linv b q < BL b then BF b (linv b p) (linv b q) else 0) * (ip (fn q)) f else 0) * (ip (fn p)) f = (evo 0 f) (FB b)
    rw [mem_range] at hb
    --> hb : b < nBl
    simp only [fun a => sum_loc F hb (BF b a)]
    --> ⊢ ∑ x ∈ range nF, (if linv b x < BL b then ∑ a ∈ range (BL b), BF b (linv b x) a * (ip (fn (loc b a))) f else 0) * (ip (fn x)) f = (evo 0 f) (FB b)
    rw [sum_loc F hb fun a => ∑ c ∈ range (BL b), BF b a c * ip (fn (loc b c)) f, FB_ev F hb, zero_mul, zero_add]
    --> ⊢ ∑ a ∈ range (BL b), (∑ c ∈ range (BL b), BF b a c * (ip (fn (loc b c))) f) * (ip (fn (loc b a))) f = PM (YB f) b (BF b)
    simp only [sum_mul]; /-> ⊢ ∑ x ∈ range (BL b), ∑ i ∈ range (BL b), BF b x i * (ip (fn (loc b i))) f * (ip (fn (loc b x))) f = PM (YB f) b (BF b) -/ exact sum_congr rfl fun _ _ => sum_congr rfl fun _ _ => by rw [YB_eq]; /-> x✝² : x✝³ ∈ range (BL b);  x✝ : x✝¹ ∈ range (BL b)  ⊢ BF b x✝³ x✝¹ * (ip (fn (loc b x✝¹))) f * (ip (fn (loc b x✝³))) f = BF b x✝³ x✝¹ * ((ip (fn (loc b x✝³))) f * (ip (fn (loc b x✝¹))) f) -/ ring
  have e5 : ∀ c : ℕ → ℝ, ∑ k ∈ range nL, (∑ i ∈ range nX, Mx i k * c i) * ip (G (oM + k)) f = ∑ i ∈ range nX, ip (lm (Mx i)) f * c i := fun c => by
    --> c : ℕ → ℝ
    --> ⊢ ∑ k ∈ range nL, (∑ i ∈ range nX, Mx i k * c i) * (ip (G (oM + k))) f = ∑ i ∈ range nX, (ip (lm (Mx i))) f * c i
    simp only [mul_comm _ (c _), lm_comb]
  simp only [mul_add (ip (fn _) f), add_mul _ _ (ip (fn _) f), sum_add_distrib] at h5
  --> h5 : 0 ≤ ∑ x ∈ range nF, ∑ x_1 ∈ range nF, ((ip (fn x)) f * if x = x_1 then Eps x else 0) * (ip (fn x_1)) f + ∑ x ∈ range nF, ∑ x_1 ∈ range nF, (ip (fn x)) f * MM x x_1 * (ip (fn x_1)) f + ∑ x ∈ range nF, ∑ x_1 ∈ range nF, ((ip (fn x)) f * if x_1 < x + 1 then mult x x_1 * (Ndot (Vlo x) (Vhi x_1 - Vlo x) x x_1 + Ndot nSp nNd x x_1 - Ndot nN nPd x x_1 + DV x x_1) else 0) * (ip (fn x_1)) f
  have e6 : ∑ p ∈ range nF, ∑ q ∈ range nF, ip (fn p) f * (if p = q then Eps p else 0) * ip (fn q) f ≤ nF * (EPS ^ 2 * ip f f) := by
    refine (sum_le_sum (g := fun _ => EPS ^ 2 * ip f f) fun p hp => ?_).trans (by simp)
    --> p : ℕ;  hp : p ∈ range nF
    --> ⊢ ∑ q ∈ range nF, ((ip (fn p)) f * if p = q then Eps p else 0) * (ip (fn q)) f ≤ EPS ^ 2 * (ip f) f
    have a := ip_nn f; have b := ip_nn (fn p)
    --> a : 0 ≤ (ip f) f;  b : 0 ≤ (ip (fn p)) (fn p)
    simp only [mul_ite, ite_mul, mul_zero, zero_mul, sum_ite_eq, hp, if_true, Eps, ← SF_eq]
    --> ⊢ (if p < nP then (ip (fn p)) f * (EPS ^ 2 / (ip (fn p)) (fn p)) * (ip (fn p)) f else 0) ≤ EPS ^ 2 * (ip f) f
    split_ifs
    --> h✝ : p < nP  ⊢ (ip (fn p)) f * (EPS ^ 2 / (ip (fn p)) (fn p)) * (ip (fn p)) f ≤ EPS ^ 2 * (ip f) f
    · refine le_of_eq_of_le (by ring) (mul_le_mul_of_nonneg_left (div_le_of_le_mul₀ b a ((ip_cs (fn p) f).trans_eq (mul_comm _ _))) (sq_nonneg EPS))
    --> h✝ : ¬p < nP  ⊢ 0 ≤ EPS ^ 2 * (ip f) f
    · positivity
  grw [e6] at h5
  --> h5 : 0 ≤ ↑nF * (EPS ^ 2 * (ip f) f) + … + …
  rw [e1, qf] at h5
  --> h5 : 0 ≤ ↑nF * (EPS ^ 2 * (ip f) f) + ∑ p ∈ range nF, (∑ q ∈ range nF, MM p q * (ip (fn q)) f) * (ip (fn p)) f + (∑ j ∈ range nN, nv f j ^ 2 - ∑ k ∈ range nPd, nv f (nN + k) ^ 2 + ∑ k ∈ range nD, (ip (dv k)) f ^ 2)
  simp only [MM, V1, V2, add_mul, sub_mul, sum_add_distrib, sum_sub_distrib, e2, it, sw, cm, d1 F.size.2.1, d1 F.size.2.2.1, d2, d3, Nat.add_sub_cancel_left, e3, e4, lm_comb, add_zero] at h5
  simp only [e5, mul_assoc (Cw _), ← sq] at h5
  simp only [add_mul _ _ (ip (dual _) f), sum_add_distrib] at h1
  simp only [FT0, map_add, map_smul, map_sum, evo_kb, smul_eq_mul, ← sq]
  --> ⊢ 0 ≤ … + (1 / 2 * (evo 0 f) FM + ∑ x ∈ range nBl, (evo 0 f) (FB x) + ∑ x ∈ range nD, (ip (dv x)) f ^ 2)
  linarith

lemma lower_bound (F : Facts) {lo : ℝ} (h0 : lo ≤ 0) (hl : lo < Elo) {f} (hf : (molecule 46 23 nuclei).IsState f) : lo ≤ (molecule 46 23 nuclei).energy f := by
  obtain ⟨sm, cs, p, n⟩ := hf
  --> sm : ContDiff ℝ (↑⊤) f;  cs : HasCompactSupport f;  p : (molecule 46 23 nuclei).Allowed f
  --> n : ∫ (x : Fin 46 → Space), f x ^ 2 = 1
  obtain ⟨ψ, dψ, rfl, D⟩ := of_smooth sm cs
  --> ψ : V 46;  dψ : Fin 46 → Fin 3 → V 46;  D : DerN ψ dψ;  sm : ContDiff ℝ (↑⊤) ψ.f
  --> cs : HasCompactSupport ψ.f;  p : (molecule 46 23 nuclei).Allowed ψ.f
  --> n : ∫ (x : Fin 46 → Space), ψ.f x ^ 2 = 1  ⊢ lo ≤ (molecule 46 23 nuclei).energy ψ.f
  replace n : ip ψ ψ = 1 := by simpa only [sq, ip_def] using n
  have st := st_of p n
  --> st : St su suᶜ ψ
  rw [Particles.energy]
  --> ⊢ lo ≤ ∫ (x : Fin 46 → Space), kinetic (molecule 46 23 nuclei).mass ψ.f x + (molecule 46 23 nuclei).potential x * ψ.f x ^ 2
  by_cases I : Integrable fun x => kinetic (molecule 46 23 nuclei).mass ψ x + (molecule 46 23 nuclei).potential x * ψ x ^ 2
  swap; /-> I : ¬Integrable (fun x => kinetic (molecule 46 23 nuclei).mass ψ.f x + (molecule 46 23 nuclei).potential x * ψ.f x ^ 2) volume -/ · rwa [integral_undef I]
  --> I : Integrable (fun x => kinetic (molecule 46 23 nuclei).mass ψ.f x + (molecule 46 23 nuclei).potential x * ψ.f x ^ 2) volume
  choose v v1 v2 using fun a i => nuc_tail D i (RN a) F.pot.1
  --> v : ℕ → Fin 46 → ℝ;  v1 : ∀ (a : ℕ) (i : Fin 46), v a i ≤ 4 / √π / UT * KE dψ i
  --> v2 : ∀ (a : ℕ) (i : Fin 46), Lf (fun x => ψ.f x ^ 2) (fun x => 1 / √(d2 (x i).ofLp (RN a)) - er UT (d2 (x i).ofLp (RN a))) (v a i)
  have L := (((Lf.sum univ fun i _ => Lf.sum (univ.erase i) fun j _ => ((lf_WW (bv_er (sqrt_nonneg MU2)) ψ i j).add (lf_WW (bv_Om F) ψ i j)).sub (lf_const n DE)).mul (1 / 2)).sub
    ((Lf.sum univ fun i _ => (lf_const n (46 * DN)).add (lf_U1' ψ i (UP + gH))).add (Lf.sum (range 16) fun a _ => (Lf.sum univ fun i _ => v2 a i).mul (nz a)))).add (lf_const n Enn)
  have K := hi_kin D sm
  --> K : HI (kinetic (fun x => 1) ψ.f) (∑ i, KE dψ i)
  refine hl.le.trans (le_trans ?_ (integral_mono_ae (K.1.add L.1) I ?_))
  swap
  --> ⊢ (kinetic (fun x => 1) ψ.f + fun x => (fun x => ψ.f x ^ 2) x * (fun x => 1 / 2 * ∑ i, ∑ i_1 ∈ univ.erase i, (er (√MU2) (d2 (x i).ofLp (x i_1).ofLp) + (xOm (d2 (x i).ofLp (x i_1).ofLp))⁻¹ - DE) - (∑ i, (46 * DN + (UP + gH).f (x i)) + ∑ i ∈ range 16, nz i * ∑ i_1, (1 / √(d2 (x i_1).ofLp (RN i)) - er UT (d2 (x i_1).ofLp (RN i)))) + Enn) x) ≤ᵐ[volume] fun x => …
  · have : ∀ᵐ x : Fin 46 → Space, ∀ i j, j ≠ i → 0 < d2 (x i) (x j) := by
      simp only [Filter.eventually_all]; /-> ⊢ ∀ (i i_1 : Fin 46), i_1 ≠ i → ∀ᵐ (x : Fin 46 → Space), 0 < d2 (x i).ofLp (x i_1).ofLp -/ exact fun i j ne => ae_ee ne.symm
    filter_upwards [this] with x hx
    --> x : Fin 46 → Space;  hx : ∀ (i j : Fin 46), j ≠ i → 0 < d2 (x i).ofLp (x j).ofLp
    --> ⊢ (kinetic (fun x => 1) ψ.f + fun x => ψ.f x ^ 2 * (… + Enn)) x ≤ …
    refine add_le_add le_rfl ?_
    --> ⊢ (fun x => …) x ≤ …
    rw [mul_comm _ (ψ x ^ 2), nuclei_eq, pot_eq, ← Enn_eq]
    --> ⊢ … ≤ ψ.f x ^ 2 * (1 / 2 * ∑ i, ∑ j ∈ univ.erase i, 1 / √(d2 (x i).ofLp (x j).ofLp) - ∑ a ∈ range 16, nz a * ∑ i, 1 / √(d2 (x i).ofLp (RN a)) + Enn)
    refine mul_le_mul_of_nonneg_left (add_le_add (sub_le_sub (mul_le_mul_of_nonneg_left
      (sum_le_sum fun i _ => sum_le_sum fun j hj => split_ok F (hx i j (ne_of_mem_erase hj))) (by norm_num)) ?_) le_rfl) (sq_nonneg _)
    --> ⊢ … ≤ ∑ i, (46 * DN + (UP + gH).f (x i)) + ∑ i ∈ range 16, nz i * ∑ i_1, (1 / √(d2 (x i_1).ofLp (RN i)) - er UT (d2 (x i_1).ofLp (RN i)))
    have := sum_le_sum (s := univ) fun i _ => pot_maj F (x i)
    --> this : ∑ i, ∑ a ∈ range 16, nz a * er UT (d2 (x i).ofLp (RN a)) ≤ ∑ i, (46 * DN + (UP + gH).f (x i))
    rw [sum_comm] at this
    --> this : ∑ y ∈ range 16, ∑ x_1, nz y * er UT (d2 (x x_1).ofLp (RN y)) ≤ ∑ i, (46 * DN + (UP + gH).f (x i))
    simp only [sum_sub_distrib, mul_sub, ← mul_sum] at this ⊢; /-> this : ∑ x_1 ∈ range 16, nz x_1 * ∑ i, er UT (d2 (x i).ofLp (RN x_1)) ≤ ∑ i, (46 * DN + (UP + gH).f (x i))  ⊢ ∑ x_1 ∈ range 16, nz x_1 * ∑ x_2, 1 / √(d2 (x x_2).ofLp (RN x_1)) ≤ ∑ i, (46 * DN + (UP + gH).f (x i)) + (∑ x_1 ∈ range 16, nz x_1 * ∑ x_2, 1 / √(d2 (x x_2).ofLp (RN x_1)) - ∑ x_1 ∈ range 16, nz x_1 * ∑ x_2, er UT (d2 (x x_2).ofLp (RN x_1))) -/ linarith
  --> ⊢ Elo ≤ ∫ (x : Fin 46 → Space), (kinetic (fun x => 1) ψ.f + fun x => (fun x => ψ.f x ^ 2) x * (fun x => 1 / 2 * ∑ i, ∑ i_1 ∈ univ.erase i, (er (√MU2) (d2 (x i).ofLp (x i_1).ofLp) + (xOm (d2 (x i).ofLp (x i_1).ofLp))⁻¹ - DE) - (∑ i, (46 * DN + (UP + gH).f (x i)) + ∑ i ∈ range 16, nz i * ∑ i_1, (1 / √(d2 (x i_1).ofLp (RN i)) - er UT (d2 (x i_1).ofLp (RN i)))) + Enn) x) x
  rw [integral_add' K.1 L.1, K.2, L.2]
  --> ⊢ Elo ≤ ∑ i, KE dψ i + (1 / 2 * ∑ i, ∑ i_1 ∈ univ.erase i, (WW (er √MU2) ψ i i_1 + WW (fun d => (xOm d)⁻¹) ψ i i_1 - DE) - (∑ i, (46 * DN + (U1 ψ i) (UP + gH)) + ∑ i ∈ range 16, nz i * ∑ i_1, v i i_1) + Enn)
  have a1 := sum_le_sum (s := range 16) fun a _ => mul_le_mul_of_nonneg_left (sum_le_sum (s := univ) fun i _ => v1 a i) (nz_nn a)
  --> a1 : ∑ i ∈ range 16, nz i * ∑ i_1, v i i_1 ≤ ∑ i ∈ range 16, nz i * ∑ i, 4 / √π / UT * KE dψ i
  rw [← sum_mul, sum_nz, ← mul_sum] at a1
  --> a1 : ∑ i ∈ range 16, nz i * ∑ i_1, v i i_1 ≤ 46 * (4 / √π / UT * ∑ i, KE dψ i)
  have a2 := lr_bound F st
  --> a2 : (ip ψ) ((LL gH) ψ) - EH + 1 / 2 * (gt su suᶜ ψ) FM - 23 * (CE * √MU2) ≤ 1 / 2 * VV (er √MU2) ψ
  have a3 := sr_step1 F ψ
  --> a3 : 2 * ∑ b ∈ range nBl, Dblk ψ b ≤ VV (fun d => (xOm d)⁻¹) ψ
  have a4 := sum_le_sum (s := range nBl) fun b hb => sr_step2 F st (mem_range.1 hb)
  --> a4 : ∑ i ∈ range nBl, ((gt su suᶜ ψ) (FB i) - Btol i) ≤ ∑ i ∈ range nBl, Dblk ψ i
  have a5 := sum_nonneg (s := univ) fun i _ => Lf.le (q := fun _ => 0) (v := 0) (by simp [Lf])
    (((((lf_KE dψ i).mul TAU).sub (lf_U1 ψ i UP)).add ((lf_ip i ψ ψ).mul (KAP + nF * EPS ^ 2))).add (lf_ev ψ i FT0.2)) (r1_nn i) fun x => by
      --> i : Fin 46;  x✝ : i ∈ univ;  x : Fin 46 → Space
      --> ⊢ 0 ≤ (TAU * (TT fun k => (sl i x) (dψ i k)) fun k => (sl i x) (dψ i k)) - (ip ((sl i x) ψ)) ((ml UP) ((sl i x) ψ)) + (KAP + ↑nF * EPS ^ 2) * (ip ((sl i x) ψ)) ((sl i x) ψ) + (ev ((sl i x) ψ)) FT0.2
      simpa only [evo, LinearMap.coprod_apply, zero_smul, LinearMap.zero_apply, zero_add] using
        one_final F (D i x) (show Continuous fun y => ψ (update x i y) from sm.continuous.comp (by fun_prop))
  --> a5 : 0 ≤ ∑ i, (TAU * KE dψ i - (U1 ψ i) UP + (KAP + ↑nF * EPS ^ 2) * (ip ψ) ψ + (ga {i} ψ) FT0.2)
  have a6 : gt su suᶜ ψ FT0 = 2 * evo 1 0 FT0 + ga univ ψ FT0.2 := by
    have : ev 0 = 0 := by ext a b; /-> a b : A  ⊢ ((TensorProduct.AlgebraTensorModule.curry (ev 0)) a) b = ((TensorProduct.AlgebraTensorModule.curry 0) a) b -/ simp
    generalize FT0 = X; simp [gt, gc, evo, this, st.ga]; /-> X : Oc  ⊢ X.1 + (ga su ψ) X.2 + (X.1 + (ga suᶜ ψ) X.2) = 2 * X.1 + ((ga su ψ) X.2 + (ga suᶜ ψ) X.2) -/ ring
  have a7 : evo 1 0 FT0 = ∑ b ∈ range nBl, Bk b := by
    simp only [FT0, map_add, map_smul, FM_const, map_sum, evo_kb]
    --> ⊢ (1 / 2) • 0 + ∑ x ∈ range nBl, (evo 1 0) (FB x) + ∑ x ∈ range nD, (ip (dv x)) 0 * (ip (dv x)) 0 = ∑ b ∈ range nBl, Bk b
    rw [sum_congr rfl fun b hb => FB_ev F (mem_range.1 hb) 1 0]; /-> ⊢ (1 / 2) • 0 + ∑ b ∈ range nBl, (1 * Bk b + PM (YB 0) b (BF b)) + … = ∑ b ∈ range nBl, Bk b -/ simp [PM, YB_eq]
  have a8 : ∑ k ∈ range nD, gt su suᶜ ψ (kb (dv k) (dv k)) ≤ 2 * ED := by
    rw [ED, mul_sum]; refine sum_le_sum fun k _ => ?_
    --> k : ℕ;  x✝ : k ∈ range nD
    --> ⊢ (gt su suᶜ ψ) ((kb (dv k)) (dv k)) ≤ 2 * ∑ p ∈ range nP, Dv p k * ∑ q ∈ range nP, Dv q k * SS p q
    have a := hh_nn st.a (dv k); have b := hh_nn st.b (dv k)
    --> a : (ga su ψ) (dv k ⊗ₜ[ℝ] dv k) ≤ (ip (dv k)) (dv k) * (ip ψ) ψ
    --> b : (ga suᶜ ψ) (dv k ⊗ₜ[ℝ] dv k) ≤ (ip (dv k)) (dv k) * (ip ψ) ψ
    simp only [← SS_eq, ← bil ip, gt_def, gc_kb]; rw [n] at a b; rw [← dv]; /-> a : (ga su ψ) (dv k ⊗ₜ[ℝ] dv k) ≤ (ip (dv k)) (dv k) * 1;  b : (ga suᶜ ψ) (dv k ⊗ₜ[ℝ] dv k) ≤ (ip (dv k)) (dv k) * 1  ⊢ (ga su ψ) (dv k ⊗ₜ[ℝ] dv k) + (ga suᶜ ψ) (dv k ⊗ₜ[ℝ] dv k) ≤ 2 * (ip (dv k)) (dv k) -/ linarith
  rw [a7] at a6; generalize FT0.2 = X at a5 a6
  --> X : Op;  a5 : 0 ≤ ∑ i, (TAU * KE dψ i - (U1 ψ i) UP + (KAP + ↑nF * EPS ^ 2) * (ip ψ) ψ + (ga {i} ψ) X)
  --> a6 : (gt su suᶜ ψ) FT0 = 2 * ∑ b ∈ range nBl, Bk b + (ga univ ψ) X
  simp only [FT0, map_add, map_smul, map_sum, smul_eq_mul] at a6
  --> a6 : 1 / 2 * (gt su suᶜ ψ) FM + ∑ x ∈ range nBl, (gt su suᶜ ψ) (FB x) + ∑ x ∈ range nD, (gt su suᶜ ψ) ((kb (dv x)) (dv x)) = …
  simp only [sum_add_distrib, sum_sub_distrib, ← mul_sum, ga_sum, n, map_add, U1_sum, sum_const, card_erase_of_mem (mem_univ _), card_univ, Fintype.card_fin, nsmul_eq_mul, VV, Elo, EB, TAU, PI] at a2 a3 a4 a5 ⊢
  --> a2 : … ≤ 1 / 2 * ∑ i, ∑ j ∈ univ.erase i, WW (er √MU2) ψ i j
  --> a3 : 2 * ∑ b ∈ range nBl, Dblk ψ b ≤ ∑ i, ∑ j ∈ univ.erase i, WW (fun d => (xOm d)⁻¹) ψ i j
  --> a4 : ∑ x ∈ range nBl, (gt su suᶜ ψ) (FB x) - ∑ x ∈ range nBl, Btol x ≤ ∑ i ∈ range nBl, Dblk ψ i
  --> a5 : 0 ≤ (1 - 46 * (4 / √π / UT)) * ∑ i, KE dψ i - (ip ψ) ((LL UP) ψ) + (KAP + ↑nF * EPS ^ 2) * (↑46 * 1) + (ga univ ψ) X
  --> ⊢ Enn - 2116 * DN - EH - 23 * (CE * √MU2) + (2 * ∑ b ∈ range nBl, Bk b - ∑ b ∈ range nBl, Btol b) - 1035 * DE - 46 * (KAP + ↑nF * EPS ^ 2) - 2 * ED ≤ ∑ i, KE dψ i + (1 / 2 * (∑ x, ∑ x_1 ∈ univ.erase x, WW (er √MU2) ψ x x_1 + ∑ x, ∑ x_1 ∈ univ.erase x, WW (fun d => (xOm d)⁻¹) ψ x x_1 - ↑(46 - 1) * (↑46 * DE)) - (46 * (↑46 * DN) + ((ip ψ) ((LL UP) ψ) + (ip ψ) ((LL gH) ψ)) + …) + Enn)
  push_cast at a5 ⊢; /-> a5 : 0 ≤ … + (KAP + ↑nF * EPS ^ 2) * (46 * 1) + (ga univ ψ) X  ⊢ … ≤ ∑ i, KE dψ i + (1 / 2 * (… - 45 * (46 * DE)) - (46 * (46 * DN) + … + …) + Enn) -/ linarith

theorem bounds (F : Facts) {lo hi : ℝ} (h0 : lo ≤ 0) (hl : lo < Elo) (hu : Eup < hi) : Claim lo ∧ ¬ Claim hi := by
  obtain ⟨f, hf, e⟩ := upper_bound F hu
  --> f : (Fin 46 → Space) → ℝ;  hf : (molecule 46 23 nuclei).IsState f
  --> e : (molecule 46 23 nuclei).energy f < hi
  have l : ∀ b ∈ (molecule 46 23 nuclei).energy '' {ψ | (molecule 46 23 nuclei).IsState ψ}, lo ≤ b := by
    rintro _ ⟨g, hg, rfl⟩; /-> g : (Fin 46 → Space) → ℝ;  hg : g ∈ {ψ | (molecule 46 23 nuclei).IsState ψ}  ⊢ lo ≤ (molecule 46 23 nuclei).energy g -/ exact lower_bound F h0 hl hg
  exact ⟨le_csInf ⟨_, f, hf, rfl⟩ l, not_le.2 ((csInf_le ⟨lo, l⟩ ⟨f, hf, rfl⟩).trans_lt e)⟩

end Q
end

theorem main : Facts → Claim (-248.4855) ∧ ¬Claim (-236.398679) :=
  fun F => Q.bounds F (by norm_num) F.Elo F.Eup
```
